# Atomisation energy of BeH₂: bounds proved in Lean

## Problem

I want rigorous lower and upper bounds on the atomisation energy of beryllium hydride (BeH₂), in hartree. That is the sum of its isolated neutral atoms' ground-state energies minus its own. The Hamiltonian is the nonrelativistic Coulomb one, with fixed point nuclei, and each energy includes their repulsion. The Lean file below gives their positions in bohr. Each energy is the infimum over states of every spin.

## Result

The exact value is between 0.208824 and 0.283292. The bounds differ by 26% of the upper one.

## The claim in Lean 4

```lean
import Mathlib

open MeasureTheory

abbrev Space := EuclideanSpace ℝ (Fin 3)

/-- `N` quantum particles: their masses, their potential energy, and a condition on their wave function. -/
structure Particles (N : ℕ) where
  mass : Fin N → ℝ
  potential : (Fin N → Space) → ℝ
  Allowed : ((Fin N → Space) → ℝ) → Prop

def Particles.IsState {N : ℕ} (S : Particles N) (ψ : (Fin N → Space) → ℝ) : Prop :=
  ContDiff ℝ (⊤ : ℕ∞) ψ ∧ HasCompactSupport ψ ∧ S.Allowed ψ ∧ ∫ x, ψ x ^ 2 = 1

noncomputable def kinetic {N : ℕ} (mass : Fin N → ℝ) (ψ : (Fin N → Space) → ℝ)
    (x : Fin N → Space) : ℝ :=
  ∑ i, ∑ k, fderiv ℝ ψ x (Pi.single i (EuclideanSpace.single k 1)) ^ 2 / (2 * mass i)

noncomputable def Particles.energy {N : ℕ} (S : Particles N) (ψ : (Fin N → Space) → ℝ) : ℝ :=
  ∫ x, (kinetic S.mass ψ x + S.potential x * ψ x ^ 2)

noncomputable def Particles.groundEnergy {N : ℕ} (S : Particles N) : ℝ :=
  sInf (S.energy '' {ψ | S.IsState ψ})

/-- The Pauli principle for electrons, of which the first `up` have spin up and the rest spin down. -/
def Pauli {N : ℕ} (up : ℕ) (ψ : (Fin N → Space) → ℝ) : Prop :=
  ∀ i j : Fin N, i ≠ j → (i.val < up ↔ j.val < up) → ∀ x, ψ (x ∘ Equiv.swap i j) = -ψ x

/-- The Coulomb energy of electrons at `x`, among nuclei given as (charge, position). -/
noncomputable def coulomb {N : ℕ} (nuclei : List (ℝ × Space)) (x : Fin N → Space) : ℝ :=
  ∑ i, ((∑ j ∈ Finset.Iio i, 1 / ‖x i - x j‖) - (nuclei.map fun n => n.1 / ‖x i - n.2‖).sum)

/-- The Coulomb repulsion of the nuclei, with each pair counted once. -/
noncomputable def nuclearRepulsion : List (ℝ × Space) → ℝ
  | [] => 0
  | n :: rest => (rest.map fun m => n.1 * m.1 / ‖n.2 - m.2‖).sum + nuclearRepulsion rest

/-- `N` electrons, `up` of them with spin up, among fixed nuclei. -/
noncomputable def molecule (N up : ℕ) (nuclei : List (ℝ × Space)) : Particles N where
  mass _ := 1
  potential x := coulomb nuclei x + nuclearRepulsion nuclei
  Allowed := Pauli up

/-- The same particles, with a further condition on their wave function. -/
def Particles.restrict {N : ℕ} (S : Particles N) (P : ((Fin N → Space) → ℝ) → Prop) : Particles N :=
  { S with Allowed := fun ψ => S.Allowed ψ ∧ P ψ }

/-- The same particles, with `V` added to their potential energy. -/
def Particles.perturb {N : ℕ} (S : Particles N) (V : (Fin N → Space) → ℝ) : Particles N :=
  { S with potential := fun x => S.potential x + V x }

/-- The energy levels, by the min-max principle. They are counted from 0, with multiplicity. -/
noncomputable def Particles.level {N : ℕ} (S : Particles N) (k : ℕ) : ℝ :=
  sInf {E | ∃ ψ : Fin (k + 1) → (Fin N → Space) → ℝ, ∀ c : Fin (k + 1) → ℝ, ∑ a, c a ^ 2 = 1 →
    S.IsState (∑ a, c a • ψ a) ∧ S.energy (∑ a, c a • ψ a) ≤ E}

noncomputable def mean {N : ℕ} (f ψ : (Fin N → Space) → ℝ) : ℝ :=
  ∫ x, f x * ψ x ^ 2

/-- The value of `A` in the ground state, or its least value if there are several: the lower limit of
`A ψ` as the energy of `ψ` tends to the lowest. -/
noncomputable def Particles.groundValue {N : ℕ} (S : Particles N) (A : ((Fin N → Space) → ℝ) → ℝ) : ℝ :=
  sSup {a | ∃ ε > 0, ∀ ψ, S.IsState ψ → S.energy ψ ≤ S.groundEnergy + ε → a ≤ A ψ}

noncomputable def hydrogen : List (ℝ × Space) :=
  [(1, !₂[0, 0, 0])]

noncomputable def beryllium : List (ℝ × Space) :=
  [(4, !₂[0, 0, 0])]

noncomputable def nuclei : List (ℝ × Space) :=
  [(4, !₂[0, 0, 0]), (1, !₂[0, 0, 2.507]), (1, !₂[0, 0, -2.507])]

noncomputable def quantity : ℝ :=
  2 * (molecule 1 1 hydrogen).groundEnergy
    + (molecule 4 2 beryllium).groundEnergy
    - (molecule 6 3 nuclei).groundEnergy

def Claim (bound : ℝ) : Prop :=
  bound ≤ quantity
```

## Numerical facts

These assertions were checked in ball arithmetic. The proof assumes them, as the proposition `Facts` about exact real numbers, with their definitions in the namespace `Numerics`. A body of `...` stands for an array in the certificate.

```python
# The t-th derivative of exp(-p x²), divided by exp(-p x²).
def qm_gauss_derivative(t: Nat, p: Real, x: Real) -> Real:
    return 1 if t == 0 else -2 * p * (x if t == 1 else
        x * qm_gauss_derivative(t - 1, p, x) + (t - 1) * qm_gauss_derivative(t - 2, p, x))

# Its coefficient of (-2 p)^n, which is 0 unless n ≤ t ≤ 2 n.
def qm_gauss_coefficient(t: Nat, n: Nat, x: Real) -> Real:
    return 0 if t < n or 2 * n < t else 1 if n == 0 else (
        x * qm_gauss_coefficient(t - 1, n - 1, x) + (t - 1) * qm_gauss_coefficient(t - 2, n - 1, x))

# boys(n, x), given e = exp(-x) and top = boys(n + k, x).
def qm_boys_down(n: Nat, k: Nat, x: Real, e: Real, top: Real) -> Real:
    return top if k == 0 else (2 * x * qm_boys_down(n + 1, k - 1, x, e, top) + e) / (2 * real(n) + 1)

# hermiteCoulomb 0, one value at a time. Tables that share boys among values are much faster.
def qm_hermite_coulomb(p: Real, t: Nat, u: Nat, v: Nat, x: Real, y: Real, z: Real) -> Real:
    s = p * (x ** 2 + y ** 2 + z ** 2)
    e = exp(-s)
    top = boys(t + u + v, s)
    @table(t + u + v + 1)
    def F(n: Nat) -> Real:
        return (-2 * p) ** n * qm_boys_down(n, t + u + v - n, s, e, top)
    return sum(qm_gauss_coefficient(t, i, x) * sum(qm_gauss_coefficient(u, j, y) * sum(
        qm_gauss_coefficient(v, k, z) * F(i + j + k) for k in range(v + 1))
        for j in range(u + 1)) for i in range(t + 1))

# The coefficient of (∂/∂P)^t g in (x - A)^i (x - B)^j g, where g = exp(-p (x - P)²),
# h = 1 / (2 p), u = P - A and v = P - B.
def qm_expansion(i: Nat, j: Nat, t: Nat, h: Real, u: Real, v: Real) -> Real:
    return 0 if i + j < t else (
        (0 if t == 0 else h * qm_expansion(i - 1, j, t - 1, h, u, v))
        + u * qm_expansion(i - 1, j, t, h, u, v) + (t + 1) * qm_expansion(i - 1, j, t + 1, h, u, v)
    ) if i > 0 else (
        (0 if t == 0 else h * qm_expansion(i, j - 1, t - 1, h, u, v))
        + v * qm_expansion(i, j - 1, t, h, u, v) + (t + 1) * qm_expansion(i, j - 1, t + 1, h, u, v)
    ) if j > 0 else 1

# Below, the arguments a, A, i stand for (x - A)^i exp(-a (x - A)²) on a line.
# McMurchie and Davidson's coefficient E of a product.
def qm_product(a: Real, A: Real, i: Nat, b: Real, B: Real, j: Nat, t: Nat) -> Real:
    p = a + b
    return exp(-(a * b / p) * (A - B) ** 2) * qm_expansion(
        i, j, t, 1 / (2 * p), b * (B - A) / p, a * (A - B) / p)

def qm_overlap(a: Real, A: Real, i: Nat, b: Real, B: Real, j: Nat) -> Real:
    return qm_product(a, A, i, b, B, j, 0) * sqrt(pi / (a + b))

# The overlap of the derivatives.
def qm_slopes(a: Real, A: Real, i: Nat, b: Real, B: Real, j: Nat) -> Real:
    def S(m: Nat) -> Real:
        return j * qm_overlap(a, A, m, b, B, j - 1) - 2 * b * qm_overlap(a, A, m, b, B, j + 1)
    return i * S(i - 1) - 2 * a * S(i + 1)

# The integral of a product of three.
def qm_triple(a: Real, A: Real, i: Nat, b: Real, B: Real, j: Nat, c: Real, C: Real, k: Nat) -> Real:
    p = a + b + c
    P = (a * A + b * B + c * C) / p
    K = exp(-(a * b * (A - B) ** 2 + a * c * (A - C) ** 2 + b * c * (B - C) ** 2) / p)
    return K * sqrt(pi / p) * sum(choose(k, n) * (B - C) ** (k - n)
        * qm_expansion(i, j + n, 0, 1 / (2 * p), P - A, P - B) for n in range(k + 1))

# Left out here: 39 repetitive lines, which define qm_avg_inv, qm_avg_inv_sq, qm_avg_sq_div, qm_avg_inv_inv, qm_eliminate, qm_choices, qm_swap, qm_perms, qm_perm, qm_perm_sign.

def c_fa0(k: Nat) -> Real: ...
def c_fc(k: Nat) -> Real: ...
def c_nk() -> Nat: ...
@table(c_nk())
def c_fa(k: Nat) -> Real:
    return abs(c_fa0(k))
def c_grid(i: Nat) -> Real:
    return 0.01 * (exp(0.000001 * i * 3) - 1)
def c_f(r: Real) -> Real:
    return sum(c_fc(k) * exp(-c_fa(k) * r ** 2) for k in range(c_nk()))
def c_t(r: Real) -> Real:
    return r / (1 + 0.001 * r)
assert all(c_fa(k) == 0 or c_fc(k) <= 0 for k in range(c_nk()))
assert all(c_t(c_grid(i + 1)) <= c_f(c_grid(i)) for i in range(4000000))
assert 1000 <= c_f(c_grid(4000000))
def c_pv(p: Real, a: Nat, b: Nat) -> Real:
    return pi * factorial(a) / p ** (a + 1) if a == b else 0
def c_xy(p: Real, q: Real, g: Real, a: Nat, b: Nat, c: Nat, d: Nat) -> Real:
    return sum((choose(c, t) * choose(d, t) * (g / (q + g)) ** ((c - t) + (d - t)) * c_pv(q + g, t, t)) * c_pv(p + q * g / (q + g), a + (c - t), b + (d - t)) for t in range(min(c, d) + 1))
def c_am(u: Nat) -> Nat:
    return (u - 7) + (7 - u)
def c_cen(c: Nat) -> Real:
    return 0 if c == 0 else 2.507 if c == 1 else -2.507
def c_chi(t: Nat, g: Nat) -> Real:
    return 1 if (t % 2 * (g % 2) + t // 2 % 2 * (g // 2 % 2)) % 2 == 0 else -1
def c_dl(a: Nat, b: Nat) -> Real:
    return 1 if a == b else real(0)

def a_dim(i: Nat) -> Nat: ...
def a_ex0(e: Nat) -> Real: ...
def a_hf(e: Nat) -> Nat: ...
def a_pt(m: Nat, i: Nat) -> Nat: ...
def a_pj0(m: Nat, i: Nat) -> Nat: ...
def a_nb(m: Nat) -> Nat: ...
a_ns = a_dim(0)
def a_ex(e: Nat) -> Real:
    return max(a_ex0(e), 0.001)
@table(a_ns)
def a_sa(s: Nat) -> Real:
    return a_ex(s // 2)
@table(a_ns)
def a_sz(s: Nat) -> Real:
    return 0 if a_hf(s // 2) == 0 else 2.507 if s % 2 == 0 else -2.507
@table(a_ns, a_ns)
def a_sp(s: Nat, r: Nat) -> Real:
    return a_sa(s) + a_sa(r)
@table(a_ns, a_ns)
def a_sP(s: Nat, r: Nat) -> Real:
    return (a_sa(s) * a_sz(s) + a_sa(r) * a_sz(r)) / a_sp(s, r)
@table(a_ns, a_ns)
def a_sK(s: Nat, r: Nat) -> Real:
    return exp(-(a_sa(s) * a_sa(r) / a_sp(s, r)) * (a_sz(s) - a_sz(r)) ** 2)
@table(a_ns, a_ns, 12, 10, 22)
def a_E(s: Nat, r: Nat, i: Nat, j: Nat, t: Nat) -> Real:
    return 0 if i + j < t else (
        (0 if t == 0 else 1 / (2 * a_sp(s, r)) * a_E(s, r, i - 1, j, t - 1))
        + a_sa(r) * (a_sz(r) - a_sz(s)) / a_sp(s, r) * a_E(s, r, i - 1, j, t) + (t + 1) * a_E(s, r, i - 1, j, t + 1)
    ) if i > 0 else (
        (0 if t == 0 else 1 / (2 * a_sp(s, r)) * a_E(s, r, i, j - 1, t - 1))
        + a_sa(s) * (a_sz(s) - a_sz(r)) / a_sp(s, r) * a_E(s, r, i, j - 1, t) + (t + 1) * a_E(s, r, i, j - 1, t + 1)
    ) if j > 0 else 1
def a_EP(s: Nat, r: Nat, i: Nat, j: Nat, t: Nat) -> Real:
    return a_sK(s, r) * a_E(s, r, i, j, t)
@table(a_ns, a_ns, 12)
def a_pv(s: Nat, r: Nat, q: Nat) -> Real:
    return c_pv(a_sp(s, r), q, q)
def a_Ov(q: Nat, s: Nat, k: Nat, r: Nat, l: Nat) -> Real:
    return a_pv(s, r, q) * (a_EP(s, r, k, l, 0) * sqrt(pi / a_sp(s, r)))
def a_te(t: Nat) -> Nat:
    return t // 16 % 32
def a_tk(t: Nat) -> Nat:
    return t // 2 % 8
def a_tp(t: Nat) -> Nat:
    return (a_tk(t) if a_hf(a_te(t)) == 0 else t) % 2
def a_nz(t: Nat) -> Nat:
    return 1 if a_hf(a_te(t)) == 0 else 2
def a_ts(t: Nat, h: Nat) -> Nat:
    return 2 * a_te(t) + h % 2
def a_zc(t: Nat, h: Nat) -> Real:
    return 1 if a_hf(a_te(t)) == 0 else (1 if h == 0 else (-1) ** (a_tk(t) + t)) / 2
def a_pj(m: Nat, i: Nat) -> Nat:
    return a_pj0(m, i) % 4
def a_pP(m: Nat, i: Nat) -> Nat:
    return a_tp(a_pt(m, i))
@table(8, 110, 110)
def a_SB(m: Nat, i: Nat, j: Nat) -> Real:
    return sum(a_zc(a_pt(m, i), h) * sum(a_zc(a_pt(m, j), g) * a_Ov(m + a_pj(m, i) + a_pj(m, j), a_ts(a_pt(m, i), h), a_tk(a_pt(m, i)), a_ts(a_pt(m, j), g), a_tk(a_pt(m, j))) for g in range(a_nz(a_pt(m, j)))) for h in range(a_nz(a_pt(m, i))))
def a_M() -> Nat: ...
def a_om0(p: Nat) -> Nat: ...
def a_oP(p: Nat) -> Nat: ...
def a_cj(p: Nat) -> Nat: ...
def a_lo(p: Nat) -> Nat: ...
def a_on(p: Nat) -> Nat: ...
def a_T(p: Nat, i: Nat) -> Real: ...
def a_om(p: Nat) -> Nat:
    return a_om0(p) % 15
def a_U(a: Nat, m: Nat, n: Nat, i: Nat) -> Real: ...
def a_V(a: Nat, m: Nat, n: Nat, i: Nat) -> Real: ...
assert all(a_cj(p) < a_M() and a_cj(a_cj(p)) == p and a_om(a_cj(p)) == 14 - a_om(p) and a_oP(a_cj(p)) == a_oP(p) and a_lo(a_cj(p)) == a_lo(p) and a_on(a_cj(p)) == a_on(p) for p in range(a_M()))
assert all(a_T(a_cj(p), i) == a_T(p, i) and a_pP(c_am(a_om(p)), a_lo(p) + i) == a_oP(p) and a_lo(p) + i < a_nb(c_am(a_om(p))) for p in range(a_M()) for i in range(a_on(p)))
@table(a_M(), a_M())
def a_So(p: Nat, q: Nat) -> Real:
    return sum(a_T(p, i) * sum(a_T(q, j) * a_SB(c_am(a_om(p)), a_lo(p) + i, a_lo(q) + j) for j in range(a_on(q))) for i in range(a_on(p))) if a_om(p) == a_om(q) else 0
assert psd(2 * a_M(), lambda p, q: c_dl(p, q) - c_dl(p % 2, q % 2) * a_So(p // 2, q // 2))
def a_sg(g: Nat, m: Nat, i: Nat) -> Real:
    return (-1) ** (g * a_pP(m, i))
@table(3, 2, 8, 110, 110)
def a_Us(a: Nat, g: Nat, m: Nat, n: Nat, i: Nat) -> Real:
    return a_sg(g, m, i) * a_U(a, m, n, i)
@table(3, 2, 8, 110, 110)
def a_Vs(a: Nat, g: Nat, m: Nat, n: Nat, i: Nat) -> Real:
    return a_sg(g, m, i) * a_V(a, m, n, i)
assert all(sum(a_Vs(a, g, c_am(u), n, i) * sum(a_Vs(a, g, c_am(u), n, j) * a_SB(c_am(u), i, j) for j in range(a_nb(c_am(u)))) for u in range(15) for n in range(110) for i in range(a_nb(c_am(u)))) <= 1 / 2 for a in range(3) for g in range(2))

@table(a_ns, a_ns, 1, 33)
def a_Bo(s: Nat, r: Nat, c: Nat, n: Nat) -> Real:
    return boys(n, a_sp(s, r) * (a_sP(s, r) - c_cen(c)) ** 2)
@table(a_ns, a_ns, 1, 21, 21)
def a_gc(s: Nat, r: Nat, c: Nat, v: Nat, n: Nat) -> Real:
    return qm_gauss_coefficient(v, n, a_sP(s, r) - c_cen(c)) * (-2 * a_sp(s, r)) ** n
@table(a_ns, a_ns, 1, 12, 21)
def a_Bq(s: Nat, r: Nat, c: Nat, q: Nat, n: Nat) -> Real:
    return sum((-1) ** i * choose(q, i) * a_Bo(s, r, c, n + i) for i in range(q + 1))
@table(a_ns, a_ns, 1, 12, 21)
def a_hb(s: Nat, r: Nat, c: Nat, q: Nat, v: Nat) -> Real:
    return sum(a_gc(s, r, c, v, n) * a_Bq(s, r, c, q, n) for n in range(v + 1))
def a_Co(c: Nat, q: Nat, s: Nat, k: Nat, r: Nat, l: Nat) -> Real:
    return 2 * a_pv(s, r, q) * sum(a_EP(s, r, k, l, v) * a_hb(s, r, c, q, v) for v in range(k + l + 1))
def a_Ro(c: Nat, q: Nat, s: Nat, k: Nat, r: Nat, l: Nat) -> Real:
    return a_Co(c, q + 1, s, k, r, l) + a_Co(c, q, s, k + 2, r, l) + 2 * (a_sz(s) - c_cen(c)) * a_Co(c, q, s, k + 1, r, l) + (a_sz(s) - c_cen(c)) ** 2 * a_Co(c, q, s, k, r, l)
def a_ne(m: Nat) -> Nat: ...
def a_nu(m: Nat) -> Nat: ...
def a_nJ(m: Nat) -> Nat: ...
def a_ng(m: Nat) -> Nat: ...
def a_es(m: Nat, i: Nat) -> Nat: ...
def a_ej(m: Nat, i: Nat) -> Nat: ...
def a_ek(m: Nat, i: Nat) -> Nat: ...
def a_ai(m: Nat, i: Nat, e: Nat) -> Nat: ...
def a_bi(m: Nat, i: Nat, e: Nat) -> Nat: ...
def a_mr(m: Nat, i: Nat) -> Nat: ...
def a_jP(m: Nat, j: Nat) -> Nat: ...
def a_du(c: Nat, m: Nat, j: Nat, i: Nat) -> Real: ...
def a_xx(m: Nat, j: Nat, i: Nat) -> Real: ...
a_NE = a_ne(0)
a_NJ = a_nJ(0)
def a_dd(w: Nat, c: Nat, m: Nat, j: Nat, i: Nat) -> Real:
    return 0 if a_nu(m) <= i or a_nJ(m) <= j or (w == 1 and c == 0) else a_du(w + c, m, j, i) if c < 2 else (-1) ** (a_jP(m, j) + a_ek(m, i)) * a_du(w + 1, m, j, a_mr(m, i))
def a_aj(j: Nat, e: Nat) -> Nat:
    return j + 1 if e == 1 else j - 1 if e == 3 else j
def a_ak(k: Nat, e: Nat) -> Nat:
    return k + 2 if e == 2 else (k - 2 if 2 <= k else k) if e == 4 else k
def a_ac(m: Nat, s: Nat, j: Nat, k: Nat, e: Nat) -> Real:
    return a_sa(s) * (2 * (m + 2 * j + k) + 3) + 0.82 ** 2 / 2 if e == 0 else -2 * a_sa(s) ** 2 if e < 3 else -2 * j * (j + m) if e == 3 else -(k * (real(k) - 1) / 2)
assert all(a_ai(m, i, e) < a_ne(m) and a_es(m, a_ai(m, i, e)) == a_es(m, i) and a_ej(m, a_ai(m, i, e)) == a_aj(a_ej(m, i), e) and a_ek(m, a_ai(m, i, e)) == a_ak(a_ek(m, i), e) for m in range(8) for i in range(a_nu(m)) for e in range(5))
assert all(a_bi(m, i, e) < a_ne(m) and a_es(m, a_bi(m, i, e)) == a_ts(a_pt(m, i), e) and a_ej(m, a_bi(m, i, e)) == a_pj(m, i) and a_ek(m, a_bi(m, i, e)) == a_tk(a_pt(m, i)) for m in range(8) for i in range(a_nb(m)) for e in range(a_nz(a_pt(m, i))))
@table(8, a_NE, a_NE)
def a_Am(m: Nat, l: Nat, i: Nat) -> Real:
    return sum(a_ac(m, a_es(m, i), a_ej(m, i), a_ek(m, i), e) if a_ai(m, i, e) == l else 0 for e in range(5))
def a_Bm(m: Nat, i: Nat, l: Nat) -> Real:
    return sum(a_zc(a_pt(m, i), e) if a_bi(m, i, e) == l else 0 for e in range(a_nz(a_pt(m, i))))
@table(1, 8, a_NJ, a_NE)
def a_cu(c: Nat, m: Nat, j: Nat, i: Nat) -> Real:
    return a_dd(0, c, m, j, i) if i < a_nu(m) else 0
@table(1, 8, a_NJ, a_NE)
def a_ca(c: Nat, m: Nat, j: Nat, l: Nat) -> Real:
    return sum(a_cu(c, m, j, i) * a_Am(m, l, i) for i in range(a_ne(m))) if j < a_nJ(m) and l < a_ne(m) else 0
def a_al(c: Nat) -> Real:
    return 4 / 4 if c == 0 else 1 / 4
def a_cx(m: Nat, j: Nat, l: Nat) -> Real:
    return sum(a_xx(m, j, i) * a_Bm(m, i, l) for i in range(a_nb(m)))
@table(1, 8, a_NJ, a_NE)
def a_ct(c: Nat, m: Nat, j: Nat, l: Nat) -> Real:
    return a_dd(1, c, m, j, l) + ((a_cx(m, j, l) - sum(a_al(d) * (a_dd(1, d, m, j, l) + a_ca(d, m, j, l)) for d in range(1))) / a_al(0) if c == 0 else 0)
@table(8, a_NE, a_NE)
def a_S(m: Nat, i: Nat, l: Nat) -> Real:
    return a_Ov(m + a_ej(m, i) + a_ej(m, l), a_es(m, i), a_ek(m, i), a_es(m, l), a_ek(m, l)) if i < a_ne(m) and l < a_ne(m) else 0
@table(1, 8, a_NE, a_NE)
def a_VV(c: Nat, m: Nat, i: Nat, l: Nat) -> Real:
    return a_Co(c, m + a_ej(m, i) + a_ej(m, l), a_es(m, i), a_ek(m, i), a_es(m, l), a_ek(m, l)) if i < a_ne(m) and l < a_ne(m) else 0
@table(1, 8, a_NE, a_NE)
def a_RR(c: Nat, m: Nat, i: Nat, l: Nat) -> Real:
    return a_Ro(c, m + a_ej(m, i) + a_ej(m, l), a_es(m, i), a_ek(m, i), a_es(m, l), a_ek(m, l)) if i < a_ne(m) and l < a_ne(m) else 0
@table(1, 8, a_NE, a_NJ)
def a_Su(c: Nat, m: Nat, i: Nat, j: Nat) -> Real:
    return sum(a_cu(c, m, j, l) * a_S(m, i, l) for l in range(a_ne(m))) if j < a_nJ(m) and i < a_ne(m) else 0
@table(1, 8, a_NE, a_NJ)
def a_Vu(c: Nat, m: Nat, i: Nat, j: Nat) -> Real:
    return sum(a_cu(c, m, j, l) * a_VV(c, m, i, l) for l in range(a_ne(m))) if j < a_nJ(m) and i < a_ne(m) else 0
@table(1, 8, a_NE, a_NJ)
def a_Rt(c: Nat, m: Nat, i: Nat, j: Nat) -> Real:
    return sum(a_ct(c, m, j, l) * a_RR(c, m, i, l) for l in range(a_ne(m))) if j < a_nJ(m) and i < a_ne(m) else 0
a_th = 0.82 * (5 + 1) - 4
def a_G(c: Nat, m: Nat, j: Nat, k: Nat) -> Real:
    return (2 + 2 * real(4) / a_th) * sum(a_ct(c, m, j, i) * a_Su(c, m, i, k) for i in range(a_ne(m))) + sum(a_ca(c, m, j, i) * a_Su(c, m, i, k) for i in range(a_ne(m))) + (4 + real(4) ** 2 / a_th) * sum(a_cu(c, m, j, i) * a_Vu(c, m, i, k) for i in range(a_ne(m))) + 1 / a_th * sum(a_ct(c, m, j, i) * a_Rt(c, m, i, k) for i in range(a_ne(m)))
def a_si(m: Nat, j: Nat) -> Real:
    return -1 if j < a_ng(m) else 1
assert all(psd(a_nJ(m), lambda j, k: (a_si(m, j) if j == k else 0) - sum(a_al(c) * a_G(c, m, j, k) for c in range(1))) for m in range(8))
assert sum(1 if j < a_ng(c_am(u)) else 0 for u in range(15) for j in range(a_nJ(c_am(u)))) == 1 * (5 * (5 + 1) * (2 * 5 + 1) // 6)

def a_lay(st: Nat, w: Nat) -> Nat: ...
def a_RI(i: Nat) -> Nat: ...
def a_RB(i: Nat) -> Nat: ...
def a_RW(r: Nat, w: Nat) -> Nat: ...
def a_CL(i: Nat) -> Nat: ...
def a_sz_(st: Nat) -> Nat:
    return a_lay(st, 0)
def a_key(st: Nat, n: Nat) -> Nat:
    r = a_RB(a_lay(st, 1) + n // 16)
    i = n - a_RW(r, 0)
    return a_RW(r, 2) * 16777216 + a_CL(a_RW(r, 3) + i) if i < a_RW(r, 1) else 0
def a_pos(st: Nat, a: Nat, b: Nat, c: Nat, d: Nat) -> Nat:
    return a_RI(a_lay(st, 2) + a * a_lay(st, 3) + b) + a_RI(a_lay(st, 4) + c * a_lay(st, 5) + d)
def a_ka(st: Nat, n: Nat) -> Nat:
    return a_key(st, n) // 68719476736
def a_kb(st: Nat, n: Nat) -> Nat:
    return a_key(st, n) // 16777216 % 4096
def a_kc(st: Nat, n: Nat) -> Nat:
    return a_key(st, n) // 4096 % 4096
def a_kd(st: Nat, n: Nat) -> Nat:
    return a_key(st, n) % 4096
def a_loc(st: Nat, a: Nat, b: Nat, c: Nat, d: Nat) -> Nat:
    n = a_pos(st, a, b, c, d)
    k = a_key(st, n)
    return n if k != 0 and k // 68719476736 == a and k // 16777216 % 4096 == b and k // 4096 % 4096 == c and k % 4096 == d else 0
def a_hq(c: Nat, d: Nat, k: Nat) -> Real:
    return a_sp(c, d) * c_fa(k) / (a_sp(c, d) + c_fa(k))
def a_hg(a: Nat, b: Nat, c: Nat, d: Nat, k: Nat) -> Real:
    return a_sp(a, b) * a_hq(c, d, k) / (a_sp(a, b) + a_hq(c, d, k))
def a_hx(a: Nat, b: Nat, c: Nat, d: Nat) -> Real:
    return a_sP(a, b) - a_sP(c, d)
def a_Hf(a: Nat, b: Nat, c: Nat, d: Nat, k: Nat, v: Nat) -> Real:
    return sqrt(pi / (a_sp(c, d) + c_fa(k))) * sqrt(pi / (a_sp(a, b) + a_hq(c, d, k))) * (qm_gauss_derivative(v, a_hg(a, b, c, d, k), a_hx(a, b, c, d)) * exp(-a_hg(a, b, c, d, k) * a_hx(a, b, c, d) ** 2))
@table(a_sz_(0), c_nk(), 29)
def a_Ht(n: Nat, k: Nat, v: Nat) -> Real:
    return 0 if a_key(0, n) == 0 else a_Hf(a_ka(0, n), a_kb(0, n), a_kc(0, n), a_kd(0, n), k, 0) if v == 0 else -2 * a_hg(a_ka(0, n), a_kb(0, n), a_kc(0, n), a_kd(0, n), k) * (a_hx(a_ka(0, n), a_kb(0, n), a_kc(0, n), a_kd(0, n)) * a_Ht(n, k, v - 1) + (v - 1) * a_Ht(n, k, v - 1 - 1))
@table(a_dim(1), a_dim(1), 2, 2, 15)
def a_co(a: Nat, b: Nat, h: Nat, g: Nat, v: Nat) -> Real:
    return a_zc(a, h) * a_zc(b, g) * a_EP(a_ts(a, h), a_ts(b, g), a_tk(a), a_tk(b), v)
@table(a_dim(1), a_dim(1), 2, 2, 15)
def a_cs(a: Nat, b: Nat, h: Nat, g: Nat, v: Nat) -> Real:
    return (-1) ** v * a_co(a, b, h, g, v)
def a_Zi(s: Nat, r: Nat, u: Nat, c: Nat, d: Nat, h: Nat, g: Nat, k: Nat) -> Real:
    n = a_loc(0, s, r, a_ts(c, h), a_ts(d, g))
    return sum(a_cs(c, d, h, g, v) * a_Hf(s, r, a_ts(c, h), a_ts(d, g), k, u + v) for v in range(a_tk(c) + a_tk(d) + 1)) if n == 0 else sum(a_cs(c, d, h, g, v) * a_Ht(n, k, u + v) for v in range(a_tk(c) + a_tk(d) + 1))
def a_Zf(a: Nat, b: Nat, c: Nat, d: Nat, k: Nat) -> Real:
    return sum(a_co(a, b, h, g, u) * sum(a_Zi(a_ts(a, h), a_ts(b, g), u, c, d, e, f, k) for e in range(a_nz(c)) for f in range(a_nz(d))) for h in range(a_nz(a)) for g in range(a_nz(b)) for u in range(a_tk(a) + a_tk(b) + 1))
@table(a_sz_(1), c_nk())
def a_Zt(n: Nat, k: Nat) -> Real:
    return 0 if a_key(1, n) == 0 else a_Zf(a_ka(1, n), a_kb(1, n), a_kc(1, n), a_kd(1, n), k)
def a_Xf(a: Nat, b: Nat, c: Nat, d: Nat, k: Nat) -> Real:
    return c_fc(k) * c_xy(a_ex(a // 32) + a_ex(a % 32), a_ex(c // 32) + a_ex(c % 32), c_fa(k), b // 32, b % 32, d // 32, d % 32)
@table(a_sz_(2), c_nk())
def a_Xt(n: Nat, k: Nat) -> Real:
    return 0 if a_key(2, n) == 0 else a_Xf(a_ka(2, n), a_kb(2, n), a_kc(2, n), a_kd(2, n), k)
@table(1650)
def a_It(i: Nat) -> Nat:
    return a_pt(c_am(i % 15), i // 15)
@table(1650)
def a_Ia(i: Nat) -> Nat:
    return i % 15 - 7 + a_pj(c_am(i % 15), i // 15)
@table(1650)
def a_Ib(i: Nat) -> Nat:
    return 7 - i % 15 + a_pj(c_am(i % 15), i // 15)
def a_ec(a: Nat, b: Nat) -> Nat:
    return max(a_te(a), a_te(b)) * 32 + min(a_te(a), a_te(b))
def a_nc(i: Nat, k: Nat) -> Nat:
    return (a_Ib(i) + a_Ia(k)) * 32 + (a_Ia(i) + a_Ib(k))
def a_XZ(a: Nat, b: Nat, c: Nat, d: Nat, e: Nat, f: Nat, g: Nat, h: Nat) -> Real:
    n = a_loc(2, a, b, c, d)
    l = a_loc(1, e, f, g, h) if g * 4096 + h <= e * 4096 + f else a_loc(1, g, h, e, f)
    return sum(a_Xf(a, b, c, d, k) * a_Zf(e, f, g, h, k) for k in range(c_nk())) if n == 0 or l == 0 else sum(a_Xt(n, k) * a_Zt(l, k) for k in range(c_nk()))
def a_S0f(i: Nat, j: Nat, k: Nat, l: Nat) -> Real:
    return a_XZ(a_ec(a_It(i), a_It(k)), a_nc(i, k), a_ec(a_It(j), a_It(l)), a_nc(j, l), max(a_It(i), a_It(k)), min(a_It(i), a_It(k)), max(a_It(j), a_It(l)), min(a_It(j), a_It(l)))
@table(a_sz_(3))
def a_S0t(n: Nat) -> Real:
    k = a_key(3, n)
    return 0 if k == 0 else a_S0f(k // 68719476736, k // 16777216 % 4096, k // 4096 % 4096, k % 4096)
def a_S0(a: Nat, b: Nat, c: Nat, d: Nat) -> Real:
    n = a_loc(3, a, b, c, d)
    return a_S0f(a, b, c, d) if n == 0 else a_S0t(n)
def a_oI(p: Nat, i: Nat) -> Nat:
    return (a_lo(p) + i) * 15 + a_om(p)
def a_S0s(i: Nat, j: Nat, k: Nat, l: Nat) -> Real:
    return a_S0(i, j, k, l) if min(k, l) * 4096 + max(k, l) <= i * 4096 + j else a_S0(k, l, i, j) if k <= l else a_S0(l, k, j, i)
def a_S1f(i: Nat, j: Nat, k: Nat, s: Nat) -> Real:
    return sum(a_T(s, l) * a_S0s(i, j, k, a_oI(s, l)) for l in range(a_on(s)))
@table(a_sz_(4))
def a_S1t(n: Nat) -> Real:
    k = a_key(4, n)
    return 0 if k == 0 else a_S1f(k // 68719476736, k // 16777216 % 4096, k // 4096 % 4096, k % 4096)
def a_S1(a: Nat, b: Nat, c: Nat, d: Nat) -> Real:
    n = a_loc(4, a, b, c, d)
    return a_S1f(a, b, c, d) if n == 0 else a_S1t(n)
def a_S2f(i: Nat, j: Nat, r: Nat, s: Nat) -> Real:
    return sum(a_T(r, l) * a_S1(i, j, a_oI(r, l), s) for l in range(a_on(r)))
@table(a_sz_(5))
def a_S2t(n: Nat) -> Real:
    k = a_key(5, n)
    return 0 if k == 0 else a_S2f(k // 68719476736, k // 16777216 % 4096, k // 4096 % 4096, k % 4096)
def a_S2(a: Nat, b: Nat, c: Nat, d: Nat) -> Real:
    n = a_loc(5, a, b, c, d)
    return a_S2f(a, b, c, d) if n == 0 else a_S2t(n)
def a_S2s(i: Nat, j: Nat, r: Nat, s: Nat) -> Real:
    return a_S2(i, j, r, s) if i <= j else a_S2(j, i, s, r)
def a_S3f(i: Nat, q: Nat, r: Nat, s: Nat) -> Real:
    return sum(a_T(q, l) * a_S2s(i, a_oI(q, l), r, s) for l in range(a_on(q)))
@table(a_sz_(6))
def a_S3t(n: Nat) -> Real:
    k = a_key(6, n)
    return 0 if k == 0 else a_S3f(k // 68719476736, k // 16777216 % 4096, k // 4096 % 4096, k % 4096)
def a_S3(a: Nat, b: Nat, c: Nat, d: Nat) -> Real:
    n = a_loc(6, a, b, c, d)
    return a_S3f(a, b, c, d) if n == 0 else a_S3t(n)
def a_R4(p: Nat, q: Nat, r: Nat, s: Nat) -> Real:
    return sum(a_T(p, l) * a_S3(a_oI(p, l), q, r, s) for l in range(a_on(p)))
@table(3, 8, 110, 110)
def a_GG(a: Nat, m: Nat, i: Nat, j: Nat) -> Real:
    return sum(a_U(a, m, n, i) * a_V(a, m, n, j) + a_V(a, m, n, i) * a_U(a, m, n, j) for n in range(110))
def a_cI(k: Nat) -> Nat:
    return k // 15 * 15 + (14 - k % 15)
def a_Rsf(i: Nat, j: Nat, k: Nat, l: Nat) -> Real:
    return (a_S0f(i, j, k, l) + a_S0f(i, j, l, k) + a_S0f(i, j, a_cI(k), a_cI(l)) + a_S0f(i, j, a_cI(l), a_cI(k))) / 4
@table(a_sz_(8))
def a_Rst(n: Nat) -> Real:
    k = a_key(8, n)
    return 0 if k == 0 else a_Rsf(k // 68719476736, k // 16777216 % 4096, k // 4096 % 4096, k % 4096)
def a_Rs(a: Nat, b: Nat, c: Nat, d: Nat) -> Real:
    n = a_loc(8, a, b, c, d)
    return a_Rsf(a, b, c, d) if n == 0 else a_Rst(n)
def a_Rss(i: Nat, j: Nat, k: Nat, l: Nat) -> Real:
    return a_Rs(i, j, k, l) if k * 4096 + l <= i * 4096 + j else a_Rs(k, l, i, j)
def a_Rgf(I: Nat, J: Nat, P: Nat, a: Nat) -> Real:
    return sum(a_GG(a, c_am(u), i, j) * a_Rss(I, J, max(i, j) * 15 + max(u, 14 - u), min(i, j) * 15 + (14 - max(u, 14 - u))) if (a_pP(c_am(u), i) + a_pP(c_am(u), j)) % 2 == P else 0 for u in range(15) for i in range(a_nb(c_am(u))) for j in range(a_nb(c_am(u))))
@table(a_sz_(7))
def a_Rgt(n: Nat) -> Real:
    k = a_key(7, n)
    return 0 if k == 0 else a_Rgf(k // 68719476736, k // 16777216 % 4096, k // 4096 % 4096, k % 4096)
def a_Rg(a: Nat, b: Nat, c: Nat, d: Nat) -> Real:
    n = a_loc(7, a, b, c, d)
    return a_Rgf(a, b, c, d) if n == 0 else a_Rgt(n)
def a_Rgs(P: Nat, a: Nat, u: Nat, i: Nat, j: Nat) -> Real:
    return a_Rg(max(i, j) * 15 + max(u, 14 - u), min(i, j) * 15 + (14 - max(u, 14 - u)), P, a)
@table(2, 3, 3)
def a_gg(P: Nat, a: Nat, b: Nat) -> Real:
    return sum(a_GG(b, c_am(u), i, j) * a_Rgs(P, a, u, i, j) if (a_pP(c_am(u), i) + a_pP(c_am(u), j)) % 2 == P else 0 for u in range(15) for i in range(a_nb(c_am(u))) for j in range(a_nb(c_am(u))))
@table(a_M(), a_M())
def a_lam(p: Nat, q: Nat) -> Nat:
    return (a_om(p) + a_om(q)) * 2 + (a_oP(p) + a_oP(q)) % 2
@table(2, 3, a_M(), a_M())
def a_rg(P: Nat, a: Nat, p: Nat, q: Nat) -> Real:
    return sum(a_T(p, i) * sum(a_T(q, j) * a_Rgs(P, a, a_om(p), a_lo(p) + i, a_lo(q) + j) for j in range(a_on(q))) for i in range(a_on(p))) if a_lam(p, q) == 28 + P else 0
def a_NN(P: Nat, k: Nat, a: Nat) -> Real: ...
@table(2, 3, a_M(), a_M())
def a_yg(P: Nat, k: Nat, p: Nat, q: Nat) -> Real:
    return sum(a_NN(P, k, a) * a_rg(P, a, p, q) for a in range(3))
assert all(psd(3, lambda k, l: (1 if k == l else real(0)) - sum(a_NN(P, k, a) * (a_gg(P, a, b) + (1 if a == b else real(0))) * a_NN(P, l, b) for a in range(3) for b in range(3))) for P in range(2))
def a_Re(p: Nat, q: Nat, r: Nat, s: Nat) -> Real:
    return a_R4(p, q, r, s) - sum(a_yg(P, k, p, q) * a_yg(P, k, r, s) for P in range(2) for k in range(3)) if a_lam(p, q) == a_lam(r, s) else 0

def a_Ll0(kd: Nat, x: Nat) -> Nat: ...
def a_Lo(kd: Nat, x: Nat) -> Nat: ...
def a_Ld(kd: Nat, x: Nat) -> Real: ...
def a_Li(i: Nat) -> Nat: ...
def a_sc(i: Nat) -> Real: ...
def a_Y1(kd: Nat, x: Nat, y: Nat) -> Real:
    n = min(min(a_Ll0(kd, x), a_Ll0(kd, y)), 4096)
    a = a_Lo(kd, x)
    b = a_Lo(kd, y)
    return 0 if n == 0 else a_Ld(kd, x) * a_Ld(kd, y) * (real(sum(a_Li(a + k) * a_Li(b + k) + 281474976710656 for k in range(n))) - real(sum(16777216 * (a_Li(a + k) + a_Li(b + k)) for k in range(n))))
def a_Y(o: Nat, n: Nat, x: Nat, y: Nat, c: Nat, d: Nat) -> Real:
    return sum(a_Y1(o + k, x, y) for k in range(n)) if c == d else 0
def a_cd(p: Nat, q: Nat) -> Nat:
    return p * a_M() + q + 1
def a_cg(p: Nat, q: Nat) -> Nat:
    return (a_om(p) + 14 - a_om(q)) * 2 + (a_oP(p) + a_oP(q)) % 2
def a_YG(o: Nat, p: Nat, q: Nat, r: Nat, s: Nat) -> Real:
    return a_Y(o, 2, a_cd(p, q), a_cd(r, s), a_cg(p, q), a_cg(r, s))
def a_YQ(p: Nat, q: Nat, r: Nat, s: Nat) -> Real:
    return a_Y(4, 4, a_cd(p, q), a_cd(r, s), a_lam(p, q), a_lam(r, s))
def a_YC(o: Nat, p: Nat, q: Nat) -> Real:
    return a_Y(o, 1, p, q, a_om(p) * 2 + a_oP(p) % 2, a_om(q) * 2 + a_oP(q) % 2)
a_tK = sum(a_YC(10, p, p) for p in range(a_M()))
a_c0 = a_Y(0, 2, 0, 0, 28, 28) + sum(a_YQ(p, q, p, q) * 4 - a_YQ(p, q, q, p) * 2 for p in range(a_M()) for q in range(a_M())) + sum(a_YC(9, p, p) for p in range(a_M())) * 2 + a_tK * 2 * 4 + abs(a_sc(0)) * 4 + abs(a_sc(1)) * (4 * (real(4) - 1))
@table(a_M(), a_M())
def a_h(p: Nat, q: Nat) -> Real:
    return a_Y(0, 2, 0, a_cd(p, q), 28, a_cg(p, q)) * 2 + sum(a_YG(0, p, t, q, t) + a_YG(2, p, t, q, t) - a_YQ(t, p, t, q) * 2 - a_YQ(p, t, q, t) * 2 + a_YQ(t, p, q, t) + a_YQ(p, t, t, q) for t in range(a_M())) + (a_YC(8, p, q) - a_YC(10, p, q)) * (real(4) - 1) - a_YC(9, p, q) + (abs(a_sc(1)) * (2 - 2 * real(4)) - abs(a_sc(0)) - a_tK * 2 if p == q else 0)
def a_hs(p: Nat, q: Nat) -> Real:
    return (a_h(p, q) + a_h(a_cj(p), a_cj(q))) / 2
assert all(a_om(p) == a_om(q) or a_hs(p, q) == 0 for p in range(a_M()) for q in range(a_M()))
@table(15, a_M(), 110)
def a_TB(u: Nat, p: Nat, i: Nat) -> Real:
    return sum(a_T(p, l) if a_lo(p) + l == i else 0 for l in range(a_on(p))) if a_om(p) == u else 0
@table(15, a_M(), 110)
def a_hT(u: Nat, p: Nat, j: Nat) -> Real:
    return sum(a_hs(p, q) * a_TB(u, q, j) for q in range(a_M()))
assert all(psd(a_nb(c_am(u)), lambda i, j: sum(a_si(c_am(u), l) * (a_xx(c_am(u), l, i) * a_xx(c_am(u), l, j)) for l in range(a_nJ(c_am(u)))) - (sum(a_TB(u, p, i) * a_hT(u, p, j) for p in range(a_M())) + sum(1 / 2 * (a_Us(a, g, c_am(u), n, i) * a_Us(a, g, c_am(u), n, j)) for a in range(3) for g in range(2) for n in range(110)))) for u in range(15))
a_low = show(4 * -(0.82 ** 2 / 2) - a_c0)
a_t1 = 1 / 3
a_t2 = 2 / 3
def a_UU(a: Nat, b: Nat, c: Nat, d: Nat) -> Real:
    return a_YG(0, a, c, d, b) - a_YG(2, a, c, d, b) * a_t1 - a_YG(2, a, d, c, b) * a_t2 + a_YQ(a, b, c, d) + (a_YC(10, a, c) - a_YC(8, a, c) + (abs(a_sc(1)) if a == c else 0) if b == d else 0)
def a_UA(a: Nat, b: Nat, c: Nat, d: Nat) -> Real:
    return (a_UU(a, b, c, d) + a_UU(b, a, d, c) + a_UU(a_cj(a), a_cj(b), a_cj(c), a_cj(d)) + a_UU(a_cj(b), a_cj(a), a_cj(d), a_cj(c))) / 2 if a_lam(a, b) == a_lam(c, d) else 0
def a_bn0(b: Nat) -> Nat: ...
def a_bo0(b: Nat) -> Nat: ...
def a_rw(r: Nat, w: Nat) -> Nat: ...
def a_bb(e: Nat, t: Nat) -> Nat:
    return 4 * e + (t if e < 2 else t % 2)
def a_e1(b: Nat, i: Nat) -> Nat:
    return a_rw(a_bo0(b) + i, 0) % a_M()
def a_e2(b: Nat, i: Nat) -> Nat:
    return a_rw(a_bo0(b) + i, 1) % a_M()
def a_w(b: Nat, i: Nat) -> Nat:
    return a_rw(a_bo0(b) + i, 2)
def a_ac1(g: Nat, p: Nat, q: Nat) -> Nat:
    return (p if g // 2 == 0 else a_cj(p)) if g % 2 == 0 else (q if g // 2 == 0 else a_cj(q))
def a_kap(p: Nat, q: Nat) -> Nat:
    return ((a_om(p) + a_om(q) - 14) + (14 - (a_om(p) + a_om(q)))) * 2 + (a_oP(p) + a_oP(q)) % 2
assert 0 < a_M()
assert all(a_rw(a_bo0(b) + i, 3) == b and a_lam(a_e1(b, i), a_e2(b, i)) == 28 + b // 4 for b in range(120) for i in range(a_bn0(b)))
def a_cov(b: Nat, p: Nat, q: Nat) -> Nat:
    return sum(a_w(b, i) if a_ac1(g, a_e1(b, i), a_e2(b, i)) == p and a_ac1(g, a_e2(b, i), a_e1(b, i)) == q else 0 for i in range(a_bn0(b)) for g in range(4))
assert all(a_cov(a_bb(a_kap(p, q), t), p, q) == 4 or sum(1 if a_ac1(g, p, q) == p and a_ac1(g, q, p) == q and c_chi(t, g) == -1 else 0 for g in range(4)) != 0 for p in range(a_M()) for q in range(a_M()) for t in range(4))
def a_Rf(b: Nat, i: Nat, j: Nat) -> Real:
    return sum(c_chi(b % 4, g) * a_Re(a_ac1(g, a_e1(b, j), a_e2(b, j)), a_ac1(g, a_e2(b, j), a_e1(b, j)), a_e1(b, i), a_e2(b, i)) for g in range(4))
def a_Uf(b: Nat, i: Nat, j: Nat) -> Real:
    return sum(c_chi(b % 4, g) * a_UA(a_e1(b, i), a_e2(b, i), a_ac1(g, a_e1(b, j), a_e2(b, j)), a_ac1(g, a_e2(b, j), a_e1(b, j))) for g in range(4))
@table(a_dim(2), a_dim(3))
def a_Rh(r: Nat, j: Nat) -> Real:
    b = a_rw(r, 3)
    return a_Rf(b, r - a_bo0(b), j) if j < a_bn0(b) else 0
@table(a_dim(2), a_dim(3))
def a_Uh(r: Nat, j: Nat) -> Real:
    b = a_rw(r, 3)
    return a_w(b, j) / 4 * a_Uf(b, j, r - a_bo0(b)) if j < a_bn0(b) else 0
@table(a_dim(2), a_dim(3))
def a_RU(r: Nat, j: Nat) -> Real:
    b = a_rw(r, 3)
    s = a_bo0(b) + j
    return a_w(b, j) / 4 * sum(a_Rh(r, k) * a_Uh(s, k) for k in range(a_bn0(b))) if j < a_bn0(b) else 0
def a_Nf(b: Nat, i: Nat, j: Nat) -> Real:
    r = a_bo0(b) + i
    s = a_bo0(b) + j
    return a_w(b, i) * (a_w(b, j) / 4 * (a_Rh(r, j) - sum(a_RU(r, k) * a_Rh(s, k) for k in range(a_bn0(b)))) - (0.000000000000001 if i == j else 0))
assert all(psd(a_bn0(b), lambda i, j: 2 * a_Nf(b, i, j) if j < i else a_Nf(b, i, j) if i == j else 0) for b in range(120))

def b_dim(i: Nat) -> Nat: ...
def b_ex0(e: Nat) -> Real: ...
def b_hf(e: Nat) -> Nat: ...
def b_pt(m: Nat, i: Nat) -> Nat: ...
def b_pj0(m: Nat, i: Nat) -> Nat: ...
def b_nb(m: Nat) -> Nat: ...
b_ns = b_dim(0)
def b_ex(e: Nat) -> Real:
    return max(b_ex0(e), 0.001)
@table(b_ns)
def b_sa(s: Nat) -> Real:
    return b_ex(s // 2)
@table(b_ns)
def b_sz(s: Nat) -> Real:
    return 0 if b_hf(s // 2) == 0 else 2.507 if s % 2 == 0 else -2.507
@table(b_ns, b_ns)
def b_sp(s: Nat, r: Nat) -> Real:
    return b_sa(s) + b_sa(r)
@table(b_ns, b_ns)
def b_sP(s: Nat, r: Nat) -> Real:
    return (b_sa(s) * b_sz(s) + b_sa(r) * b_sz(r)) / b_sp(s, r)
@table(b_ns, b_ns)
def b_sK(s: Nat, r: Nat) -> Real:
    return exp(-(b_sa(s) * b_sa(r) / b_sp(s, r)) * (b_sz(s) - b_sz(r)) ** 2)
@table(b_ns, b_ns, 12, 10, 22)
def b_E(s: Nat, r: Nat, i: Nat, j: Nat, t: Nat) -> Real:
    return 0 if i + j < t else (
        (0 if t == 0 else 1 / (2 * b_sp(s, r)) * b_E(s, r, i - 1, j, t - 1))
        + b_sa(r) * (b_sz(r) - b_sz(s)) / b_sp(s, r) * b_E(s, r, i - 1, j, t) + (t + 1) * b_E(s, r, i - 1, j, t + 1)
    ) if i > 0 else (
        (0 if t == 0 else 1 / (2 * b_sp(s, r)) * b_E(s, r, i, j - 1, t - 1))
        + b_sa(s) * (b_sz(s) - b_sz(r)) / b_sp(s, r) * b_E(s, r, i, j - 1, t) + (t + 1) * b_E(s, r, i, j - 1, t + 1)
    ) if j > 0 else 1
def b_EP(s: Nat, r: Nat, i: Nat, j: Nat, t: Nat) -> Real:
    return b_sK(s, r) * b_E(s, r, i, j, t)
@table(b_ns, b_ns, 12)
def b_pv(s: Nat, r: Nat, q: Nat) -> Real:
    return c_pv(b_sp(s, r), q, q)
def b_Ov(q: Nat, s: Nat, k: Nat, r: Nat, l: Nat) -> Real:
    return b_pv(s, r, q) * (b_EP(s, r, k, l, 0) * sqrt(pi / b_sp(s, r)))
def b_te(t: Nat) -> Nat:
    return t // 16 % 32
def b_tk(t: Nat) -> Nat:
    return t // 2 % 8
def b_tp(t: Nat) -> Nat:
    return (b_tk(t) if b_hf(b_te(t)) == 0 else t) % 2
def b_nz(t: Nat) -> Nat:
    return 1 if b_hf(b_te(t)) == 0 else 2
def b_ts(t: Nat, h: Nat) -> Nat:
    return 2 * b_te(t) + h % 2
def b_zc(t: Nat, h: Nat) -> Real:
    return 1 if b_hf(b_te(t)) == 0 else (1 if h == 0 else (-1) ** (b_tk(t) + t)) / 2
def b_pj(m: Nat, i: Nat) -> Nat:
    return b_pj0(m, i) % 4
def b_pP(m: Nat, i: Nat) -> Nat:
    return b_tp(b_pt(m, i))
@table(8, 110, 110)
def b_SB(m: Nat, i: Nat, j: Nat) -> Real:
    return sum(b_zc(b_pt(m, i), h) * sum(b_zc(b_pt(m, j), g) * b_Ov(m + b_pj(m, i) + b_pj(m, j), b_ts(b_pt(m, i), h), b_tk(b_pt(m, i)), b_ts(b_pt(m, j), g), b_tk(b_pt(m, j))) for g in range(b_nz(b_pt(m, j)))) for h in range(b_nz(b_pt(m, i))))
def b_M() -> Nat: ...
def b_om0(p: Nat) -> Nat: ...
def b_oP(p: Nat) -> Nat: ...
def b_cj(p: Nat) -> Nat: ...
def b_lo(p: Nat) -> Nat: ...
def b_on(p: Nat) -> Nat: ...
def b_T(p: Nat, i: Nat) -> Real: ...
def b_om(p: Nat) -> Nat:
    return b_om0(p) % 15
def b_U(a: Nat, m: Nat, n: Nat, i: Nat) -> Real: ...
def b_V(a: Nat, m: Nat, n: Nat, i: Nat) -> Real: ...
assert all(b_cj(p) < b_M() and b_cj(b_cj(p)) == p and b_om(b_cj(p)) == 14 - b_om(p) and b_oP(b_cj(p)) == b_oP(p) and b_lo(b_cj(p)) == b_lo(p) and b_on(b_cj(p)) == b_on(p) for p in range(b_M()))
assert all(b_T(b_cj(p), i) == b_T(p, i) and b_pP(c_am(b_om(p)), b_lo(p) + i) == b_oP(p) and b_lo(p) + i < b_nb(c_am(b_om(p))) for p in range(b_M()) for i in range(b_on(p)))
@table(b_M(), b_M())
def b_So(p: Nat, q: Nat) -> Real:
    return sum(b_T(p, i) * sum(b_T(q, j) * b_SB(c_am(b_om(p)), b_lo(p) + i, b_lo(q) + j) for j in range(b_on(q))) for i in range(b_on(p))) if b_om(p) == b_om(q) else 0
assert psd(2 * b_M(), lambda p, q: c_dl(p, q) - c_dl(p % 2, q % 2) * b_So(p // 2, q // 2))
def b_sg(g: Nat, m: Nat, i: Nat) -> Real:
    return (-1) ** (g * b_pP(m, i))
@table(3, 2, 8, 110, 110)
def b_Us(a: Nat, g: Nat, m: Nat, n: Nat, i: Nat) -> Real:
    return b_sg(g, m, i) * b_U(a, m, n, i)
@table(3, 2, 8, 110, 110)
def b_Vs(a: Nat, g: Nat, m: Nat, n: Nat, i: Nat) -> Real:
    return b_sg(g, m, i) * b_V(a, m, n, i)
assert all(sum(b_Vs(a, g, c_am(u), n, i) * sum(b_Vs(a, g, c_am(u), n, j) * b_SB(c_am(u), i, j) for j in range(b_nb(c_am(u)))) for u in range(15) for n in range(110) for i in range(b_nb(c_am(u)))) <= 1 / 2 for a in range(3) for g in range(2))

@table(b_ns, b_ns, 3, 33)
def b_Bo(s: Nat, r: Nat, c: Nat, n: Nat) -> Real:
    return boys(n, b_sp(s, r) * (b_sP(s, r) - c_cen(c)) ** 2)
@table(b_ns, b_ns, 3, 21, 21)
def b_gc(s: Nat, r: Nat, c: Nat, v: Nat, n: Nat) -> Real:
    return qm_gauss_coefficient(v, n, b_sP(s, r) - c_cen(c)) * (-2 * b_sp(s, r)) ** n
@table(b_ns, b_ns, 3, 12, 21)
def b_Bq(s: Nat, r: Nat, c: Nat, q: Nat, n: Nat) -> Real:
    return sum((-1) ** i * choose(q, i) * b_Bo(s, r, c, n + i) for i in range(q + 1))
@table(b_ns, b_ns, 3, 12, 21)
def b_hb(s: Nat, r: Nat, c: Nat, q: Nat, v: Nat) -> Real:
    return sum(b_gc(s, r, c, v, n) * b_Bq(s, r, c, q, n) for n in range(v + 1))
def b_Co(c: Nat, q: Nat, s: Nat, k: Nat, r: Nat, l: Nat) -> Real:
    return 2 * b_pv(s, r, q) * sum(b_EP(s, r, k, l, v) * b_hb(s, r, c, q, v) for v in range(k + l + 1))
def b_Ro(c: Nat, q: Nat, s: Nat, k: Nat, r: Nat, l: Nat) -> Real:
    return b_Co(c, q + 1, s, k, r, l) + b_Co(c, q, s, k + 2, r, l) + 2 * (b_sz(s) - c_cen(c)) * b_Co(c, q, s, k + 1, r, l) + (b_sz(s) - c_cen(c)) ** 2 * b_Co(c, q, s, k, r, l)
def b_ne(m: Nat) -> Nat: ...
def b_nu(m: Nat) -> Nat: ...
def b_nJ(m: Nat) -> Nat: ...
def b_ng(m: Nat) -> Nat: ...
def b_es(m: Nat, i: Nat) -> Nat: ...
def b_ej(m: Nat, i: Nat) -> Nat: ...
def b_ek(m: Nat, i: Nat) -> Nat: ...
def b_ai(m: Nat, i: Nat, e: Nat) -> Nat: ...
def b_bi(m: Nat, i: Nat, e: Nat) -> Nat: ...
def b_mr(m: Nat, i: Nat) -> Nat: ...
def b_jP(m: Nat, j: Nat) -> Nat: ...
def b_du(c: Nat, m: Nat, j: Nat, i: Nat) -> Real: ...
def b_xx(m: Nat, j: Nat, i: Nat) -> Real: ...
b_NE = b_ne(0)
b_NJ = b_nJ(0)
def b_dd(w: Nat, c: Nat, m: Nat, j: Nat, i: Nat) -> Real:
    return 0 if b_nu(m) <= i or b_nJ(m) <= j or (w == 1 and c == 0) else b_du(w + c, m, j, i) if c < 2 else (-1) ** (b_jP(m, j) + b_ek(m, i)) * b_du(w + 1, m, j, b_mr(m, i))
def b_aj(j: Nat, e: Nat) -> Nat:
    return j + 1 if e == 1 else j - 1 if e == 3 else j
def b_ak(k: Nat, e: Nat) -> Nat:
    return k + 2 if e == 2 else (k - 2 if 2 <= k else k) if e == 4 else k
def b_ac(m: Nat, s: Nat, j: Nat, k: Nat, e: Nat) -> Real:
    return b_sa(s) * (2 * (m + 2 * j + k) + 3) + 0.92 ** 2 / 2 if e == 0 else -2 * b_sa(s) ** 2 if e < 3 else -2 * j * (j + m) if e == 3 else -(k * (real(k) - 1) / 2)
assert all(b_ai(m, i, e) < b_ne(m) and b_es(m, b_ai(m, i, e)) == b_es(m, i) and b_ej(m, b_ai(m, i, e)) == b_aj(b_ej(m, i), e) and b_ek(m, b_ai(m, i, e)) == b_ak(b_ek(m, i), e) for m in range(8) for i in range(b_nu(m)) for e in range(5))
assert all(b_bi(m, i, e) < b_ne(m) and b_es(m, b_bi(m, i, e)) == b_ts(b_pt(m, i), e) and b_ej(m, b_bi(m, i, e)) == b_pj(m, i) and b_ek(m, b_bi(m, i, e)) == b_tk(b_pt(m, i)) for m in range(8) for i in range(b_nb(m)) for e in range(b_nz(b_pt(m, i))))
@table(8, b_NE, b_NE)
def b_Am(m: Nat, l: Nat, i: Nat) -> Real:
    return sum(b_ac(m, b_es(m, i), b_ej(m, i), b_ek(m, i), e) if b_ai(m, i, e) == l else 0 for e in range(5))
def b_Bm(m: Nat, i: Nat, l: Nat) -> Real:
    return sum(b_zc(b_pt(m, i), e) if b_bi(m, i, e) == l else 0 for e in range(b_nz(b_pt(m, i))))
@table(3, 8, b_NJ, b_NE)
def b_cu(c: Nat, m: Nat, j: Nat, i: Nat) -> Real:
    return b_dd(0, c, m, j, i) if i < b_nu(m) else 0
@table(3, 8, b_NJ, b_NE)
def b_ca(c: Nat, m: Nat, j: Nat, l: Nat) -> Real:
    return sum(b_cu(c, m, j, i) * b_Am(m, l, i) for i in range(b_ne(m))) if j < b_nJ(m) and l < b_ne(m) else 0
def b_al(c: Nat) -> Real:
    return 4 / 6 if c == 0 else 1 / 6
def b_cx(m: Nat, j: Nat, l: Nat) -> Real:
    return sum(b_xx(m, j, i) * b_Bm(m, i, l) for i in range(b_nb(m)))
@table(3, 8, b_NJ, b_NE)
def b_ct(c: Nat, m: Nat, j: Nat, l: Nat) -> Real:
    return b_dd(1, c, m, j, l) + ((b_cx(m, j, l) - sum(b_al(d) * (b_dd(1, d, m, j, l) + b_ca(d, m, j, l)) for d in range(3))) / b_al(0) if c == 0 else 0)
@table(8, b_NE, b_NE)
def b_S(m: Nat, i: Nat, l: Nat) -> Real:
    return b_Ov(m + b_ej(m, i) + b_ej(m, l), b_es(m, i), b_ek(m, i), b_es(m, l), b_ek(m, l)) if i < b_ne(m) and l < b_ne(m) else 0
@table(3, 8, b_NE, b_NE)
def b_VV(c: Nat, m: Nat, i: Nat, l: Nat) -> Real:
    return b_Co(c, m + b_ej(m, i) + b_ej(m, l), b_es(m, i), b_ek(m, i), b_es(m, l), b_ek(m, l)) if i < b_ne(m) and l < b_ne(m) else 0
@table(3, 8, b_NE, b_NE)
def b_RR(c: Nat, m: Nat, i: Nat, l: Nat) -> Real:
    return b_Ro(c, m + b_ej(m, i) + b_ej(m, l), b_es(m, i), b_ek(m, i), b_es(m, l), b_ek(m, l)) if i < b_ne(m) and l < b_ne(m) else 0
@table(3, 8, b_NE, b_NJ)
def b_Su(c: Nat, m: Nat, i: Nat, j: Nat) -> Real:
    return sum(b_cu(c, m, j, l) * b_S(m, i, l) for l in range(b_ne(m))) if j < b_nJ(m) and i < b_ne(m) else 0
@table(3, 8, b_NE, b_NJ)
def b_Vu(c: Nat, m: Nat, i: Nat, j: Nat) -> Real:
    return sum(b_cu(c, m, j, l) * b_VV(c, m, i, l) for l in range(b_ne(m))) if j < b_nJ(m) and i < b_ne(m) else 0
@table(3, 8, b_NE, b_NJ)
def b_Rt(c: Nat, m: Nat, i: Nat, j: Nat) -> Real:
    return sum(b_ct(c, m, j, l) * b_RR(c, m, i, l) for l in range(b_ne(m))) if j < b_nJ(m) and i < b_ne(m) else 0
b_th = 0.92 * (6 + 1) - 6
def b_G(c: Nat, m: Nat, j: Nat, k: Nat) -> Real:
    return (2 + 2 * real(6) / b_th) * sum(b_ct(c, m, j, i) * b_Su(c, m, i, k) for i in range(b_ne(m))) + sum(b_ca(c, m, j, i) * b_Su(c, m, i, k) for i in range(b_ne(m))) + (6 + real(6) ** 2 / b_th) * sum(b_cu(c, m, j, i) * b_Vu(c, m, i, k) for i in range(b_ne(m))) + 1 / b_th * sum(b_ct(c, m, j, i) * b_Rt(c, m, i, k) for i in range(b_ne(m)))
def b_si(m: Nat, j: Nat) -> Real:
    return -1 if j < b_ng(m) else 1
assert all(psd(b_nJ(m), lambda j, k: (b_si(m, j) if j == k else 0) - sum(b_al(c) * b_G(c, m, j, k) for c in range(3))) for m in range(8))
assert sum(1 if j < b_ng(c_am(u)) else 0 for u in range(15) for j in range(b_nJ(c_am(u)))) == 3 * (6 * (6 + 1) * (2 * 6 + 1) // 6)

def b_lay(st: Nat, w: Nat) -> Nat: ...
def b_RI(i: Nat) -> Nat: ...
def b_RB(i: Nat) -> Nat: ...
def b_RW(r: Nat, w: Nat) -> Nat: ...
def b_CL(i: Nat) -> Nat: ...
def b_sz_(st: Nat) -> Nat:
    return b_lay(st, 0)
def b_key(st: Nat, n: Nat) -> Nat:
    r = b_RB(b_lay(st, 1) + n // 16)
    i = n - b_RW(r, 0)
    return b_RW(r, 2) * 16777216 + b_CL(b_RW(r, 3) + i) if i < b_RW(r, 1) else 0
def b_pos(st: Nat, a: Nat, b: Nat, c: Nat, d: Nat) -> Nat:
    return b_RI(b_lay(st, 2) + a * b_lay(st, 3) + b) + b_RI(b_lay(st, 4) + c * b_lay(st, 5) + d)
def b_ka(st: Nat, n: Nat) -> Nat:
    return b_key(st, n) // 68719476736
def b_kb(st: Nat, n: Nat) -> Nat:
    return b_key(st, n) // 16777216 % 4096
def b_kc(st: Nat, n: Nat) -> Nat:
    return b_key(st, n) // 4096 % 4096
def b_kd(st: Nat, n: Nat) -> Nat:
    return b_key(st, n) % 4096
def b_loc(st: Nat, a: Nat, b: Nat, c: Nat, d: Nat) -> Nat:
    n = b_pos(st, a, b, c, d)
    k = b_key(st, n)
    return n if k != 0 and k // 68719476736 == a and k // 16777216 % 4096 == b and k // 4096 % 4096 == c and k % 4096 == d else 0
def b_hq(c: Nat, d: Nat, k: Nat) -> Real:
    return b_sp(c, d) * c_fa(k) / (b_sp(c, d) + c_fa(k))
def b_hg(a: Nat, b: Nat, c: Nat, d: Nat, k: Nat) -> Real:
    return b_sp(a, b) * b_hq(c, d, k) / (b_sp(a, b) + b_hq(c, d, k))
def b_hx(a: Nat, b: Nat, c: Nat, d: Nat) -> Real:
    return b_sP(a, b) - b_sP(c, d)
def b_Hf(a: Nat, b: Nat, c: Nat, d: Nat, k: Nat, v: Nat) -> Real:
    return sqrt(pi / (b_sp(c, d) + c_fa(k))) * sqrt(pi / (b_sp(a, b) + b_hq(c, d, k))) * (qm_gauss_derivative(v, b_hg(a, b, c, d, k), b_hx(a, b, c, d)) * exp(-b_hg(a, b, c, d, k) * b_hx(a, b, c, d) ** 2))
@table(b_sz_(0), c_nk(), 29)
def b_Ht(n: Nat, k: Nat, v: Nat) -> Real:
    return 0 if b_key(0, n) == 0 else b_Hf(b_ka(0, n), b_kb(0, n), b_kc(0, n), b_kd(0, n), k, 0) if v == 0 else -2 * b_hg(b_ka(0, n), b_kb(0, n), b_kc(0, n), b_kd(0, n), k) * (b_hx(b_ka(0, n), b_kb(0, n), b_kc(0, n), b_kd(0, n)) * b_Ht(n, k, v - 1) + (v - 1) * b_Ht(n, k, v - 1 - 1))
@table(b_dim(1), b_dim(1), 2, 2, 15)
def b_co(a: Nat, b: Nat, h: Nat, g: Nat, v: Nat) -> Real:
    return b_zc(a, h) * b_zc(b, g) * b_EP(b_ts(a, h), b_ts(b, g), b_tk(a), b_tk(b), v)
@table(b_dim(1), b_dim(1), 2, 2, 15)
def b_cs(a: Nat, b: Nat, h: Nat, g: Nat, v: Nat) -> Real:
    return (-1) ** v * b_co(a, b, h, g, v)
def b_Zi(s: Nat, r: Nat, u: Nat, c: Nat, d: Nat, h: Nat, g: Nat, k: Nat) -> Real:
    n = b_loc(0, s, r, b_ts(c, h), b_ts(d, g))
    return sum(b_cs(c, d, h, g, v) * b_Hf(s, r, b_ts(c, h), b_ts(d, g), k, u + v) for v in range(b_tk(c) + b_tk(d) + 1)) if n == 0 else sum(b_cs(c, d, h, g, v) * b_Ht(n, k, u + v) for v in range(b_tk(c) + b_tk(d) + 1))
def b_Zf(a: Nat, b: Nat, c: Nat, d: Nat, k: Nat) -> Real:
    return sum(b_co(a, b, h, g, u) * sum(b_Zi(b_ts(a, h), b_ts(b, g), u, c, d, e, f, k) for e in range(b_nz(c)) for f in range(b_nz(d))) for h in range(b_nz(a)) for g in range(b_nz(b)) for u in range(b_tk(a) + b_tk(b) + 1))
@table(b_sz_(1), c_nk())
def b_Zt(n: Nat, k: Nat) -> Real:
    return 0 if b_key(1, n) == 0 else b_Zf(b_ka(1, n), b_kb(1, n), b_kc(1, n), b_kd(1, n), k)
def b_Xf(a: Nat, b: Nat, c: Nat, d: Nat, k: Nat) -> Real:
    return c_fc(k) * c_xy(b_ex(a // 32) + b_ex(a % 32), b_ex(c // 32) + b_ex(c % 32), c_fa(k), b // 32, b % 32, d // 32, d % 32)
@table(b_sz_(2), c_nk())
def b_Xt(n: Nat, k: Nat) -> Real:
    return 0 if b_key(2, n) == 0 else b_Xf(b_ka(2, n), b_kb(2, n), b_kc(2, n), b_kd(2, n), k)
@table(1650)
def b_It(i: Nat) -> Nat:
    return b_pt(c_am(i % 15), i // 15)
@table(1650)
def b_Ia(i: Nat) -> Nat:
    return i % 15 - 7 + b_pj(c_am(i % 15), i // 15)
@table(1650)
def b_Ib(i: Nat) -> Nat:
    return 7 - i % 15 + b_pj(c_am(i % 15), i // 15)
def b_ec(a: Nat, b: Nat) -> Nat:
    return max(b_te(a), b_te(b)) * 32 + min(b_te(a), b_te(b))
def b_nc(i: Nat, k: Nat) -> Nat:
    return (b_Ib(i) + b_Ia(k)) * 32 + (b_Ia(i) + b_Ib(k))
def b_XZ(a: Nat, b: Nat, c: Nat, d: Nat, e: Nat, f: Nat, g: Nat, h: Nat) -> Real:
    n = b_loc(2, a, b, c, d)
    l = b_loc(1, e, f, g, h) if g * 4096 + h <= e * 4096 + f else b_loc(1, g, h, e, f)
    return sum(b_Xf(a, b, c, d, k) * b_Zf(e, f, g, h, k) for k in range(c_nk())) if n == 0 or l == 0 else sum(b_Xt(n, k) * b_Zt(l, k) for k in range(c_nk()))
def b_S0f(i: Nat, j: Nat, k: Nat, l: Nat) -> Real:
    return b_XZ(b_ec(b_It(i), b_It(k)), b_nc(i, k), b_ec(b_It(j), b_It(l)), b_nc(j, l), max(b_It(i), b_It(k)), min(b_It(i), b_It(k)), max(b_It(j), b_It(l)), min(b_It(j), b_It(l)))
@table(b_sz_(3))
def b_S0t(n: Nat) -> Real:
    k = b_key(3, n)
    return 0 if k == 0 else b_S0f(k // 68719476736, k // 16777216 % 4096, k // 4096 % 4096, k % 4096)
def b_S0(a: Nat, b: Nat, c: Nat, d: Nat) -> Real:
    n = b_loc(3, a, b, c, d)
    return b_S0f(a, b, c, d) if n == 0 else b_S0t(n)
def b_oI(p: Nat, i: Nat) -> Nat:
    return (b_lo(p) + i) * 15 + b_om(p)
def b_S0s(i: Nat, j: Nat, k: Nat, l: Nat) -> Real:
    return b_S0(i, j, k, l) if min(k, l) * 4096 + max(k, l) <= i * 4096 + j else b_S0(k, l, i, j) if k <= l else b_S0(l, k, j, i)
def b_S1f(i: Nat, j: Nat, k: Nat, s: Nat) -> Real:
    return sum(b_T(s, l) * b_S0s(i, j, k, b_oI(s, l)) for l in range(b_on(s)))
@table(b_sz_(4))
def b_S1t(n: Nat) -> Real:
    k = b_key(4, n)
    return 0 if k == 0 else b_S1f(k // 68719476736, k // 16777216 % 4096, k // 4096 % 4096, k % 4096)
def b_S1(a: Nat, b: Nat, c: Nat, d: Nat) -> Real:
    n = b_loc(4, a, b, c, d)
    return b_S1f(a, b, c, d) if n == 0 else b_S1t(n)
def b_S2f(i: Nat, j: Nat, r: Nat, s: Nat) -> Real:
    return sum(b_T(r, l) * b_S1(i, j, b_oI(r, l), s) for l in range(b_on(r)))
@table(b_sz_(5))
def b_S2t(n: Nat) -> Real:
    k = b_key(5, n)
    return 0 if k == 0 else b_S2f(k // 68719476736, k // 16777216 % 4096, k // 4096 % 4096, k % 4096)
def b_S2(a: Nat, b: Nat, c: Nat, d: Nat) -> Real:
    n = b_loc(5, a, b, c, d)
    return b_S2f(a, b, c, d) if n == 0 else b_S2t(n)
def b_S2s(i: Nat, j: Nat, r: Nat, s: Nat) -> Real:
    return b_S2(i, j, r, s) if i <= j else b_S2(j, i, s, r)
def b_S3f(i: Nat, q: Nat, r: Nat, s: Nat) -> Real:
    return sum(b_T(q, l) * b_S2s(i, b_oI(q, l), r, s) for l in range(b_on(q)))
@table(b_sz_(6))
def b_S3t(n: Nat) -> Real:
    k = b_key(6, n)
    return 0 if k == 0 else b_S3f(k // 68719476736, k // 16777216 % 4096, k // 4096 % 4096, k % 4096)
def b_S3(a: Nat, b: Nat, c: Nat, d: Nat) -> Real:
    n = b_loc(6, a, b, c, d)
    return b_S3f(a, b, c, d) if n == 0 else b_S3t(n)
def b_R4(p: Nat, q: Nat, r: Nat, s: Nat) -> Real:
    return sum(b_T(p, l) * b_S3(b_oI(p, l), q, r, s) for l in range(b_on(p)))
@table(3, 8, 110, 110)
def b_GG(a: Nat, m: Nat, i: Nat, j: Nat) -> Real:
    return sum(b_U(a, m, n, i) * b_V(a, m, n, j) + b_V(a, m, n, i) * b_U(a, m, n, j) for n in range(110))
def b_cI(k: Nat) -> Nat:
    return k // 15 * 15 + (14 - k % 15)
def b_Rsf(i: Nat, j: Nat, k: Nat, l: Nat) -> Real:
    return (b_S0f(i, j, k, l) + b_S0f(i, j, l, k) + b_S0f(i, j, b_cI(k), b_cI(l)) + b_S0f(i, j, b_cI(l), b_cI(k))) / 4
@table(b_sz_(8))
def b_Rst(n: Nat) -> Real:
    k = b_key(8, n)
    return 0 if k == 0 else b_Rsf(k // 68719476736, k // 16777216 % 4096, k // 4096 % 4096, k % 4096)
def b_Rs(a: Nat, b: Nat, c: Nat, d: Nat) -> Real:
    n = b_loc(8, a, b, c, d)
    return b_Rsf(a, b, c, d) if n == 0 else b_Rst(n)
def b_Rss(i: Nat, j: Nat, k: Nat, l: Nat) -> Real:
    return b_Rs(i, j, k, l) if k * 4096 + l <= i * 4096 + j else b_Rs(k, l, i, j)
def b_Rgf(I: Nat, J: Nat, P: Nat, a: Nat) -> Real:
    return sum(b_GG(a, c_am(u), i, j) * b_Rss(I, J, max(i, j) * 15 + max(u, 14 - u), min(i, j) * 15 + (14 - max(u, 14 - u))) if (b_pP(c_am(u), i) + b_pP(c_am(u), j)) % 2 == P else 0 for u in range(15) for i in range(b_nb(c_am(u))) for j in range(b_nb(c_am(u))))
@table(b_sz_(7))
def b_Rgt(n: Nat) -> Real:
    k = b_key(7, n)
    return 0 if k == 0 else b_Rgf(k // 68719476736, k // 16777216 % 4096, k // 4096 % 4096, k % 4096)
def b_Rg(a: Nat, b: Nat, c: Nat, d: Nat) -> Real:
    n = b_loc(7, a, b, c, d)
    return b_Rgf(a, b, c, d) if n == 0 else b_Rgt(n)
def b_Rgs(P: Nat, a: Nat, u: Nat, i: Nat, j: Nat) -> Real:
    return b_Rg(max(i, j) * 15 + max(u, 14 - u), min(i, j) * 15 + (14 - max(u, 14 - u)), P, a)
@table(2, 3, 3)
def b_gg(P: Nat, a: Nat, b: Nat) -> Real:
    return sum(b_GG(b, c_am(u), i, j) * b_Rgs(P, a, u, i, j) if (b_pP(c_am(u), i) + b_pP(c_am(u), j)) % 2 == P else 0 for u in range(15) for i in range(b_nb(c_am(u))) for j in range(b_nb(c_am(u))))
@table(b_M(), b_M())
def b_lam(p: Nat, q: Nat) -> Nat:
    return (b_om(p) + b_om(q)) * 2 + (b_oP(p) + b_oP(q)) % 2
@table(2, 3, b_M(), b_M())
def b_rg(P: Nat, a: Nat, p: Nat, q: Nat) -> Real:
    return sum(b_T(p, i) * sum(b_T(q, j) * b_Rgs(P, a, b_om(p), b_lo(p) + i, b_lo(q) + j) for j in range(b_on(q))) for i in range(b_on(p))) if b_lam(p, q) == 28 + P else 0
def b_NN(P: Nat, k: Nat, a: Nat) -> Real: ...
@table(2, 3, b_M(), b_M())
def b_yg(P: Nat, k: Nat, p: Nat, q: Nat) -> Real:
    return sum(b_NN(P, k, a) * b_rg(P, a, p, q) for a in range(3))
assert all(psd(3, lambda k, l: (1 if k == l else real(0)) - sum(b_NN(P, k, a) * (b_gg(P, a, b) + (1 if a == b else real(0))) * b_NN(P, l, b) for a in range(3) for b in range(3))) for P in range(2))
def b_Re(p: Nat, q: Nat, r: Nat, s: Nat) -> Real:
    return b_R4(p, q, r, s) - sum(b_yg(P, k, p, q) * b_yg(P, k, r, s) for P in range(2) for k in range(3)) if b_lam(p, q) == b_lam(r, s) else 0

def b_Ll0(kd: Nat, x: Nat) -> Nat: ...
def b_Lo(kd: Nat, x: Nat) -> Nat: ...
def b_Ld(kd: Nat, x: Nat) -> Real: ...
def b_Li(i: Nat) -> Nat: ...
def b_sc(i: Nat) -> Real: ...
def b_Y1(kd: Nat, x: Nat, y: Nat) -> Real:
    n = min(min(b_Ll0(kd, x), b_Ll0(kd, y)), 4096)
    a = b_Lo(kd, x)
    b = b_Lo(kd, y)
    return 0 if n == 0 else b_Ld(kd, x) * b_Ld(kd, y) * (real(sum(b_Li(a + k) * b_Li(b + k) + 281474976710656 for k in range(n))) - real(sum(16777216 * (b_Li(a + k) + b_Li(b + k)) for k in range(n))))
def b_Y(o: Nat, n: Nat, x: Nat, y: Nat, c: Nat, d: Nat) -> Real:
    return sum(b_Y1(o + k, x, y) for k in range(n)) if c == d else 0
def b_cd(p: Nat, q: Nat) -> Nat:
    return p * b_M() + q + 1
def b_cg(p: Nat, q: Nat) -> Nat:
    return (b_om(p) + 14 - b_om(q)) * 2 + (b_oP(p) + b_oP(q)) % 2
def b_YG(o: Nat, p: Nat, q: Nat, r: Nat, s: Nat) -> Real:
    return b_Y(o, 2, b_cd(p, q), b_cd(r, s), b_cg(p, q), b_cg(r, s))
def b_YQ(p: Nat, q: Nat, r: Nat, s: Nat) -> Real:
    return b_Y(4, 4, b_cd(p, q), b_cd(r, s), b_lam(p, q), b_lam(r, s))
def b_YC(o: Nat, p: Nat, q: Nat) -> Real:
    return b_Y(o, 1, p, q, b_om(p) * 2 + b_oP(p) % 2, b_om(q) * 2 + b_oP(q) % 2)
b_tK = sum(b_YC(10, p, p) for p in range(b_M()))
b_c0 = b_Y(0, 2, 0, 0, 28, 28) + sum(b_YQ(p, q, p, q) * 4 - b_YQ(p, q, q, p) * 2 for p in range(b_M()) for q in range(b_M())) + sum(b_YC(9, p, p) for p in range(b_M())) * 2 + b_tK * 2 * 6 + abs(b_sc(0)) * 6 + abs(b_sc(1)) * (6 * (real(6) - 1))
@table(b_M(), b_M())
def b_h(p: Nat, q: Nat) -> Real:
    return b_Y(0, 2, 0, b_cd(p, q), 28, b_cg(p, q)) * 2 + sum(b_YG(0, p, t, q, t) + b_YG(2, p, t, q, t) - b_YQ(t, p, t, q) * 2 - b_YQ(p, t, q, t) * 2 + b_YQ(t, p, q, t) + b_YQ(p, t, t, q) for t in range(b_M())) + (b_YC(8, p, q) - b_YC(10, p, q)) * (real(6) - 1) - b_YC(9, p, q) + (abs(b_sc(1)) * (2 - 2 * real(6)) - abs(b_sc(0)) - b_tK * 2 if p == q else 0)
def b_hs(p: Nat, q: Nat) -> Real:
    return (b_h(p, q) + b_h(b_cj(p), b_cj(q))) / 2
assert all(b_om(p) == b_om(q) or b_hs(p, q) == 0 for p in range(b_M()) for q in range(b_M()))
@table(15, b_M(), 110)
def b_TB(u: Nat, p: Nat, i: Nat) -> Real:
    return sum(b_T(p, l) if b_lo(p) + l == i else 0 for l in range(b_on(p))) if b_om(p) == u else 0
@table(15, b_M(), 110)
def b_hT(u: Nat, p: Nat, j: Nat) -> Real:
    return sum(b_hs(p, q) * b_TB(u, q, j) for q in range(b_M()))
assert all(psd(b_nb(c_am(u)), lambda i, j: sum(b_si(c_am(u), l) * (b_xx(c_am(u), l, i) * b_xx(c_am(u), l, j)) for l in range(b_nJ(c_am(u)))) - (sum(b_TB(u, p, i) * b_hT(u, p, j) for p in range(b_M())) + sum(1 / 2 * (b_Us(a, g, c_am(u), n, i) * b_Us(a, g, c_am(u), n, j)) for a in range(3) for g in range(2) for n in range(110)))) for u in range(15))
b_low = show(6 * -(0.92 ** 2 / 2) - b_c0)
b_t1 = 1 / 3
b_t2 = 2 / 3
def b_UU(a: Nat, b: Nat, c: Nat, d: Nat) -> Real:
    return b_YG(0, a, c, d, b) - b_YG(2, a, c, d, b) * b_t1 - b_YG(2, a, d, c, b) * b_t2 + b_YQ(a, b, c, d) + (b_YC(10, a, c) - b_YC(8, a, c) + (abs(b_sc(1)) if a == c else 0) if b == d else 0)
def b_UA(a: Nat, b: Nat, c: Nat, d: Nat) -> Real:
    return (b_UU(a, b, c, d) + b_UU(b, a, d, c) + b_UU(b_cj(a), b_cj(b), b_cj(c), b_cj(d)) + b_UU(b_cj(b), b_cj(a), b_cj(d), b_cj(c))) / 2 if b_lam(a, b) == b_lam(c, d) else 0
def b_bn0(b: Nat) -> Nat: ...
def b_bo0(b: Nat) -> Nat: ...
def b_rw(r: Nat, w: Nat) -> Nat: ...
def b_bb(e: Nat, t: Nat) -> Nat:
    return 4 * e + (t if e < 2 else t % 2)
def b_e1(b: Nat, i: Nat) -> Nat:
    return b_rw(b_bo0(b) + i, 0) % b_M()
def b_e2(b: Nat, i: Nat) -> Nat:
    return b_rw(b_bo0(b) + i, 1) % b_M()
def b_w(b: Nat, i: Nat) -> Nat:
    return b_rw(b_bo0(b) + i, 2)
def b_ac1(g: Nat, p: Nat, q: Nat) -> Nat:
    return (p if g // 2 == 0 else b_cj(p)) if g % 2 == 0 else (q if g // 2 == 0 else b_cj(q))
def b_kap(p: Nat, q: Nat) -> Nat:
    return ((b_om(p) + b_om(q) - 14) + (14 - (b_om(p) + b_om(q)))) * 2 + (b_oP(p) + b_oP(q)) % 2
assert 0 < b_M()
assert all(b_rw(b_bo0(b) + i, 3) == b and b_lam(b_e1(b, i), b_e2(b, i)) == 28 + b // 4 for b in range(120) for i in range(b_bn0(b)))
def b_cov(b: Nat, p: Nat, q: Nat) -> Nat:
    return sum(b_w(b, i) if b_ac1(g, b_e1(b, i), b_e2(b, i)) == p and b_ac1(g, b_e2(b, i), b_e1(b, i)) == q else 0 for i in range(b_bn0(b)) for g in range(4))
assert all(b_cov(b_bb(b_kap(p, q), t), p, q) == 4 or sum(1 if b_ac1(g, p, q) == p and b_ac1(g, q, p) == q and c_chi(t, g) == -1 else 0 for g in range(4)) != 0 for p in range(b_M()) for q in range(b_M()) for t in range(4))
def b_Rf(b: Nat, i: Nat, j: Nat) -> Real:
    return sum(c_chi(b % 4, g) * b_Re(b_ac1(g, b_e1(b, j), b_e2(b, j)), b_ac1(g, b_e2(b, j), b_e1(b, j)), b_e1(b, i), b_e2(b, i)) for g in range(4))
def b_Uf(b: Nat, i: Nat, j: Nat) -> Real:
    return sum(c_chi(b % 4, g) * b_UA(b_e1(b, i), b_e2(b, i), b_ac1(g, b_e1(b, j), b_e2(b, j)), b_ac1(g, b_e2(b, j), b_e1(b, j))) for g in range(4))
@table(b_dim(2), b_dim(3))
def b_Rh(r: Nat, j: Nat) -> Real:
    b = b_rw(r, 3)
    return b_Rf(b, r - b_bo0(b), j) if j < b_bn0(b) else 0
@table(b_dim(2), b_dim(3))
def b_Uh(r: Nat, j: Nat) -> Real:
    b = b_rw(r, 3)
    return b_w(b, j) / 4 * b_Uf(b, j, r - b_bo0(b)) if j < b_bn0(b) else 0
@table(b_dim(2), b_dim(3))
def b_RU(r: Nat, j: Nat) -> Real:
    b = b_rw(r, 3)
    s = b_bo0(b) + j
    return b_w(b, j) / 4 * sum(b_Rh(r, k) * b_Uh(s, k) for k in range(b_bn0(b))) if j < b_bn0(b) else 0
def b_Nf(b: Nat, i: Nat, j: Nat) -> Real:
    r = b_bo0(b) + i
    s = b_bo0(b) + j
    return b_w(b, i) * (b_w(b, j) / 4 * (b_Rh(r, j) - sum(b_RU(r, k) * b_Rh(s, k) for k in range(b_bn0(b)))) - (0.000000000000001 if i == j else 0))
assert all(psd(b_bn0(b), lambda i, j: 2 * b_Nf(b, i, j) if j < i else b_Nf(b, i, j) if i == j else 0) for b in range(120))

@table(2048, 5)
def u_tb(i: Nat, k: Nat) -> Real:
    return boys(k, (i + 0.5) / 16) / factorial(k)
@table(2048)
def u_lo(i: Nat) -> Real:
    return i / 16
@table(2048)
def u_mid(i: Nat) -> Real:
    return (i + 0.5) / 16
def u_find(d: Nat, i: Nat, w: Nat, x: Real) -> Nat:
    return i if d == 0 else u_find(d - 1, i if x < u_lo(i + w) else i + w, w // 2, x)
u_sp = sqrt(pi) / 2
u_h = 0.04
u_e = 0.0000000011
def u_b(x: Real) -> Real:
    i = u_find(11, 0, 1024, x) if u_lo(16) < x else u_find(4, 0, 8, x)
    d = u_mid(i) - x
    return u_tb(i, 0) + d * (u_tb(i, 1) + d * (u_tb(i, 2) + d * (u_tb(i, 3) + d * u_tb(i, 4)))) if abs(d) <= u_h else u_sp * (erf(sqrt(x)) / sqrt(x)) if 0 < x else boys(0, x)
@table(3)
def u_cen(c: Nat) -> Real:
    return c_cen(c)
@table(3)
def u_Z(c: Nat) -> Real:
    return real(4) if c == 0 else 1
def u_a(i: Nat) -> Real:
    return exp(0.8 * i - 4)
def u_c(i: Nat) -> Real: ...
assert sum(u_c(i) * (sqrt(pi / (u_a(i) + u_a(j))) ** 3 * (3 * u_a(i) * u_a(j) / (u_a(i) + u_a(j)) - qm_avg_inv(1 / (u_a(i) + u_a(j)), 0) + 0.499995)) * u_c(j) for i in range(20) for j in range(20)) < 0

def a_un() -> Nat: ...
def a_uA(n: Nat, i: Nat, j: Nat) -> Real: ...
def a_us(n: Nat, i: Nat) -> Real: ...
def a_uc(n: Nat) -> Real: ...
def a_uE() -> Real: ...
assert all(a_uA(n, i, j) == a_uA(n, j, i) for n in range(a_un()) for i in range(4) for j in range(4))
assert all(psd(4, lambda i, j: a_uA(n, i, j) - (0.00001 if i == j else 0)) for n in range(a_un()))
a_sh = 0 - a_uE()
a_pN = pi ** 4
@table(4, 36, 4)
def a_pm(h: Nat, p: Nat, i: Nat) -> Nat:
    return qm_perm(4, 2, p, i if h % 2 == 0 else (i + 2) % 4)
@table(a_un(), 4, 4)
def a_ut(n: Nat, h: Nat, i: Nat) -> Real:
    return a_us(n, i) if h // 2 == 0 else -a_us(n, i)
@table(a_un(), 4)
def a_uAs(n: Nat, i: Nat) -> Real:
    return sum(a_uA(n, i, l) * a_us(n, l) for l in range(4))
@table(a_un(), 4, 4)
def a_uAt(n: Nat, h: Nat, i: Nat) -> Real:
    return sum(a_uA(n, i, l) * a_ut(n, h, l) for l in range(4))
def a_el(w: Real, a: Nat, b: Nat, h: Nat, p: Nat) -> Real:
    @table(4, 4)
    def K0(i: Nat, j: Nat) -> Real:
        return a_uA(a, i, j) + a_uA(b, a_pm(h, p, i), a_pm(h, p, j))
    @table(4)
    def P0(j: Nat) -> Real:
        return K0(0, j) / K0(0, 0)
    @table(4, 4)
    def K1(i: Nat, j: Nat) -> Real:
        return (1 / K0(0, 0) if j == 0 else -P0(j)) if i == 0 else K0(i, 0) / K0(0, 0) if j == 0 else K0(i, j) - K0(i, 0) * P0(j)
    @table(4)
    def P1(j: Nat) -> Real:
        return K1(1, j) / K1(1, 1)
    @table(4, 4)
    def K2(i: Nat, j: Nat) -> Real:
        return (1 / K1(1, 1) if j == 1 else -P1(j)) if i == 1 else K1(i, 1) / K1(1, 1) if j == 1 else K1(i, j) - K1(i, 1) * P1(j)
    @table(4)
    def P2(j: Nat) -> Real:
        return K2(2, j) / K2(2, 2)
    @table(4, 4)
    def K3(i: Nat, j: Nat) -> Real:
        return (1 / K2(2, 2) if j == 2 else -P2(j)) if i == 2 else K2(i, 2) / K2(2, 2) if j == 2 else K2(i, j) - K2(i, 2) * P2(j)
    @table(4)
    def P3(j: Nat) -> Real:
        return K3(3, j) / K3(3, 3)
    @table(4, 4)
    def K4(i: Nat, j: Nat) -> Real:
        return (1 / K3(3, 3) if j == 3 else -P3(j)) if i == 3 else K3(i, 3) / K3(3, 3) if j == 3 else K3(i, j) - K3(i, 3) * P3(j)
    @table(4)
    def v(j: Nat) -> Real:
        return a_uAs(a, j) + sum(a_uA(b, a_pm(h, p, j), a_pm(h, p, l)) * a_ut(b, h, a_pm(h, p, l)) for l in range(4))
    @table(4)
    def m(i: Nat) -> Real:
        return sum(K4(i, j) * v(j) for j in range(4))
    @table(4)
    def y(i: Nat) -> Real:
        return sum(a_uA(a, i, j) * m(j) for j in range(4)) - a_uAs(a, i)
    @table(4, 4)
    def u(i: Nat, j: Nat) -> Real:
        return K4(i, i) - K4(i, j) - K4(j, i) + K4(j, j) if j < i else 0
    @table(4, 4)
    def r(i: Nat, j: Nat) -> Real:
        return 1 / sqrt(u(i, j)) if j < i else 0
    @table(4)
    def rn(i: Nat) -> Real:
        return 1 / sqrt(K4(i, i))
    S = exp(sum((a_us(a, i) - a_ut(b, h, a_pm(h, p, i))) * y(i) for i in range(4))) * sqrt(a_pN / (K0(0, 0) * K1(1, 1) * K2(2, 2) * K3(3, 3))) ** 3
    T = sum(3 * sum(a_uA(a, i, j) * sum(K4(j, l) * a_uA(b, a_pm(h, p, i), a_pm(h, p, l)) for l in range(4)) for j in range(4)) - 2 * y(i) ** 2 for i in range(4))
    V = sum(sum(r(i, j) * u_b((m(i) - m(j)) ** 2 / u(i, j)) for j in range(i)) - rn(i) * sum(u_Z(c) * u_b((m(i) - u_cen(c)) ** 2 / K4(i, i)) for c in range(1)) for i in range(4)) / u_sp
    e = sum(sum(r(i, j) for j in range(i)) + rn(i) * 4 for i in range(4)) * u_e / u_sp
    return w * S * (T + V + a_sh) + abs(w * S) * e
assert show(sum(sum(a_el((2 if j < i else 1 if j == i else real(0)) * a_uc(i) * a_uc(j) * qm_perm_sign(4, 2, p), i, j, h, p) for h in range(4) for p in range(qm_perms(4, 2))) if j <= i else 0 for i in range(a_un()) for j in range(a_un()))) < 0

def b_un() -> Nat: ...
def b_uA(n: Nat, i: Nat, j: Nat) -> Real: ...
def b_us(n: Nat, i: Nat) -> Real: ...
def b_uc(n: Nat) -> Real: ...
def b_uE() -> Real: ...
assert all(b_uA(n, i, j) == b_uA(n, j, i) for n in range(b_un()) for i in range(6) for j in range(6))
assert all(psd(6, lambda i, j: b_uA(n, i, j) - (0.00001 if i == j else 0)) for n in range(b_un()))
b_sh = 8.5 / 2.507 - b_uE()
b_pN = pi ** 6
@table(4, 36, 6)
def b_pm(h: Nat, p: Nat, i: Nat) -> Nat:
    return qm_perm(6, 3, p, i if h % 2 == 0 else (i + 3) % 6)
@table(b_un(), 4, 6)
def b_ut(n: Nat, h: Nat, i: Nat) -> Real:
    return b_us(n, i) if h // 2 == 0 else -b_us(n, i)
@table(b_un(), 6)
def b_uAs(n: Nat, i: Nat) -> Real:
    return sum(b_uA(n, i, l) * b_us(n, l) for l in range(6))
@table(b_un(), 4, 6)
def b_uAt(n: Nat, h: Nat, i: Nat) -> Real:
    return sum(b_uA(n, i, l) * b_ut(n, h, l) for l in range(6))
def b_el(w: Real, a: Nat, b: Nat, h: Nat, p: Nat) -> Real:
    @table(6, 6)
    def K0(i: Nat, j: Nat) -> Real:
        return b_uA(a, i, j) + b_uA(b, b_pm(h, p, i), b_pm(h, p, j))
    @table(6)
    def P0(j: Nat) -> Real:
        return K0(0, j) / K0(0, 0)
    @table(6, 6)
    def K1(i: Nat, j: Nat) -> Real:
        return (1 / K0(0, 0) if j == 0 else -P0(j)) if i == 0 else K0(i, 0) / K0(0, 0) if j == 0 else K0(i, j) - K0(i, 0) * P0(j)
    @table(6)
    def P1(j: Nat) -> Real:
        return K1(1, j) / K1(1, 1)
    @table(6, 6)
    def K2(i: Nat, j: Nat) -> Real:
        return (1 / K1(1, 1) if j == 1 else -P1(j)) if i == 1 else K1(i, 1) / K1(1, 1) if j == 1 else K1(i, j) - K1(i, 1) * P1(j)
    @table(6)
    def P2(j: Nat) -> Real:
        return K2(2, j) / K2(2, 2)
    @table(6, 6)
    def K3(i: Nat, j: Nat) -> Real:
        return (1 / K2(2, 2) if j == 2 else -P2(j)) if i == 2 else K2(i, 2) / K2(2, 2) if j == 2 else K2(i, j) - K2(i, 2) * P2(j)
    @table(6)
    def P3(j: Nat) -> Real:
        return K3(3, j) / K3(3, 3)
    … (15 more lines like those above)
    @table(6)
    def v(j: Nat) -> Real:
        return b_uAs(a, j) + sum(b_uA(b, b_pm(h, p, j), b_pm(h, p, l)) * b_ut(b, h, b_pm(h, p, l)) for l in range(6))
    @table(6)
    def m(i: Nat) -> Real:
        return sum(K6(i, j) * v(j) for j in range(6))
    @table(6)
    def y(i: Nat) -> Real:
        return sum(b_uA(a, i, j) * m(j) for j in range(6)) - b_uAs(a, i)
    @table(6, 6)
    def u(i: Nat, j: Nat) -> Real:
        return K6(i, i) - K6(i, j) - K6(j, i) + K6(j, j) if j < i else 0
    @table(6, 6)
    def r(i: Nat, j: Nat) -> Real:
        return 1 / sqrt(u(i, j)) if j < i else 0
    @table(6)
    def rn(i: Nat) -> Real:
        return 1 / sqrt(K6(i, i))
    S = exp(sum((b_us(a, i) - b_ut(b, h, b_pm(h, p, i))) * y(i) for i in range(6))) * sqrt(b_pN / (K0(0, 0) * K1(1, 1) * K2(2, 2) * K3(3, 3) * K4(4, 4) * K5(5, 5))) ** 3
    T = sum(3 * sum(b_uA(a, i, j) * sum(K6(j, l) * b_uA(b, b_pm(h, p, i), b_pm(h, p, l)) for l in range(6)) for j in range(6)) - 2 * y(i) ** 2 for i in range(6))
    V = sum(sum(r(i, j) * u_b((m(i) - m(j)) ** 2 / u(i, j)) for j in range(i)) - rn(i) * sum(u_Z(c) * u_b((m(i) - u_cen(c)) ** 2 / K6(i, i)) for c in range(3)) for i in range(6)) / u_sp
    e = sum(sum(r(i, j) for j in range(i)) + rn(i) * 6 for i in range(6)) * u_e / u_sp
    return w * S * (T + V + b_sh) + abs(w * S) * e
assert show(sum(sum(b_el((2 if j < i else 1 if j == i else real(0)) * b_uc(i) * b_uc(j) * qm_perm_sign(6, 3, p), i, j, h, p) for h in range(4) for p in range(qm_perms(6, 3))) if j <= i else 0 for i in range(b_un()) for j in range(b_un()))) < 0

assert -14.685301 <= a_low - 0.006
assert a_uE() <= -14.667129
assert -15.950411 <= b_low + 8.5 / 2.507 - 0.015
assert b_uE() <= -15.894125
```

The certificate's arrays, by value or by size: u_c: 20; c_fa0: 14; c_fc: 14; c_nk = 14; a_ex0: 23; a_hf = [0, 0, 0, 0, 0, 0, 0, 0, 0, 0, 0, 0, 0, 0, 0, 0, 0, 0, 0, 0, 0, 0, 0]; a_pt: 8 × 110; a_pj0: 8 × 110; a_nb = [72, 55, 38, 24, 13, 6, 2, 1]; a_M = 90; a_om0: 90; a_oP: 90; a_cj: 90; a_lo: 90; a_on: 90; a_T: 90 × 25; a_U: 3 × 8 × 110 × 110; a_V: 3 × 8 × 110 × 110; a_NN: 2 × 3 × 3; a_ne = [436, 340, 262, 197, 144, 96, 48, 15]; a_nu = [270, 202, 146, 101, 64, 37, 16, 5]; a_nJ = [77, 59, 41, 26, 14, 6, 2, 1]; a_ng = [15, 10, 6, 3, 1, 0, 0, 0]; a_es: 8 × 436; a_ej: 8 × 436; a_ek: 8 × 436; a_ai: 8 × 436 × 5; a_bi: 8 × 72 × 2; a_mr: 8 × 270; a_jP: 8 × 77; a_xx: 8 × 77 × 72; a_du: 3 × 8 × 77 × 270; a_lay: 9 × 6; a_RI: 7132773; a_RB: 1818848; a_RW: 47271 × 4; a_CL: 40795; a_rw: 4753 × 4; a_bn0: 120; a_bo0: 120; a_dim = [46, 160, 4753, 339]; a_Ll0: 11 × 8101; a_Lo: 11 × 8101; a_Ld: 11 × 8101; a_Li: 126177; a_sc = [0.0, 0.15749214589595795]; a_un = 200; a_uA: 200 × 4 × 4; a_us: 200 × 4; a_uc: 200; a_uE = -14.667129173343943; b_ex0: 30; b_hf = [1, 1, 1, 1, 0, 0, 0, 0, 0, 0, 0, 0, 0, 0, 1, 1, 1, 0, 0, 0, 0, 1, 0, 1, 0, 1, 0, 0, 0, 0]; b_pt: 8 × 110; b_pj0: 8 × 110; b_nb = [103, 74, 52, 31, 16, 7, 2, 1]; b_M = 165; b_om0: 165; b_oP: 165; b_cj: 165; b_lo: 165; b_on: 165; b_T: 165 × 35; b_U: 3 × 8 × 110 × 110; b_V: 3 × 8 × 110 × 110; b_NN: 2 × 3 × 3; b_ne = [693, 534, 407, 301, 210, 132, 60, 21]; b_nu = [420, 310, 219, 149, 90, 51, 20, 7]; b_nJ = [145, 104, 72, 43, 22, 9, 2, 1]; b_ng = [63, 45, 30, 18, 9, 3, 0, 0]; b_es: 8 × 693; b_ej: 8 × 693; b_ek: 8 × 693; b_ai: 8 × 693 × 5; b_bi: 8 × 103 × 2; b_mr: 8 × 420; b_jP: 8 × 145; b_xx: 8 × 145 × 103; b_du: 3 × 8 × 145 × 420; b_lay: 9 × 6; ….

The calls to `show` printed:

```text
[-14.67930078649423003860240 +/- 1.33e-24]
[-19.32591645019183672397458 +/- 3.09e-24]
[-0.03663509398580348980537451 +/- 4.46e-27]
[-2.325485103312642382383503 +/- 1.41e-25]
```

## Proof

Comments that start with `-->` or `/->` are Lean's own output: what is new in the first goal and its hypotheses before the next tactic, apart from very long entries. In them, … is a subterm that hasn't changed since that goal or hypothesis was last shown.

```lean
-- Left out here: 502 repetitive declarations (Config, unit, unitOf, …, integral_nonneg).
section
noncomputable section
namespace QM
open Real Finset
open Numerics (boys qm_boys_down qm_gauss_coefficient qm_gauss_derivative qm_hermite_coulomb)

/-- The recursion that `qm_boys_down` uses. See also `boys_at_zero`, `boys_nonneg` and `boys_antitone`. -/
theorem boys_succ (n : ℕ) (x : ℝ) : (2 * n + 1) * boys n x = 2 * x * boys (n + 1) x + exp (-x) := …  -- left out, as it's proved elsewhere

theorem boys_at_zero (n : ℕ) : boys n 0 = 1 / (2 * n + 1) := by simp [boys]

theorem boys_nonneg (n : ℕ) (x : ℝ) : 0 ≤ boys n x :=
  intervalIntegral.integral_nonneg zero_le_one fun t ⟨ht, _⟩ => by positivity

theorem boys_antitone (n : ℕ) : Antitone (boys n) := fun x y h =>
  intervalIntegral.integral_mono_on zero_le_one (Continuous.intervalIntegrable (by fun_prop) 0 1)
    (Continuous.intervalIntegrable (by fun_prop) 0 1) fun t ⟨ht, _⟩ => by gcongr

/-- One call of `boys`, which costs about a thousand multiplications, gives all the lower orders. -/
theorem boys_down {n L : ℕ} (h : n ≤ L) (x : ℝ) :
    qm_boys_down n (L - n) x (exp (-x)) (boys L x) = boys n x := by
  obtain ⟨k, rfl⟩ := Nat.exists_eq_add_of_le h
  --> k : ℕ;  h : n ≤ n + k  ⊢ qm_boys_down n (n + k - n) x (rexp (-x)) (boys (n + k) x) = boys n x
  clear h
  rw [Nat.add_sub_cancel_left]
  --> ⊢ qm_boys_down n k x (rexp (-x)) (boys (n + k) x) = boys n x
  induction k generalizing n with
  --> ⊢ qm_boys_down n 0 x (rexp (-x)) (boys (n + 0) x) = boys n x
  | zero => rw [qm_boys_down]; /-> ⊢ (if 0 = 0 then boys (n + 0) x else (2 * x * qm_boys_down (n + 1) (0 - 1) x (rexp (-x)) (boys (n + 0) x) + rexp (-x)) / (2 * ↑n + 1)) = boys n x -/ rfl
  | succ k ih =>
    --> ih : ∀ {n : ℕ}, qm_boys_down n k x (rexp (-x)) (boys (n + k) x) = boys n x
    --> ⊢ qm_boys_down n (k + 1) x (rexp (-x)) (boys (n + (k + 1)) x) = boys n x
    rw [qm_boys_down, if_neg k.succ_ne_zero, Nat.add_sub_cancel, show n + (k + 1) = n + 1 + k by ring, ih,
      ← boys_succ]
    --> ⊢ (2 * ↑n + 1) * boys n x / (2 * ↑n + 1) = boys n x
    field_simp

namespace HermiteGaussian

-- The t-th derivative of a Gaussian on a line.
def D (t : ℕ) (p x : ℝ) : ℝ := qm_gauss_derivative t p x * exp (-p * x ^ 2)

theorem D_zero (p x : ℝ) : D 0 p x = exp (-p * x ^ 2) := by rw [D, qm_gauss_derivative]; /-> ⊢ (if 0 = 0 then 1 else -2 * p * if 0 = 1 then x else x * qm_gauss_derivative (0 - 1) p x + ↑(0 - 1) * qm_gauss_derivative (0 - 2) p x) * rexp (-p * x ^ 2) = rexp (-p * x ^ 2) -/ simp

theorem D_succ (t : ℕ) (p x : ℝ) : D (t + 1) p x = -2 * p * (x * D t p x + t * D (t - 1) p x) := by
  rw [D, qm_gauss_derivative]
  --> ⊢ (if t + 1 = 0 then 1 else -2 * p * if t + 1 = 1 then x else x * qm_gauss_derivative (t + 1 - 1) p x + ↑(t + 1 - 1) * qm_gauss_derivative (t + 1 - 2) p x) * rexp (-p * x ^ 2) = …
  rcases t with _ | t
  --> ⊢ (if 0 + 1 = 0 then 1 else -2 * p * if 0 + 1 = 1 then x else x * qm_gauss_derivative (0 + 1 - 1) p x + ↑(0 + 1 - 1) * qm_gauss_derivative (0 + 1 - 2) p x) * rexp (-p * x ^ 2) = -2 * p * (x * D 0 p x + ↑0 * D (0 - 1) p x)
  · simp [D_zero, mul_assoc]
  --> ⊢ (if t + 1 + 1 = 0 then 1 else -2 * p * if t + 1 + 1 = 1 then x else x * qm_gauss_derivative (t + 1 + 1 - 1) p x + ↑(t + 1 + 1 - 1) * qm_gauss_derivative (t + 1 + 1 - 2) p x) * rexp (-p * x ^ 2) = -2 * p * (x * D (t + 1) p x + ↑(t + 1) * D (t + 1 - 1) p x)
  · simp [D]; /-> ⊢ 2 * p * (x * qm_gauss_derivative (t + 1) p x + (↑t + 1) * qm_gauss_derivative t p x) * rexp (-(p * x ^ 2)) = 2 * p * (x * (qm_gauss_derivative (t + 1) p x * rexp (-(p * x ^ 2))) + (↑t + 1) * (qm_gauss_derivative t p x * rexp (-(p * x ^ 2)))) -/ ring

theorem two_steps {Q : ℕ → Prop} (zero : Q 0) (succ : ∀ t, Q t → Q (t - 1) → Q (t + 1)) (t : ℕ) : Q t :=
  Nat.twoStepInduction zero (succ 0 zero zero) (fun t h h' => succ (t + 1) h' h) t

theorem hasDerivAt_D (t : ℕ) (p x : ℝ) : HasDerivAt (fun x => D t p x) (D (t + 1) p x) x := by
  induction t using two_steps with
  | zero =>
    --> ⊢ HasDerivAt (fun x => D 0 p x) (D (0 + 1) p x) x
    simp only [D_succ, D_zero]
    --> ⊢ HasDerivAt (fun x => rexp (-p * x ^ 2)) (-2 * p * (x * rexp (-p * x ^ 2) + ↑0 * D (0 - 1) p x)) x
    exact ((hasDerivAt_pow 2 x).const_mul (-p)).exp.congr_deriv (by push_cast; /-> ⊢ rexp (-p * x ^ 2) * (-p * (2 * x ^ 1)) = -2 * p * (x * rexp (-p * x ^ 2) + 0 * D 0 p x) -/ ring)
  | succ t h h' =>
    --> h : HasDerivAt (fun x => D t p x) (D (t + 1) p x) x
    --> h' : HasDerivAt (fun x => D (t - 1) p x) (D (t - 1 + 1) p x) x
    --> ⊢ HasDerivAt (fun x => D (t + 1) p x) (D (t + 1 + 1) p x) x
    simp only [D_succ t]
    --> ⊢ HasDerivAt (fun x => -2 * p * (x * D t p x + ↑t * D (t - 1) p x)) (D (t + 1 + 1) p x) x
    refine ((((hasDerivAt_id' x).mul h).add (h'.const_mul (t : ℝ))).const_mul (-2 * p)).congr_deriv ?_
    --> ⊢ -2 * p * (1 * D t p x + x * D (t + 1) p x + ↑t * D (t - 1 + 1) p x) = D (t + 1 + 1) p x
    rw [D_succ (t + 1)]
    --> ⊢ … = -2 * p * (x * D (t + 1) p x + ↑(t + 1) * D (t + 1 - 1) p x)
    rcases t with _ | t <;> push_cast <;> ring

theorem D_neg (t : ℕ) (p x : ℝ) : D t p (-x) = (-1) ^ t * D t p x := by
  induction t using two_steps with
  --> ⊢ D 0 p (-x) = (-1) ^ 0 * D 0 p x
  | zero => simp [D_zero]
  --> h : D t p (-x) = (-1) ^ t * D t p x;  h' : D (t - 1) p (-x) = (-1) ^ (t - 1) * D (t - 1) p x
  --> ⊢ D (t + 1) p (-x) = (-1) ^ (t + 1) * D (t + 1) p x
  | succ t h h' => rw [D_succ, D_succ, h, h']; /-> ⊢ -2 * p * (-x * ((-1) ^ t * D t p x) + ↑t * ((-1) ^ (t - 1) * D (t - 1) p x)) = (-1) ^ (t + 1) * (-2 * p * (x * D t p x + ↑t * D (t - 1) p x)) -/ rcases t with _ | t <;> push_cast <;> ring

theorem contDiff_D (t : ℕ) {n : WithTop ℕ∞} : ContDiff ℝ n fun z : ℝ × ℝ => D t z.1 z.2 := by
  induction t using two_steps with
  --> ⊢ ContDiff ℝ n fun z => D 0 z.1 z.2
  | zero => simp only [D_zero]; /-> ⊢ ContDiff ℝ n fun z => rexp (-z.1 * z.2 ^ 2) -/ fun_prop
  | succ t h h' =>
    --> h : ContDiff ℝ n fun z => D t z.1 z.2;  h' : ContDiff ℝ n fun z => D (t - 1) z.1 z.2
    --> ⊢ ContDiff ℝ n fun z => D (t + 1) z.1 z.2
    simp only [D_succ]
    --> ⊢ ContDiff ℝ n fun z => -2 * z.1 * (z.2 * D t z.1 z.2 + ↑t * D (t - 1) z.1 z.2)
    exact (contDiff_const.mul contDiff_fst).mul ((contDiff_snd.mul h).add (contDiff_const.mul h'))

theorem coefficient_eq_zero {t n : ℕ} (h : t < n ∨ 2 * n < t) (x : ℝ) : qm_gauss_coefficient t n x = 0 := by
  rw [qm_gauss_coefficient, if_pos h]

theorem coefficient_succ (t n : ℕ) (x : ℝ) : qm_gauss_coefficient (t + 1) (n + 1) x =
    x * qm_gauss_coefficient t n x + t * qm_gauss_coefficient (t - 1) n x := by
  by_cases h : t + 1 < n + 1 ∨ 2 * (n + 1) < t + 1
  --> h : t + 1 < n + 1 ∨ 2 * (n + 1) < t + 1
  · simp (disch := omega) [coefficient_eq_zero]
  --> h : ¬(t + 1 < n + 1 ∨ 2 * (n + 1) < t + 1)
  · rw [qm_gauss_coefficient, if_neg h]; /-> ⊢ (if n + 1 = 0 then 1 else x * qm_gauss_coefficient (t + 1 - 1) (n + 1 - 1) x + ↑(t + 1 - 1) * qm_gauss_coefficient (t + 1 - 2) (n + 1 - 1) x) = … -/ simp

theorem D_eq_sum {t L : ℕ} (hL : t < L) (p x : ℝ) :
    D t p x = ∑ n ∈ range L, qm_gauss_coefficient t n x * ((-2 * p) ^ n * exp (-p * x ^ 2)) := by
  induction t using two_steps generalizing L with
  | zero =>
    --> hL : 0 < L
    --> ⊢ D 0 p x = ∑ n ∈ range L, qm_gauss_coefficient 0 n x * ((-2 * p) ^ n * rexp (-p * x ^ 2))
    rw [sum_eq_single_of_mem 0 (mem_range.2 hL) fun n _ hn => by
      --> n : ℕ;  x✝ : n ∈ range L;  hn : n ≠ 0
      --> ⊢ qm_gauss_coefficient 0 n x * ((-2 * p) ^ n * rexp (-p * x ^ 2)) = 0
      rw [coefficient_eq_zero (by omega), zero_mul], qm_gauss_coefficient]
    --> ⊢ D 0 p x = (if 0 < 0 ∨ 2 * 0 < 0 then 0 else if 0 = 0 then 1 else x * qm_gauss_coefficient (0 - 1) (0 - 1) x + ↑(0 - 1) * qm_gauss_coefficient (0 - 2) (0 - 1) x) * ((-2 * p) ^ 0 * rexp (-p * x ^ 2))
    simp [D_zero]
  | succ t h h' =>
    --> h : ∀ {L : ℕ}, t < L → D t p x = ∑ n ∈ range L, qm_gauss_coefficient t n x * ((-2 * p) ^ n * rexp (-p * x ^ 2))
    --> h' : ∀ {L : ℕ}, t - 1 < L → D (t - 1) p x = ∑ n ∈ range L, qm_gauss_coefficient (t - 1) n x * ((-2 * p) ^ n * rexp (-p * x ^ 2))
    --> hL : t + 1 < L
    --> ⊢ D (t + 1) p x = ∑ n ∈ range L, qm_gauss_coefficient (t + 1) n x * ((-2 * p) ^ n * rexp (-p * x ^ 2))
    obtain ⟨L, rfl⟩ : ∃ M, L = M + 1 := ⟨L - 1, by omega⟩
    --> ⊢ D (t + 1) p x = ∑ n ∈ range (L + 1), qm_gauss_coefficient (t + 1) n x * ((-2 * p) ^ n * rexp (-p * x ^ 2))
    rw [D_succ, @h L (by omega), @h' L (by omega), sum_range_succ', coefficient_eq_zero (n := 0) (by omega)]
    --> ⊢ -2 * p * (x * ∑ n ∈ range L, qm_gauss_coefficient t n x * ((-2 * p) ^ n * rexp (-p * x ^ 2)) + ↑t * ∑ n ∈ range L, qm_gauss_coefficient (t - 1) n x * ((-2 * p) ^ n * rexp (-p * x ^ 2))) = ∑ k ∈ range L, qm_gauss_coefficient (t + 1) (k + 1) x * ((-2 * p) ^ (k + 1) * rexp (-p * x ^ 2)) + 0 * ((-2 * p) ^ 0 * rexp (-p * x ^ 2))
    simp only [coefficient_succ, mul_sum, ← sum_add_distrib, zero_mul, add_zero]
    --> ⊢ ∑ i ∈ range L, -2 * p * (x * (qm_gauss_coefficient t i x * ((-2 * p) ^ i * rexp (-p * x ^ 2))) + ↑t * (qm_gauss_coefficient (t - 1) i x * ((-2 * p) ^ i * rexp (-p * x ^ 2)))) = ∑ x_1 ∈ range L, (x * qm_gauss_coefficient t x_1 x + ↑t * qm_gauss_coefficient (t - 1) x_1 x) * ((-2 * p) ^ (x_1 + 1) * rexp (-p * x ^ 2))
    exact sum_congr rfl fun n _ => by ring

theorem tempered_derivative (t : ℕ) (p : ℝ) : Tempered fun x => qm_gauss_derivative t p x := by
  induction t using two_steps with
  --> ⊢ Tempered fun x => qm_gauss_derivative 0 p x
  | zero => unfold qm_gauss_derivative; /-> ⊢ Tempered fun x => if 0 = 0 then 1 else -2 * p * if 0 = 1 then x else x * qm_gauss_derivative (0 - 1) p x + ↑(0 - 1) * qm_gauss_derivative (0 - 2) p x -/ exact Tempered.const _
  | succ t h h' =>
    --> h : Tempered fun x => qm_gauss_derivative t p x
    --> h' : Tempered fun x => qm_gauss_derivative (t - 1) p x
    --> ⊢ Tempered fun x => qm_gauss_derivative (t + 1) p x
    unfold qm_gauss_derivative
    --> ⊢ Tempered fun x => if t + 1 = 0 then 1 else -2 * p * if t + 1 = 1 then x else x * qm_gauss_derivative (t + 1 - 1) p x + ↑(t + 1 - 1) * qm_gauss_derivative (t + 1 - 2) p x
    rcases t with _ | t
    --> h : Tempered fun x => qm_gauss_derivative 0 p x
    --> h' : Tempered fun x => qm_gauss_derivative (0 - 1) p x
    --> ⊢ Tempered fun x => if 0 + 1 = 0 then 1 else -2 * p * if 0 + 1 = 1 then x else x * qm_gauss_derivative (0 + 1 - 1) p x + ↑(0 + 1 - 1) * qm_gauss_derivative (0 + 1 - 2) p x
    · exact (Tempered.const _).mul Tempered.id
    --> h : Tempered fun x => qm_gauss_derivative (t + 1) p x
    --> h' : Tempered fun x => qm_gauss_derivative (t + 1 - 1) p x
    --> ⊢ Tempered fun x => if t + 1 + 1 = 0 then 1 else -2 * p * if t + 1 + 1 = 1 then x else x * qm_gauss_derivative (t + 1 + 1 - 1) p x + ↑(t + 1 + 1 - 1) * qm_gauss_derivative (t + 1 + 1 - 2) p x
    · exact (Tempered.const _).mul ((Tempered.id.mul h).add ((Tempered.const _).mul h'))

variable {p q : ℝ}

theorem trial_D (hp : 0 < p) (t : ℕ) : Trial fun x => D t p x := by
  simpa [D] using (Trial.gaussian (Proper.id (E := ℝ)) hp).tempered_mul (tempered_derivative t p)

theorem tempered_D (hq : 0 ≤ q) (t : ℕ) : Tempered fun x => D t q x := by
  simpa [D] using (tempered_derivative t q).mul (Tempered.gaussian (Tempered.id (E := ℝ)) hq)

theorem integral_D_mul_D (hp : 0 < p) (hq : 0 ≤ q) (t s : ℕ) (P C : ℝ) :
    ∫ x, D t p (P - x) * D s q (x - C) = √(π / (p + q)) * D (t + s) (p * q / (p + q)) (P - C) := by
  have hpq : 0 < p + q := by positivity
  have int (t s : ℕ) : Integrable fun x => D t p (P - x) * D s q (x - C) :=
    (((trial_D hp t).comp (Proper.id.const_sub P)).mul_tempered
      ((tempered_D hq s).comp (Tempered.id.sub (.const C)))).integrable
  have parts (t s : ℕ) :
      ∫ x, D (t + 1) p (P - x) * D s q (x - C) = ∫ x, D t p (P - x) * D (s + 1) q (x - C) := by
    rw [eq_comm, ← sub_eq_zero, ← integral_sub (int _ _) (int _ _)]
    --> ⊢ ∫ (a : ℝ), D t p (P - a) * D (s + 1) q (a - C) - D (t + 1) p (P - a) * D s q (a - C) = 0
    refine integral_eq_zero_of_hasDerivAt_of_integrable (fun x => ?_) ((int _ _).sub (int _ _)) (int t s)
    --> x : ℝ
    --> ⊢ HasDerivAt (fun x => D t p (P - x) * D s q (x - C)) (D t p (P - x) * D (s + 1) q (x - C) - D (t + 1) p (P - x) * D s q (x - C)) x
    exact (((hasDerivAt_D t p _).comp_const_sub P x).mul
      ((hasDerivAt_D s q _).comp_sub_const x C)).congr_deriv (by ring)
  induction t generalizing s with
  --> ih : ∀ (s : ℕ), ∫ (x : ℝ), D t p (P - x) * D s q (x - C) = √(π / (p + q)) * D (t + s) (p * q / (p + q)) (P - C)
  --> ⊢ ∫ (x : ℝ), D (t + 1) p (P - x) * D s q (x - C) = √(π / (p + q)) * D (t + 1 + s) (p * q / (p + q)) (P - C)
  | succ t ih => rw [parts, ih, add_right_comm, add_assoc]
  | zero =>
    --> ⊢ ∫ (x : ℝ), D 0 p (P - x) * D s q (x - C) = √(π / (p + q)) * D (0 + s) (p * q / (p + q)) (P - C)
    rw [zero_add]
    --> ⊢ ∫ (x : ℝ), D 0 p (P - x) * D s q (x - C) = √(π / (p + q)) * D s (p * q / (p + q)) (P - C)
    induction s using two_steps with
    | zero =>
      --> ⊢ ∫ (x : ℝ), D 0 p (P - x) * D 0 q (x - C) = √(π / (p + q)) * D 0 (p * q / (p + q)) (P - C)
      rw [← integral_gaussian, ← integral_mul_const,
        ← integral_add_right_eq_self _ ((p * P + q * C) / (p + q))]
      --> ⊢ ∫ (x : ℝ), D 0 p (P - (x + (p * P + q * C) / (p + q))) * D 0 q (x + (p * P + q * C) / (p + q) - C) ∂volume = ∫ (a : ℝ), rexp (-(p + q) * a ^ 2) * D 0 (p * q / (p + q)) (P - C)
      simp only [D_zero, ← exp_add]
      --> ⊢ ∫ (x : ℝ), rexp (-p * … ^ 2 + -q * (x + (p * P + q * C) / (p + q) - C) ^ 2) ∂volume = ∫ (a : ℝ), rexp (-(p + q) * a ^ 2 + -(p * q / (p + q)) * (P - C) ^ 2)
      congr! 3
      --> ⊢ -p * (P - (x✝ + (p * P + q * C) / (p + q))) ^ 2 + -q * (x✝ + (p * P + q * C) / (p + q) - C) ^ 2 = -(p + q) * x✝ ^ 2 + -(p * q / (p + q)) * (P - C) ^ 2
      field_simp
      --> ⊢ -(p * (P * (p + q) - (x✝ * (p + q) + (p * P + q * C))) ^ 2) + -(q * (x✝ * (p + q) + (p * P + q * C) - C * (p + q)) ^ 2) = (p + q) * (-(x✝ ^ 2 * (p + q) ^ 2) + -(p * q * (P - C) ^ 2))
      ring
    | succ s h h' =>
      --> h : ∫ (x : ℝ), D 0 p (P - x) * D s q (x - C) = √(π / (p + q)) * D s (p * q / (p + q)) (P - C)
      --> h' : ∫ (x : ℝ), D 0 p (P - x) * D (s - 1) q (x - C) = √(π / (p + q)) * D (s - 1) (p * q / (p + q)) (P - C)
      --> ⊢ ∫ (x : ℝ), D 0 p (P - x) * D (s + 1) q (x - C) = √(π / (p + q)) * D (s + 1) (p * q / (p + q)) (P - C)
      have : ∫ x, (p * (D 0 p (P - x) * D (s + 1) q (x - C)) + q * (D (0 + 1) p (P - x) * D s q (x - C))) =
          ∫ x, -2 * p * q * ((P - C) * (D 0 p (P - x) * D s q (x - C)) +
            s * (D 0 p (P - x) * D (s - 1) q (x - C))) := by
        congr! 2
        --> ⊢ p * (D 0 p (P - x✝) * D (s + 1) q (x✝ - C)) + q * (D (0 + 1) p (P - x✝) * D s q (x✝ - C)) = -2 * p * q * ((P - C) * (D 0 p (P - x✝) * D s q (x✝ - C)) + ↑s * (D 0 p (P - x✝) * D (s - 1) q (x✝ - C)))
        rw [D_succ, D_succ]
        --> ⊢ p * (D 0 p (P - x✝) * (-2 * q * ((x✝ - C) * D s q (x✝ - C) + ↑s * D (s - 1) q (x✝ - C)))) + q * (-2 * p * ((P - x✝) * D 0 p (P - x✝) + ↑0 * D (0 - 1) p (P - x✝)) * D s q (x✝ - C)) = …
        push_cast
        --> ⊢ … + q * (-2 * p * ((P - x✝) * D 0 p (P - x✝) + 0 * D 0 p (P - x✝)) * D s q (x✝ - C)) = …
        ring
      simp only [integral_add ((int _ _).const_mul _) ((int _ _).const_mul _), integral_const_mul, parts,
        h, h'] at this
      --> this : (p * ∫ (a : ℝ), D 0 p (P - a) * D (s + 1) q (a - C)) + q * ∫ (a : ℝ), D 0 p (P - a) * D (s + 1) q (a - C) = -2 * p * q * ((P - C) * (√(π / (p + q)) * D s (p * q / (p + q)) (P - C)) + ↑s * (√(π / (p + q)) * D (s - 1) (p * q / (p + q)) (P - C)))
      rw [D_succ s _ (P - C)]
      --> ⊢ … = √(π / (p + q)) * (-2 * (p * q / (p + q)) * ((P - C) * D s (p * q / (p + q)) (P - C) + ↑s * D (s - 1) (p * q / (p + q)) (P - C)))
      apply mul_left_cancel₀ hpq.ne'
      --> ⊢ (p + q) * … = (p + q) * (√(π / (p + q)) * …)
      rw [add_mul, this]
      --> ⊢ -2 * p * q * ((P - C) * (√(π / (p + q)) * D s (p * q / (p + q)) (P - C)) + ↑s * (√(π / (p + q)) * D (s - 1) (p * q / (p + q)) (P - C))) = …
      field_simp

theorem integral_prod_coord (f : Fin 3 → ℝ → ℝ) : ∫ x : Space, ∏ k, f k (x k) = ∏ k, ∫ x, f k x := …  -- left out, as it's much like another proof

theorem exp_norm_sq (p : ℝ) (X : Space) : exp (-p * ‖X‖ ^ 2) = ∏ k, exp (-p * X k ^ 2) := by
  rw [EuclideanSpace.real_norm_sq_eq, mul_sum, exp_sum]

theorem pd_prod_coord {f f' : Fin 3 → ℝ → ℝ} (h : ∀ j x, HasDerivAt (f j) (f' j x) x) (k : Fin 3)
    (x : Space) :
    pd (unit k) (fun y => ∏ j, f j (y j)) x = ∏ j, if j = k then f' j (x j) else f j (x j) := by
  have d (j : Fin 3) : HasFDerivAt (fun y : Space => f j (y j)) _ x :=
    (h j (x j)).comp_hasFDerivAt x (EuclideanSpace.proj (𝕜 := ℝ) j).hasFDerivAt
  --> d : ∀ (j : Fin 3), HasFDerivAt (fun y => f j (y.ofLp j)) (f' j (x.ofLp j) • EuclideanSpace.proj j) x
  simp only [Fin.prod_univ_three]
  --> ⊢ pd (unit k) (fun y => f 0 (y.ofLp 0) * f 1 (y.ofLp 1) * f 2 (y.ofLp 2)) x = ((if 0 = k then f' 0 (x.ofLp 0) else f 0 (x.ofLp 0)) * if 1 = k then f' 1 (x.ofLp 1) else f 1 (x.ofLp 1)) * if 2 = k then f' 2 (x.ofLp 2) else f 2 (x.ofLp 2)
  rw [pd, (((d 0).fun_mul (d 1)).fun_mul (d 2)).fderiv]
  --> ⊢ ((f 0 (x.ofLp 0) * f 1 (x.ofLp 1)) • f' 2 (x.ofLp 2) • EuclideanSpace.proj 2 + f 2 (x.ofLp 2) • (f 0 (x.ofLp 0) • f' 1 (x.ofLp 1) • EuclideanSpace.proj 1 + f 1 (x.ofLp 1) • f' 0 (x.ofLp 0) • EuclideanSpace.proj 0)) (unit k) = …
  fin_cases k <;> simp [unit] <;> ring

end HermiteGaussian
open HermiteGaussian

/-- The derivative of `exp (-p ‖X‖²)`, taken `l k` times along each axis `k`. -/
def hermiteGauss (p : ℝ) (l : Fin 3 → ℕ) (X : Space) : ℝ :=
  (∏ k, qm_gauss_derivative (l k) p (X k)) * exp (-p * ‖X‖ ^ 2)

/-- The same derivative of `(-2 p)ⁿ boys n (p ‖X‖²)`, which is McMurchie and Davidson's `R`. -/
def hermiteCoulomb (n : ℕ) (p : ℝ) (l : Fin 3 → ℕ) (X : Space) : ℝ :=
  ∫ w in (0 : ℝ)..1, (-2 * (p * w ^ 2)) ^ n * hermiteGauss (p * w ^ 2) l X

variable {p q μ : ℝ} {l m : Fin 3 → ℕ} {n t u v : ℕ} {P Q C X : Space} {K : Space → ℝ}

theorem hermiteGauss_eq_prod : hermiteGauss p l X = ∏ k, D (l k) p (X k) := by
  simp only [hermiteGauss, D, exp_norm_sq, prod_mul_distrib]

theorem hermiteGauss_zero : hermiteGauss p 0 X = exp (-p * ‖X‖ ^ 2) := by
  simp only [hermiteGauss_eq_prod, exp_norm_sq, Pi.zero_apply, D_zero]

theorem hermiteGauss_neg : hermiteGauss p l (-X) = (-1) ^ (l 0 + l 1 + l 2) * hermiteGauss p l X := by
  simp only [hermiteGauss_eq_prod, Fin.prod_univ_three, PiLp.neg_apply, D_neg]
  --> ⊢ (-1) ^ l 0 * D (l 0) p (X.ofLp 0) * ((-1) ^ l 1 * D (l 1) p (X.ofLp 1)) * ((-1) ^ l 2 * D (l 2) p (X.ofLp 2)) = (-1) ^ (l 0 + l 1 + l 2) * (D (l 0) p (X.ofLp 0) * D (l 1) p (X.ofLp 1) * D (l 2) p (X.ofLp 2))
  ring

@[fun_prop]
theorem continuous_hermiteGauss {Y : Type*} [TopologicalSpace Y] {p : Y → ℝ} {X : Y → Space}
    (hp : Continuous p) (hX : Continuous X) : Continuous fun y => hermiteGauss (p y) l (X y) := by
  simp only [hermiteGauss_eq_prod]
  --> ⊢ Continuous fun y => ∏ x, D (l x) (p y) ((X y).ofLp x)
  exact continuous_finsetProd _ fun k _ => (contDiff_D (n := 0) (l k)).continuous.comp₂ hp (by fun_prop)

@[fun_prop]
theorem contDiff_hermiteGauss {n : WithTop ℕ∞} : ContDiff ℝ n fun X => hermiteGauss p l X := by
  simp only [hermiteGauss_eq_prod]
  --> ⊢ ContDiff ℝ n fun X => ∏ x, D (l x) p (X.ofLp x)
  exact contDiff_prod fun k _ => (contDiff_D (l k)).comp₂ contDiff_const (by fun_prop)

@[fun_prop]
theorem trial_hermiteGauss {A : Space → Space} (hp : 0 < p) (hA : Proper A) :
    Trial fun x => hermiteGauss p l (A x) :=
  (Trial.gaussian hA hp).tempered_mul
    (Tempered.prod _ fun k _ => (tempered_derivative (l k) p).comp (hA.tempered.coord k))

theorem HermiteGaussian.rapid (hp : 0 < p) : Rapid fun x => hermiteGauss p l (P - x) :=
  (trial_hermiteGauss hp (Proper.id.const_sub P)).rapid

/-- See also `hermiteGauss_zero`, `hermiteGauss_neg` and `hermiteCoulomb_neg`. -/
theorem pd_hermiteGauss (k : Fin 3) :
    pd (unit k) (hermiteGauss p l) X = hermiteGauss p (l + Pi.single k 1) X := by
  rw [show hermiteGauss p l = _ from funext fun _ => hermiteGauss_eq_prod,
    pd_prod_coord fun j => hasDerivAt_D (l j) p, hermiteGauss_eq_prod]
  --> ⊢ (∏ j, if j = k then D (l j + 1) p (X.ofLp j) else D (l j) p (X.ofLp j)) = ∏ k_1, D ((l + Pi.single k 1) k_1) p (X.ofLp k_1)
  exact prod_congr rfl fun j _ => by by_cases h : j = k <;> simp [h]

theorem hermiteCoulomb_neg :
    hermiteCoulomb n p l (-X) = (-1) ^ (l 0 + l 1 + l 2) * hermiteCoulomb n p l X := by
  simp only [hermiteCoulomb, hermiteGauss_neg, ← intervalIntegral.integral_const_mul]
  --> ⊢ ∫ (w : ℝ) in 0..1, (-2 * (p * w ^ 2)) ^ n * ((-1) ^ (l 0 + l 1 + l 2) * hermiteGauss (p * w ^ 2) l X) = ∫ (x : ℝ) in 0..1, (-1) ^ (l 0 + l 1 + l 2) * ((-2 * (p * x ^ 2)) ^ n * hermiteGauss (p * x ^ 2) l X)
  exact intervalIntegral.integral_congr fun w _ => by ring

/-- The closed form. -/
theorem hermiteCoulomb_eq_sum : hermiteCoulomb n p l X =
    ∑ i ∈ range (l 0 + 1), qm_gauss_coefficient (l 0) i (X 0) *
    ∑ j ∈ range (l 1 + 1), qm_gauss_coefficient (l 1) j (X 1) *
    ∑ k ∈ range (l 2 + 1), qm_gauss_coefficient (l 2) k (X 2) *
      ((-2 * p) ^ (n + i + j + k) * boys (n + i + j + k) (p * (X 0 ^ 2 + X 1 ^ 2 + X 2 ^ 2))) := by
  simp only [boys, mul_sum, ← intervalIntegral.integral_const_mul, ← sum_product']
  --> ⊢ hermiteCoulomb n p l X = ∑ x ∈ range (l 0 + 1) ×ˢ range (l 1 + 1) ×ˢ range (l 2 + 1), ∫ (x_1 : ℝ) in 0..1, qm_gauss_coefficient (l 0) x.1 (X.ofLp 0) * (qm_gauss_coefficient (l 1) x.2.1 (X.ofLp 1) * (qm_gauss_coefficient (l 2) x.2.2 (X.ofLp 2) * ((-2 * p) ^ (n + x.1 + x.2.1 + x.2.2) * (x_1 ^ (2 * (n + x.1 + x.2.1 + x.2.2)) * rexp (-… * x_1 ^ 2)))))
  rw [← intervalIntegral.integral_finsetSum fun _ _ => Continuous.intervalIntegrable (by fun_prop) 0 1]
  --> ⊢ hermiteCoulomb n p l X = ∫ (x : ℝ) in 0..1, ∑ i ∈ …, qm_gauss_coefficient (l 0) i.1 (X.ofLp 0) * (qm_gauss_coefficient (l 1) i.2.1 (X.ofLp 1) * (qm_gauss_coefficient (l 2) i.2.2 (X.ofLp 2) * ((-2 * p) ^ (n + i.1 + i.2.1 + i.2.2) * (x ^ (2 * (n + i.1 + i.2.1 + i.2.2)) * rexp (… * x ^ 2)))))
  refine intervalIntegral.integral_congr fun w _ => ?_
  --> w : ℝ;  x✝ : w ∈ Set.uIcc 0 1
  --> ⊢ (-2 * (p * w ^ 2)) ^ n * hermiteGauss (p * w ^ 2) l X = ∑ i ∈ …, … * (… * (… * (… * (w ^ (2 * (n + i.1 + i.2.1 + i.2.2)) * rexp (… * w ^ 2)))))
  have e : exp (-(p * (X 0 ^ 2 + X 1 ^ 2 + X 2 ^ 2)) * w ^ 2) =
      exp (-(p * w ^ 2) * X 0 ^ 2) * exp (-(p * w ^ 2) * X 1 ^ 2) * exp (-(p * w ^ 2) * X 2 ^ 2) := by
    simp only [← exp_add]; congr 1; /-> ⊢ … * w ^ 2 = -(p * w ^ 2) * X.ofLp 0 ^ 2 + -(p * w ^ 2) * X.ofLp 1 ^ 2 + -(p * w ^ 2) * X.ofLp 2 ^ 2 -/ ring
  simp only [hermiteGauss_eq_prod, Fin.prod_univ_three]
  --> ⊢ (-2 * (p * w ^ 2)) ^ n * (D (l 0) (p * w ^ 2) (X.ofLp 0) * D (l 1) (p * w ^ 2) (X.ofLp 1) * D (l 2) (p * w ^ 2) (X.ofLp 2)) = …
  rw [mul_assoc (D _ _ _)]
  --> ⊢ (-2 * (p * w ^ 2)) ^ n * (D (l 0) (p * w ^ 2) (X.ofLp 0) * (D (l 1) (p * w ^ 2) (X.ofLp 1) * D (l 2) (p * w ^ 2) (X.ofLp 2))) = …
  simp only [D_eq_sum (Nat.lt_add_one _), sum_mul]
  --> ⊢ (-2 * (p * w ^ 2)) ^ n * ∑ i ∈ range (l 0 + 1), qm_gauss_coefficient (l 0) i (X.ofLp 0) * ((-2 * (p * w ^ 2)) ^ i * rexp (-(p * w ^ 2) * X.ofLp 0 ^ 2)) * ∑ i ∈ range (l 1 + 1), qm_gauss_coefficient (l 1) i (X.ofLp 1) * ((-2 * (p * w ^ 2)) ^ i * rexp (-(p * w ^ 2) * X.ofLp 1 ^ 2)) * ∑ n ∈ range (l 2 + 1), qm_gauss_coefficient (l 2) n (X.ofLp 2) * ((-2 * (p * w ^ 2)) ^ n * rexp (-(p * w ^ 2) * X.ofLp 2 ^ 2)) = …
  simp only [mul_sum, sum_product, e, mul_pow]
  exact sum_congr rfl fun i _ => sum_congr rfl fun j _ => sum_congr rfl fun k _ => by ring

/-- The closed form, as numerics. -/
theorem hermiteCoulomb_eq :
    hermiteCoulomb 0 p l X = qm_hermite_coulomb p (l 0) (l 1) (l 2) (X 0) (X 1) (X 2) := by
  simp only [hermiteCoulomb_eq_sum, qm_hermite_coulomb, zero_add]
  refine sum_congr rfl fun i hi => congrArg _ <| sum_congr rfl fun j hj => congrArg _ <|
    sum_congr rfl fun k hk => ?_
  --> i : ℕ;  hi : i ∈ range (l 0 + 1);  j : ℕ;  hj : j ∈ range (l 1 + 1);  k : ℕ;  hk : k ∈ range (l 2 + 1)
  --> ⊢ (long)
  rw [mem_range] at hi hj hk
  --> hi : i < l 0 + 1;  hj : j < l 1 + 1;  hk : k < l 2 + 1  ⊢ (long)
  rw [boys_down (by omega)]

/-- The start of the recurrences. -/
theorem hermiteCoulomb_zero :
    hermiteCoulomb n p ![0, 0, 0] X = (-2 * p) ^ n * boys n (p * (X 0 ^ 2 + X 1 ^ 2 + X 2 ^ 2)) := by
  have h (x : ℝ) : qm_gauss_coefficient 0 0 x = 1 := by rw [qm_gauss_coefficient]; /-> ⊢ (if 0 < 0 ∨ 2 * 0 < 0 then 0 else if 0 = 0 then 1 else x * qm_gauss_coefficient (0 - 1) (0 - 1) x + ↑(0 - 1) * qm_gauss_coefficient (0 - 2) (0 - 1) x) = 1 -/ simp
  simp [hermiteCoulomb_eq_sum, h]

theorem HermiteGaussian.step {l' : Fin 3 → ℕ} {a b : ℝ}
    (h : ∀ p, hermiteGauss p l' X = -2 * p * (a * hermiteGauss p l X + b * hermiteGauss p m X)) :
    hermiteCoulomb n p l' X = a * hermiteCoulomb (n + 1) p l X + b * hermiteCoulomb (n + 1) p m X := by
  simp only [hermiteCoulomb, h, ← intervalIntegral.integral_const_mul]
  --> ⊢ ∫ (w : ℝ) in 0..1, (-2 * (p * w ^ 2)) ^ n * (-2 * (p * w ^ 2) * (a * hermiteGauss (p * w ^ 2) l X + b * hermiteGauss (p * w ^ 2) m X)) = (∫ (x : ℝ) in 0..1, a * ((-2 * (p * x ^ 2)) ^ (n + 1) * hermiteGauss (p * x ^ 2) l X)) + ∫ (x : ℝ) in 0..1, b * ((-2 * (p * x ^ 2)) ^ (n + 1) * hermiteGauss (p * x ^ 2) m X)
  rw [← intervalIntegral.integral_add (Continuous.intervalIntegrable (by fun_prop) 0 1)
    (Continuous.intervalIntegrable (by fun_prop) 0 1)]
  --> ⊢ … = ∫ (x : ℝ) in 0..1, … + …
  exact intervalIntegral.integral_congr fun w _ => by ring

/-- The recurrence in `t`. Those in `u` and `v` end in `_y` and `_z`. -/
theorem hermiteCoulomb_succ_x : hermiteCoulomb n p ![t + 1, u, v] X =
    X 0 * hermiteCoulomb (n + 1) p ![t, u, v] X + t * hermiteCoulomb (n + 1) p ![t - 1, u, v] X :=
  step fun p => by simp [hermiteGauss_eq_prod, Fin.prod_univ_three, D_succ]; /-> ⊢ 2 * p * (X.ofLp 0 * D t p (X.ofLp 0) + ↑t * D (t - 1) p (X.ofLp 0)) * D u p (X.ofLp 1) * D v p (X.ofLp 2) = 2 * p * (X.ofLp 0 * (D t p (X.ofLp 0) * D u p (X.ofLp 1) * D v p (X.ofLp 2)) + ↑t * (D (t - 1) p (X.ofLp 0) * D u p (X.ofLp 1) * D v p (X.ofLp 2))) -/ ring

theorem hermiteCoulomb_succ_y : hermiteCoulomb n p ![t, u + 1, v] X =
    X 1 * hermiteCoulomb (n + 1) p ![t, u, v] X + u * hermiteCoulomb (n + 1) p ![t, u - 1, v] X :=
  step fun p => by simp [hermiteGauss_eq_prod, Fin.prod_univ_three, D_succ]; /-> ⊢ D t p (X.ofLp 0) * (2 * p * (X.ofLp 1 * D u p (X.ofLp 1) + ↑u * D (u - 1) p (X.ofLp 1))) * D v p (X.ofLp 2) = 2 * p * (X.ofLp 1 * (D t p (X.ofLp 0) * D u p (X.ofLp 1) * D v p (X.ofLp 2)) + ↑u * (D t p (X.ofLp 0) * D (u - 1) p (X.ofLp 1) * D v p (X.ofLp 2))) -/ ring

theorem hermiteCoulomb_succ_z : hermiteCoulomb n p ![t, u, v + 1] X =
    X 2 * hermiteCoulomb (n + 1) p ![t, u, v] X + v * hermiteCoulomb (n + 1) p ![t, u, v - 1] X :=
  step fun p => by simp [hermiteGauss_eq_prod, Fin.prod_univ_three, D_succ]; /-> ⊢ D t p (X.ofLp 0) * D u p (X.ofLp 1) * (2 * p * (X.ofLp 2 * D v p (X.ofLp 2) + ↑v * D (v - 1) p (X.ofLp 2))) = 2 * p * (X.ofLp 2 * (D t p (X.ofLp 0) * D u p (X.ofLp 1) * D v p (X.ofLp 2)) + ↑v * (D t p (X.ofLp 0) * D u p (X.ofLp 1) * D (v - 1) p (X.ofLp 2))) -/ ring

/-- The overlap. -/
theorem hermiteGauss_overlap (hp : 0 < p) (hq : 0 ≤ q) :
    ∫ x, hermiteGauss p l (P - x) * hermiteGauss q m (Q - x) =
      (-1) ^ (m 0 + m 1 + m 2) * √(π / (p + q)) ^ 3 * hermiteGauss (p * q / (p + q)) (l + m) (P - Q) := by
  have h := integral_prod_coord fun k x => D (l k) p (P k - x) * D (m k) q (x - Q k)
  --> h : ∫ (x : Space), ∏ k, D (l k) p (P.ofLp k - x.ofLp k) * D (m k) q (x.ofLp k - Q.ofLp k) = ∏ k, ∫ (x : ℝ), D (l k) p (P.ofLp k - x) * D (m k) q (x - Q.ofLp k)
  simp only [integral_D_mul_D hp hq, prod_mul_distrib] at h
  --> h : ∫ (x : Space), (∏ x_1, D (l x_1) p (P.ofLp x_1 - x.ofLp x_1)) * ∏ x_1, D (m x_1) q (x.ofLp x_1 - Q.ofLp x_1) = (∏ x, √(π / (p + q))) * ∏ x, D (l x + m x) (p * q / (p + q)) (P.ofLp x - Q.ofLp x)
  simp only [← neg_sub _ Q, hermiteGauss_neg, mul_left_comm (hermiteGauss _ _ _), integral_const_mul]
  --> ⊢ (-1) ^ (m 0 + m 1 + m 2) * ∫ (a : Space), hermiteGauss p l (P - a) * hermiteGauss q m (a - Q) = …
  simp only [hermiteGauss_eq_prod, PiLp.sub_apply, h, Fin.prod_const, Pi.add_apply, mul_assoc]

/-- A Gaussian potential. -/
theorem hermiteGauss_gaussian (hp : 0 < p) (hq : 0 ≤ q) :
    ∫ x, exp (-q * ‖x - C‖ ^ 2) * hermiteGauss p l (P - x) =
      √(π / (p + q)) ^ 3 * hermiteGauss (p * q / (p + q)) l (P - C) := by
  simpa [hermiteGauss_zero, norm_sub_rev C, mul_comm (exp _)] using
    hermiteGauss_overlap (l := l) (m := 0) (P := P) (Q := C) hp hq

@[fun_prop]
theorem HermiteGaussian.weight_soft {r : Space → ℝ} (hr : Measurable r) :
    Weight fun x => softCoulomb μ (r x) := (slow_softCoulomb μ hr).weight

theorem HermiteGaussian.soft (hp : 0 < p) (hμ : 0 ≤ μ) :
    ∫ x, softCoulomb μ ‖x - C‖ * hermiteGauss p l (P - x) =
      2 * π / p * ∫ w in (0 : ℝ)..μ / √(p + μ ^ 2), hermiteGauss (p * w ^ 2) l (P - C) := by
  have swap : ∫ x, ∫ s in (0 : ℝ)..μ, exp (-s ^ 2 * ‖x - C‖ ^ 2) * hermiteGauss p l (P - x) =
      ∫ s in (0 : ℝ)..μ, ∫ x, exp (-s ^ 2 * ‖x - C‖ ^ 2) * hermiteGauss p l (P - x) := by
    simp only [intervalIntegral.integral_of_le hμ]
    --> ⊢ ∫ (x : Space), ∫ (s : ℝ) in Set.Ioc 0 μ, … ∂volume = ∫ (s : ℝ) in Set.Ioc 0 μ, … ∂volume
    refine integral_integral_swap (((rapid hp).integrable.comp_fst _).bdd_mul (c := 1)
      (Continuous.aestronglyMeasurable (by fun_prop)) (.of_forall fun z => ?_))
    --> z : Space × ℝ  ⊢ ‖rexp (-z.2 ^ 2 * ‖z.1 - C‖ ^ 2)‖ ≤ 1
    simpa using by positivity
  have d (s : ℝ) : HasDerivAt (fun s => s / √(p + s ^ 2)) (p / √(p + s ^ 2) ^ 3) s := by
    refine ((hasDerivAt_id' s).div (((hasDerivAt_pow 2 s).const_add p).sqrt (by positivity))
      (by positivity)).congr_deriv ?_
    --> ⊢ (1 * √(p + s ^ 2) - s * (↑2 * s ^ (2 - 1) / (2 * √(p + s ^ 2)))) / √(p + s ^ 2) ^ 2 = p / √(p + s ^ 2) ^ 3
    push_cast
    --> ⊢ (1 * √(p + s ^ 2) - s * (2 * s ^ 1 / (2 * √(p + s ^ 2)))) / √(p + s ^ 2) ^ 2 = p / √(p + s ^ 2) ^ 3
    field_simp
    --> ⊢ √(p + s ^ 2) ^ 2 - s ^ 2 = p
    rw [sq_sqrt (by positivity)]
    --> ⊢ p + s ^ 2 - s ^ 2 = p
    ring
  have change := intervalIntegral.integral_comp_mul_deriv (a := 0) (b := μ)
    (g := fun w => hermiteGauss (p * w ^ 2) l (P - C)) (fun s _ => d s)
    (continuous_const.div (by fun_prop) fun s => by positivity).continuousOn (by fun_prop)
  --> change : ∫ (x : ℝ) in 0..μ, ((fun w => hermiteGauss (p * w ^ 2) l (P - C)) ∘ fun s => s / √(p + s ^ 2)) x * (p / √(p + x ^ 2) ^ 3) = ∫ (x : ℝ) in 0 / √(p + 0 ^ 2)..μ / √(p + μ ^ 2), hermiteGauss (p * x ^ 2) l (P - C)
  simp only [intervalIntegral.integral_mul_const] at swap
  --> swap : ∫ (x : Space), (∫ (x_1 : ℝ) in 0..μ, rexp (-x_1 ^ 2 * ‖x - C‖ ^ 2)) * hermiteGauss p l (P - x) = …
  rw [zero_div] at change
  --> change : … = ∫ (x : ℝ) in 0..μ / √(p + μ ^ 2), hermiteGauss (p * x ^ 2) l (P - C)
  simp only [softCoulomb, mul_assoc (2 / √π), integral_const_mul, swap, ← change]
  --> ⊢ 2 / √π * ∫ (s : ℝ) in 0..μ, ∫ (x : Space), rexp (-s ^ 2 * ‖x - C‖ ^ 2) * hermiteGauss p l (P - x) = 2 * π / p * ∫ (x : ℝ) in 0..μ, ((fun w => hermiteGauss (p * w ^ 2) l (P - C)) ∘ fun s => s / √(p + s ^ 2)) x * (p / √(p + x ^ 2) ^ 3)
  simp only [hermiteGauss_gaussian hp (sq_nonneg _), ← intervalIntegral.integral_const_mul]
  --> ⊢ ∫ (x : ℝ) in 0..μ, 2 / √π * (√(π / (p + x ^ 2)) ^ 3 * hermiteGauss (p * x ^ 2 / (p + x ^ 2)) l (P - C)) = ∫ (x : ℝ) in 0..μ, 2 * π / p * (… * (p / √(p + x ^ 2) ^ 3))
  refine intervalIntegral.integral_congr fun s _ => ?_
  --> s : ℝ;  x✝ : s ∈ Set.uIcc 0 μ
  --> ⊢ 2 / √π * (√(π / (p + s ^ 2)) ^ 3 * hermiteGauss (p * s ^ 2 / (p + s ^ 2)) l (P - C)) = 2 * π / p * (… s * (p / √(p + s ^ 2) ^ 3))
  simp only [Function.comp, div_pow, sq_sqrt (by positivity : 0 ≤ p + s ^ 2), sqrt_div pi_pos.le,
    mul_div_assoc p, pow_succ (√π) 2, sq_sqrt pi_pos.le]
  --> ⊢ 2 / √π * (π * √π / √(p + s ^ 2) ^ 3 * hermiteGauss (p * (s ^ 2 / (p + s ^ 2))) l (P - C)) = 2 * π / p * (hermiteGauss (p * (s ^ 2 / (p + s ^ 2))) l (P - C) * (p / √(p + s ^ 2) ^ 3))
  field_simp

/-- The potential `erf (μ r) / r`. -/
theorem hermiteGauss_softCoulomb (hp : 0 < p) (hμ : 0 ≤ μ) :
    ∫ x, softCoulomb μ ‖x - C‖ * hermiteGauss p l (P - x) =
      2 * π / p * (μ / √(p + μ ^ 2)) * hermiteCoulomb 0 (p * μ ^ 2 / (p + μ ^ 2)) l (P - C) := by
  have h := intervalIntegral.smul_integral_comp_mul_left (a := 0) (b := 1)
    (fun w => hermiteGauss (p * w ^ 2) l (P - C)) (μ / √(p + μ ^ 2))
  --> h : (μ / √(p + μ ^ 2)) • ∫ (x : ℝ) in 0..1, hermiteGauss (p * (μ / √(p + μ ^ 2) * x) ^ 2) l (P - C) = ∫ (x : ℝ) in μ / √(p + μ ^ 2) * 0..μ / √(p + μ ^ 2) * 1, hermiteGauss (p * x ^ 2) l (P - C)
  simp only [mul_zero, mul_one, mul_pow, div_pow, sq_sqrt (by positivity : 0 ≤ p + μ ^ 2)] at h
  --> h : (μ / √(p + μ ^ 2)) • ∫ (x : ℝ) in 0..1, hermiteGauss (p * (μ ^ 2 / (p + μ ^ 2) * x ^ 2)) l (P - C) = ∫ (x : ℝ) in 0..μ / √(p + μ ^ 2), hermiteGauss (p * x ^ 2) l (P - C)
  simp only [soft hp hμ, ← h, hermiteCoulomb, pow_zero, one_mul, smul_eq_mul, mul_assoc, mul_div_assoc]

/-- The Coulomb potential. -/
theorem hermiteGauss_coulomb (hp : 0 < p) :
    ∫ x, 1 / ‖x - C‖ * hermiteGauss p l (P - x) = 2 * π / p * hermiteCoulomb 0 p l (P - C) := by
  have away : ∀ᵐ x : Space, 0 < ‖x - C‖ := (Measure.ae_ne volume C).mono fun x => norm_sub_pos_iff.2
  have weight : Weight fun x : Space => 1 / ‖x - C‖ := by simpa using Weight.inv_norm (Onto.id.sub_const C)
  have left := tendsto_integral_filter_of_dominated_convergence (l := .atTop)
    (F := fun μ x => softCoulomb μ ‖x - C‖ * hermiteGauss p l (P - x)) _
    (.of_forall fun μ => Continuous.aestronglyMeasurable (by fun_prop))
    ((Filter.eventually_ge_atTop 0).mono fun μ hμ => away.mono fun x hx => by
      --> μ : ℝ;  hμ : 0 ≤ μ;  x : Space;  hx : 0 < ‖x - C‖
      --> ⊢ ‖softCoulomb μ ‖x - C‖ * hermiteGauss p l (P - x)‖ ≤ 1 / ‖x - C‖ * |hermiteGauss p l (P - x)|
      rw [norm_mul, norm_of_nonneg (softCoulomb_nonneg hμ _)]
      --> ⊢ softCoulomb μ ‖x - C‖ * ‖hermiteGauss p l (P - x)‖ ≤ 1 / ‖x - C‖ * |hermiteGauss p l (P - x)|
      exact mul_le_mul_of_nonneg_right (softCoulomb_le μ hx) (abs_nonneg _))
    (weight.mul_rapid (rapid (l := l) (P := P) hp).abs).integrable
    (away.mono fun x hx => (tendsto_softCoulomb hx).mul_const _)
  --> left : Filter.Tendsto (fun n => ∫ (a : Space), softCoulomb n ‖a - C‖ * hermiteGauss p l (P - a) ∂volume) Filter.atTop (nhds (∫ (a : Space), 1 / ‖a - C‖ * hermiteGauss p l (P - a) ∂volume))
  have limit : Filter.Tendsto (fun μ : ℝ => √(1 - p / (p + μ ^ 2))) .atTop (nhds 1) := by
    simpa using (((Filter.tendsto_atTop_add_const_left _ p
      (Filter.tendsto_pow_atTop two_ne_zero)).const_div_atTop p).const_sub 1).sqrt
  have right := (((intervalIntegral.continuous_primitive (μ := volume)
    (f := fun w => hermiteGauss (p * w ^ 2) l (P - C)) (Continuous.intervalIntegrable (by fun_prop))
    0).tendsto 1).comp limit).const_mul (2 * π / p)
  --> right : Filter.Tendsto (fun x => 2 * π / p * ((fun b => ∫ (x : ℝ) in 0..b, hermiteGauss (p * x ^ 2) l (P - C)) ∘ fun μ => √(1 - p / (p + μ ^ 2))) x) Filter.atTop (nhds (2 * π / p * ∫ (x : ℝ) in 0..1, hermiteGauss (p * x ^ 2) l (P - C)))
  simp only [hermiteCoulomb, pow_zero, one_mul]
  --> ⊢ … = 2 * π / p * ∫ (w : ℝ) in 0..1, hermiteGauss (p * w ^ 2) l (P - C)
  refine tendsto_nhds_unique_of_eventuallyEq left right ((Filter.eventually_ge_atTop 0).mono fun μ hμ => ?_)
  --> μ : ℝ;  hμ : 0 ≤ μ
  --> ⊢ (fun n => ∫ (a : Space), softCoulomb n ‖a - C‖ * hermiteGauss p l (P - a) ∂volume) μ = (fun x => 2 * π / p * ((fun b => ∫ (x : ℝ) in 0..b, hermiteGauss (p * x ^ 2) l (P - C)) ∘ fun μ => √(1 - p / (p + μ ^ 2))) x) μ
  simp only [soft hp hμ, Function.comp, one_sub_div (by positivity : p + μ ^ 2 ≠ 0), add_sub_cancel_left,
    sqrt_div (sq_nonneg μ), sqrt_sq hμ]

theorem HermiteGaussian.integrable_pair {ρ σ : Space → ℝ} (hK : Weight K) (hρ : Rapid ρ) (hσ : Rapid σ) :
    Integrable (fun z : Space × Space => K (z.1 - z.2) * (ρ z.1 * σ z.2)) (volume.prod volume) :=
  ((hK.comp Onto.fst_sub_snd).mul_rapid (hρ.tensor hσ)).integrable

/-- Two-particle integrals are bilinear. `repulsion_sum_sum` has `/ ‖x - y‖` in place of `* K (x - y)`. -/
theorem interaction_sum_sum {ι κ : Type*} {ρ : ι → Space → ℝ} {σ : κ → Space → ℝ} (hK : Weight K)
    (I : Finset ι) (J : Finset κ) (c : ι → ℝ) (d : κ → ℝ) (hρ : ∀ i ∈ I, Rapid (ρ i))
    (hσ : ∀ j ∈ J, Rapid (σ j)) :
    ∫ x, ∫ y, (∑ i ∈ I, c i * ρ i x) * (∑ j ∈ J, d j * σ j y) * K (x - y) =
      ∑ i ∈ I, c i * ∑ j ∈ J, d j * ∫ x, ∫ y, ρ i x * σ j y * K (x - y) := by
  simp only [← mul_comm (K _)]
  --> ⊢ ∫ (x : Space) (y : Space), K (x - y) * … = ∑ x ∈ I, c x * ∑ x_1 ∈ J, d x_1 * ∫ (x_2 : Space) (y : Space), K (x_2 - y) * (ρ x x_2 * σ x_1 y)
  have int (i hi j hj) := integrable_pair hK (hρ i hi) (hσ j hj)
  --> int : ∀ i ∈ I, ∀ j ∈ J, Integrable (fun z => K (z.1 - z.2) * (ρ i z.1 * σ j z.2)) (volume.prod volume)
  rw [← integral_prod _ (integrable_pair hK (Rapid.sum I fun i hi => (hρ i hi).const_mul (c i))
    (Rapid.sum J fun j hj => (hσ j hj).const_mul (d j)))]
  --> ⊢ ∫ (z : Space × Space), K (z.1 - z.2) * ((∑ i ∈ I, c i * ρ i z.1) * ∑ i ∈ J, d i * σ i z.2) ∂volume.prod volume = …
  trans ∫ z, ∑ i ∈ I, c i * ∑ j ∈ J, d j * (K (z.1 - z.2) * (ρ i z.1 * σ j z.2)) ∂volume.prod volume
  --> ⊢ … = ∫ (z : Space × Space), ∑ i ∈ I, c i * ∑ j ∈ J, d j * (K (z.1 - z.2) * (ρ i z.1 * σ j z.2)) ∂volume.prod volume
  · simp only [sum_mul_sum]
    --> ⊢ ∫ (z : Space × Space), K (z.1 - z.2) * ∑ i ∈ I, ∑ j ∈ J, c i * ρ i z.1 * (d j * σ j z.2) ∂volume.prod volume = …
    simp only [mul_sum]
    --> ⊢ ∫ (z : Space × Space), ∑ x ∈ I, ∑ i ∈ J, K (z.1 - z.2) * (c x * ρ x z.1 * (d i * σ i z.2)) ∂volume.prod volume = ∫ (z : Space × Space), ∑ x ∈ I, ∑ i ∈ J, c x * (d i * (K (z.1 - z.2) * (ρ x z.1 * σ i z.2))) ∂volume.prod volume
    exact congrArg _ (funext fun z => sum_congr rfl fun i _ => sum_congr rfl fun j _ => by ring)
  --> ⊢ ∫ (z : Space × Space), ∑ i ∈ I, c i * ∑ j ∈ J, d j * (K (z.1 - z.2) * (ρ i z.1 * σ j z.2)) ∂volume.prod volume = …
  rw [integral_finsetSum _ fun i hi =>
    (integrable_finsetSum _ fun j hj => (int i hi j hj).const_mul _).const_mul _]
  --> ⊢ ∑ i ∈ I, ∫ (a : Space × Space), c i * ∑ i_1 ∈ J, d i_1 * (K (a.1 - a.2) * (ρ i a.1 * σ i_1 a.2)) ∂volume.prod volume = …
  refine sum_congr rfl fun i hi => ?_
  --> i : ι;  hi : i ∈ I
  --> ⊢ … = c i * ∑ x ∈ J, d x * ∫ (x_1 : Space) (y : Space), K (x_1 - y) * (ρ i x_1 * σ x y)
  rw [integral_const_mul, integral_finsetSum _ fun j hj => (int i hi j hj).const_mul _]
  --> ⊢ c i * ∑ i_1 ∈ J, ∫ (a : Space × Space), … ∂volume.prod volume = …
  exact congrArg _ (sum_congr rfl fun j hj => by rw [integral_const_mul, integral_prod _ (int i hi j hj)])

/-- Any interaction, such as a Gaussian or `softCoulomb`, reduces to a potential. -/
theorem hermiteGauss_interaction (hp : 0 < p) (hq : 0 < q) (hK : Weight K) :
    ∫ x, ∫ y, hermiteGauss p l (P - x) * hermiteGauss q m (Q - y) * K (x - y) =
      (-1) ^ (m 0 + m 1 + m 2) * √(π / (p + q)) ^ 3 *
        ∫ x, K (x - Q) * hermiteGauss (p * q / (p + q)) (l + m) (P - x) := by
  have shear : MeasurePreserving (fun z : Space × Space => (z.1, z.1 + Q - z.2)) (volume.prod volume)
      (volume.prod volume) :=
    (MeasurePreserving.id volume).skew_product (g := fun x y => x + Q - y) (by fun_prop)
      (.of_forall fun x => Measure.map_sub_left_eq_self volume _)
  have int := shear.integrable_comp_of_integrable
    (integrable_pair hK (rapid (l := l) (P := P) hp) (rapid (l := m) (P := Q) hq))
  --> int : Integrable ((fun z => K (z.1 - z.2) * (hermiteGauss p l (P - z.1) * hermiteGauss q m (Q - z.2))) ∘ fun z => (z.1, z.1 + Q - z.2)) (volume.prod volume)
  simp only [← mul_comm (K _)]
  --> ⊢ ∫ (x : Space) (y : Space), K (x - y) * (hermiteGauss p l (P - x) * hermiteGauss q m (Q - y)) = …
  conv_lhs => enter [2, x]; rw [← integral_sub_left_eq_self _ volume (x + Q)]
  --> ⊢ ∫ (x : Space) (x_1 : Space), K (x - (x + Q - x_1)) * (hermiteGauss p l (P - x) * hermiteGauss q m (Q - (x + Q - x_1))) = …
  rw [integral_integral_swap (by exact int), ← integral_const_mul]
  --> ⊢ ∫ (y : Space) (x : Space), K (x - (x + Q - y)) * (hermiteGauss p l (P - x) * hermiteGauss q m (Q - (x + Q - y))) = ∫ (a : Space), … * (K (a - Q) * hermiteGauss (p * q / (p + q)) (l + m) (P - a))
  refine congrArg _ (funext fun y => ?_)
  --> y : Space  ⊢ ∫ (x : Space), … = … * (K (y - Q) * hermiteGauss (p * q / (p + q)) (l + m) (P - y))
  simp only [show ∀ x, x - (x + Q - y) = y - Q from fun _ => by abel,
    show ∀ x, Q - (x + Q - y) = y - x from fun _ => by abel, integral_const_mul,
    hermiteGauss_overlap hp hq.le]
  --> ⊢ K (y - Q) * (… * …) = (-1) ^ (m 0 + m 1 + m 2) * √(π / (p + q)) ^ 3 * (K (y - Q) * hermiteGauss (p * q / (p + q)) (l + m) (P - y))
  ring

theorem HermiteGaussian.weight_coulomb : Weight fun x : Space => 1 / ‖x‖ := by
  simpa using Weight.inv_norm (Onto.id (E := Space))

theorem repulsion_sum_sum {ι κ : Type*} {ρ : ι → Space → ℝ} {σ : κ → Space → ℝ} (I : Finset ι)
    (J : Finset κ) (c : ι → ℝ) (d : κ → ℝ) (hρ : ∀ i ∈ I, Rapid (ρ i)) (hσ : ∀ j ∈ J, Rapid (σ j)) :
    ∫ x, ∫ y, (∑ i ∈ I, c i * ρ i x) * (∑ j ∈ J, d j * σ j y) / ‖x - y‖ =
      ∑ i ∈ I, c i * ∑ j ∈ J, d j * ∫ x, ∫ y, ρ i x * σ j y / ‖x - y‖ := by
  simpa only [mul_one_div] using interaction_sum_sum weight_coulomb I J c d hρ hσ

/-- The Coulomb repulsion. -/
theorem hermiteGauss_repulsion (hp : 0 < p) (hq : 0 < q) :
    ∫ x, ∫ y, hermiteGauss p l (P - x) * hermiteGauss q m (Q - y) / ‖x - y‖ =
      2 * π ^ 2 * √(π / (p + q)) / (p * q) *
        ((-1) ^ (m 0 + m 1 + m 2) * hermiteCoulomb 0 (p * q / (p + q)) (l + m) (P - Q)) := by
  simp only [div_eq_mul_one_div (_ * _) ‖_‖]
  --> ⊢ ∫ (x : Space) (y : Space), … * (1 / ‖x - y‖) = …
  rw [hermiteGauss_interaction hp hq weight_coulomb, hermiteGauss_coulomb (by positivity), pow_succ (√_) 2,
    sq_sqrt (by positivity)]
  --> ⊢ (-1) ^ (m 0 + m 1 + m 2) * (π / (p + q) * √(π / (p + q))) * (2 * π / (p * q / (p + q)) * …) = 2 * π ^ 2 * √(π / (p + q)) / (p * q) * ((-1) ^ (m 0 + m 1 + m 2) * hermiteCoulomb 0 (p * q / (p + q)) (l + m) (P - Q))
  field_simp

end QM
end
end

-- Module QM.Gaussian
section
/-! Integrals of Cartesian Gaussians, of any angular momentum and centre. For contracted or spherical ones,
expand with `integral_sum_mul_sum`, `form₁_sum_sum` and `repulsion_sum_sum`. Numerics that copy a right
side's shape equal it by `rfl`, after `simp only [hermiteCoulomb_eq]` or `Finset.prod_range`. -/

noncomputable section
namespace QM
open Real Finset HermiteGaussian
open Numerics (qm_expansion qm_overlap qm_product qm_slopes qm_triple)

namespace Gaussian

variable {a b c p h u v A B C : ℝ} {i j k t : ℕ}

theorem expansion_eq_zero (ht : i + j < t) : qm_expansion i j t h u v = 0 := by
  rw [qm_expansion, if_pos ht]

-- What multiplying by a linear factor does to the coefficients.
def raise (h u : ℝ) (e : ℕ → ℝ) (t : ℕ) : ℝ :=
  (if t = 0 then 0 else h * e (t - 1)) + u * e t + (t + 1) * e (t + 1)

theorem expansion_left : qm_expansion (i + 1) j t h u v = raise h u (qm_expansion i j · h u v) t := by
  by_cases ht : i + 1 + j < t
  --> ht : i + 1 + j < t
  · simp (disch := omega) [raise, expansion_eq_zero]
  --> ht : ¬i + 1 + j < t
  · rw [qm_expansion, if_neg ht]; /-> ⊢ (if i + 1 > 0 then (if t = 0 then 0 else h * qm_expansion (i + 1 - 1) j (t - 1) h u v) + u * qm_expansion (i + 1 - 1) j t h u v + ↑(t + 1) * qm_expansion (i + 1 - 1) j (t + 1) h u v else if j > 0 then (if t = 0 then 0 else h * qm_expansion (i + 1) (j - 1) (t - 1) h u v) + v * qm_expansion (i + 1) (j - 1) t h u v + ↑(t + 1) * qm_expansion (i + 1) (j - 1) (t + 1) h u v else 1) = … -/ simp [raise]

theorem expansion_right : qm_expansion 0 (j + 1) t h u v = raise h v (qm_expansion 0 j · h u v) t := by
  by_cases ht : 0 + (j + 1) < t
  --> ht : 0 + (j + 1) < t
  · simp (disch := omega) [raise, expansion_eq_zero]
  --> ht : ¬0 + (j + 1) < t
  · rw [qm_expansion, if_neg ht]; /-> ⊢ (if 0 > 0 then (if t = 0 then 0 else h * qm_expansion (0 - 1) (j + 1) (t - 1) h u v) + u * qm_expansion (0 - 1) (j + 1) t h u v + ↑(t + 1) * qm_expansion (0 - 1) (j + 1) (t + 1) h u v else if j + 1 > 0 then (if t = 0 then 0 else h * qm_expansion 0 (j + 1 - 1) (t - 1) h u v) + v * qm_expansion 0 (j + 1 - 1) t h u v + ↑(t + 1) * qm_expansion 0 (j + 1 - 1) (t + 1) h u v else 1) = … -/ simp [raise]

theorem sum_raise (hp : p ≠ 0) {n : ℕ} {e : ℕ → ℝ} (he : ∀ t, n < t → e t = 0) (y : ℝ) :
    ∑ t ∈ range (n + 1 + 1), raise (1 / (2 * p)) u e t * D t p y =
      (u - y) * ∑ t ∈ range (n + 1), e t * D t p y := by
  have key (n : ℕ) : ∑ t ∈ range (n + 1), raise (1 / (2 * p)) u e t * D t p y =
      (u - y) * ∑ t ∈ range (n + 1), e t * D t p y - e n * D (n + 1) p y / (2 * p) +
        (n + 1) * e (n + 1) * D n p y := by
    induction n with
    --> he : ∀ (t : ℕ), n < t → e t = 0
    --> ⊢ ∑ t ∈ range (0 + 1), raise (1 / (2 * p)) u e t * D t p y = (u - y) * ∑ t ∈ range (0 + 1), e t * D t p y - e 0 * D (0 + 1) p y / (2 * p) + (↑0 + 1) * e (0 + 1) * D 0 p y
    | zero => simp [raise, D_succ]; field_simp; /-> ⊢ (u * e 0 + e 1) * D 0 p y = D 0 p y * (e 0 * (u - y - -y) + e 1) -/ ring
    | succ n ih =>
      --> ih : ∑ t ∈ range (n + 1), raise (1 / (2 * p)) u e t * D t p y = (u - y) * ∑ t ∈ range (n + 1), e t * D t p y - e n * D (n + 1) p y / (2 * p) + (↑n + 1) * e (n + 1) * D n p y
      --> ⊢ ∑ t ∈ range (n + 1 + 1), raise (1 / (2 * p)) u e t * D t p y = (u - y) * ∑ t ∈ range (n + 1 + 1), e t * D t p y - e (n + 1) * D (n + 1 + 1) p y / (2 * p) + (↑(n + 1) + 1) * e (n + 1 + 1) * D (n + 1) p y
      rw [sum_range_succ, ih, sum_range_succ _ (n + 1), D_succ (n + 1)]
      --> ⊢ (u - y) * ∑ t ∈ range (n + 1), e t * D t p y - e n * D (n + 1) p y / (2 * p) + (↑n + 1) * e (n + 1) * D n p y + raise (1 / (2 * p)) u e (n + 1) * D (n + 1) p y = (u - y) * (∑ x ∈ range (n + 1), e x * D x p y + e (n + 1) * D (n + 1) p y) - e (n + 1) * (-2 * p * (y * D (n + 1) p y + ↑(n + 1) * D (n + 1 - 1) p y)) / (2 * p) + …
      simp [raise]; field_simp; /-> ⊢ ((u - y) * ∑ x ∈ range (n + 1), e x * D x p y) * 2 * p - e n * D (n + 1) p y + 2 * p * (↑n + 1) * e (n + 1) * D n p y + D (n + 1) p y * (e n + u * 2 * p * e (n + 1) + 2 * p * (↑n + 1 + 1) * e (n + 1 + 1)) = 2 * p * ((u - y) * (∑ x ∈ range (n + 1), e x * D x p y + D (n + 1) p y * e (n + 1)) - -(e (n + 1) * (y * D (n + 1) p y + (↑n + 1) * D n p y)) + D (n + 1) p y * (↑n + 1 + 1) * e (n + 1 + 1)) -/ ring
  rw [key, sum_range_succ _ (n + 1), he (n + 1) (by omega), he (n + 1 + 1) (by omega)]
  --> ⊢ (u - y) * (∑ x ∈ range (n + 1), e x * D x p y + 0 * D (n + 1) p y) - 0 * D (n + 1 + 1) p y / (2 * p) + (↑(n + 1) + 1) * 0 * D (n + 1) p y = …
  ring

theorem expand (hp : p ≠ 0) (y : ℝ) :
    ∑ t ∈ range (i + j + 1), qm_expansion i j t (1 / (2 * p)) u v * D t p y =
      (u - y) ^ i * (v - y) ^ j * exp (-p * y ^ 2) := by
  induction i with
  | succ i ih =>
    --> ih : ∑ t ∈ range (i + j + 1), qm_expansion i j t (1 / (2 * p)) u v * D t p y = (u - y) ^ i * (v - y) ^ j * rexp (-p * y ^ 2)
    --> ⊢ ∑ t ∈ range (i + 1 + j + 1), qm_expansion (i + 1) j t (1 / (2 * p)) u v * D t p y = (u - y) ^ (i + 1) * (v - y) ^ j * rexp (-p * y ^ 2)
    simp only [expansion_left]
    --> ⊢ ∑ x ∈ range (i + 1 + j + 1), raise (1 / (2 * p)) u (fun x => qm_expansion i j x (1 / (2 * p)) u v) x * D x p y = …
    rw [add_right_comm i 1 j, sum_raise hp fun _ => expansion_eq_zero, ih]
    --> ⊢ (u - y) * ((u - y) ^ i * (v - y) ^ j * rexp (-p * y ^ 2)) = …
    ring
  | zero =>
    --> ⊢ ∑ t ∈ range (0 + j + 1), qm_expansion 0 j t (1 / (2 * p)) u v * D t p y = (u - y) ^ 0 * (v - y) ^ j * rexp (-p * y ^ 2)
    induction j with
    --> ⊢ ∑ t ∈ range (0 + 0 + 1), qm_expansion 0 0 t (1 / (2 * p)) u v * D t p y = (u - y) ^ 0 * (v - y) ^ 0 * rexp (-p * y ^ 2)
    | zero => rw [sum_range_one, qm_expansion]; simp [D_zero]
    | succ j ih =>
      --> ih : ∑ t ∈ range (0 + j + 1), qm_expansion 0 j t (1 / (2 * p)) u v * D t p y = (u - y) ^ 0 * (v - y) ^ j * rexp (-p * y ^ 2)
      --> ⊢ ∑ t ∈ range (0 + (j + 1) + 1), qm_expansion 0 (j + 1) t (1 / (2 * p)) u v * D t p y = (u - y) ^ 0 * (v - y) ^ (j + 1) * rexp (-p * y ^ 2)
      simp only [expansion_right]
      --> ⊢ ∑ x ∈ range (0 + (j + 1) + 1), raise (1 / (2 * p)) v (fun x => qm_expansion 0 j x (1 / (2 * p)) u v) x * D x p y = …
      rw [← add_assoc, sum_raise hp fun _ => expansion_eq_zero, ih]
      --> ⊢ (v - y) * ((u - y) ^ 0 * (v - y) ^ j * rexp (-p * y ^ 2)) = …
      ring

theorem integral_sum_D (hp : 0 < p) (n : ℕ) (e : ℕ → ℝ) (P : ℝ) :
    ∫ x, ∑ t ∈ range (n + 1), e t * D t p (P - x) = e 0 * √(π / p) := by
  have h (t : ℕ) : ∫ x, D t p (P - x) = √(π / p) * D t 0 P := by
    simpa [D_zero] using integral_D_mul_D hp le_rfl t 0 P 0
  rw [integral_finsetSum _ fun t _ => ((trial_D hp t).integrable.comp_sub_left P).const_mul _]
  --> ⊢ ∑ i ∈ range (n + 1), ∫ (a : ℝ), e i * D i p (P - a) = e 0 * √(π / p)
  simp only [integral_const_mul, h]
  --> ⊢ ∑ x ∈ range (n + 1), e x * (√(π / p) * D x 0 P) = e 0 * √(π / p)
  simp [sum_range_succ', D_succ, D_zero]

def line (a A : ℝ) (i : ℕ) (x : ℝ) : ℝ := (x - A) ^ i * exp (-a * (x - A) ^ 2)

theorem line_mul (hp : a + b ≠ 0) (x : ℝ) : line a A i x * line b B j x =
    ∑ t ∈ range (i + j + 1), qm_product a A i b B j t * D t (a + b) ((a * A + b * B) / (a + b) - x) := by
  simp only [qm_product, mul_assoc, ← mul_sum, expand hp]
  --> ⊢ line a A i x * line b B j x = rexp (-(a * b / (a + b)) * (A - B) ^ 2) * ((b * (B - A) / (a + b) - ((a * A + b * B) / (a + b) - x)) ^ i * ((a * (A - B) / (a + b) - ((a * A + b * B) / (a + b) - x)) ^ j * rexp (-(a + b) * ((a * A + b * B) / (a + b) - x) ^ 2)))
  rw [line, line, mul_mul_mul_comm, ← mul_assoc (_ ^ i) _ (exp _), mul_left_comm (exp _), ← exp_add,
    ← exp_add]
  --> ⊢ (x - A) ^ i * (x - B) ^ j * rexp (-a * (x - A) ^ 2 + -b * (x - B) ^ 2) = … * … * rexp (-(a * b / (a + b)) * (A - B) ^ 2 + -(a + b) * ((a * A + b * B) / (a + b) - x) ^ 2)
  congr 2 <;> [congr 1; congr 1; skip] <;> field_simp <;> ring

theorem integrable_line_mul (hp : 0 < a + b) : Integrable fun x => line a A i x * line b B j x := by
  simp only [line_mul hp.ne']
  --> ⊢ Integrable (fun x => ∑ t ∈ range (i + j + 1), qm_product a A i b B j t * D t (a + b) ((a * A + b * B) / (a + b) - x)) volume
  exact integrable_finsetSum _ fun t _ => ((trial_D hp t).integrable.comp_sub_left _).const_mul _

theorem line_overlap (hp : 0 < a + b) : ∫ x, line a A i x * line b B j x = qm_overlap a A i b B j := by
  simp only [line_mul hp.ne', integral_sum_D hp, qm_overlap]

def line' (a A : ℝ) (i : ℕ) (x : ℝ) : ℝ := i * line a A (i - 1) x - 2 * a * line a A (i + 1) x

theorem hasDerivAt_line (x : ℝ) : HasDerivAt (line a A i) (line' a A i x) x :=
  have h := (hasDerivAt_id' x).sub_const A
  ((h.fun_pow i).mul ((h.fun_pow 2).const_mul (-a)).exp).congr_deriv (by simp [line', line]; /-> ⊢ ↑i * (x - A) ^ (i - 1) * rexp (-(a * (x - A) ^ 2)) + -((x - A) ^ i * (rexp (-(a * (x - A) ^ 2)) * (a * (2 * (x - A))))) = ↑i * ((x - A) ^ (i - 1) * rexp (-(a * (x - A) ^ 2))) - 2 * a * ((x - A) ^ (i + 1) * rexp (-(a * (x - A) ^ 2))) -/ ring)

theorem line_slopes (hp : 0 < a + b) : ∫ x, line' a A i x * line' b B j x = qm_slopes a A i b B j := by
  have int (i j : ℕ) (c : ℝ) := (integrable_line_mul (A := A) (B := B) (i := i) (j := j) hp).const_mul c
  --> int : ∀ (i j : ℕ) (c : ℝ), Integrable (fun x => c * (line a A i x * line b B j x)) volume
  simp only [qm_slopes, ← line_overlap hp, ← integral_const_mul, ← integral_sub (int _ _ _) (int _ _ _)]
  --> ⊢ … = (∫ (a_1 : ℝ), ↑i * (↑j * (line a A (i - 1) a_1 * line b B (j - 1) a_1) - 2 * b * (line a A (i - 1) a_1 * line b B (j + 1) a_1))) - ∫ (a_1 : ℝ), 2 * a * (↑j * (line a A (i + 1) a_1 * line b B (j - 1) a_1) - 2 * b * (line a A (i + 1) a_1 * line b B (j + 1) a_1))
  rw [← integral_sub (((int _ _ _).sub' (int _ _ _)).const_mul _)
    (((int _ _ _).sub' (int _ _ _)).const_mul _)]
  --> ⊢ … = ∫ (a_1 : ℝ), … - …
  simp only [line']
  --> ⊢ ∫ (x : ℝ), (↑i * line a A (i - 1) x - 2 * a * line a A (i + 1) x) * (↑j * line b B (j - 1) x - 2 * b * line b B (j + 1) x) = …
  congr! 2
  --> ⊢ (↑i * line a A (i - 1) x✝ - 2 * a * line a A (i + 1) x✝) * (↑j * line b B (j - 1) x✝ - 2 * b * line b B (j + 1) x✝) = ↑i * (↑j * (line a A (i - 1) x✝ * line b B (j - 1) x✝) - 2 * b * (line a A (i - 1) x✝ * line b B (j + 1) x✝)) - 2 * a * (↑j * (line a A (i + 1) x✝ * line b B (j - 1) x✝) - 2 * b * (line a A (i + 1) x✝ * line b B (j + 1) x✝))
  ring

theorem line_triple (hp : 0 < a + b + c) :
    ∫ x, line c C k x * (line a A i x * line b B j x) = qm_triple a A i b B j c C k := by
  unfold qm_triple
  --> ⊢ … = have p := a + b + c; have P := (a * A + b * B + c * C) / p; have K := rexp (-(a * b * (A - B) ^ 2 + a * c * (A - C) ^ 2 + b * c * (B - C) ^ 2) / p); K * √(π / p) * ∑ n ∈ range (k + 1), ↑(k.choose n) * (B - C) ^ (k - n) * qm_expansion i (j + n) 0 (1 / (2 * p)) (P - A) (P - B)
  extract_lets p P K
  --> p P K : ℝ
  --> ⊢ ∫ (x : ℝ), line c C k x * (line a A i x * line b B j x) = K * √(π / p) * ∑ n ∈ range (k + 1), ↑(k.choose n) * (B - C) ^ (k - n) * qm_expansion i (j + n) 0 (1 / (2 * p)) (P - A) (P - B)
  have h (x : ℝ) : line c C k x * (line a A i x * line b B j x) =
      ∑ n ∈ range (k + 1), K * k.choose n * (B - C) ^ (k - n) * ∑ t ∈ range (i + (j + n) + 1),
        qm_expansion i (j + n) t (1 / (2 * p)) (P - A) (P - B) * D t p (P - x) := by
    have e : exp (-c * (x - C) ^ 2) * exp (-a * (x - A) ^ 2) * exp (-b * (x - B) ^ 2) =
        K * exp (-p * (P - x) ^ 2) := by
      simp only [K, P, p, ← exp_add]; congr 1; field_simp; /-> ⊢ (-(c * (x - C) ^ 2) + -(a * (x - A) ^ 2) + -(b * (x - B) ^ 2)) * (a + b + c) = -(a * (b * (A - B) ^ 2 + c * (A - C) ^ 2) + c * b * (B - C) ^ 2) + -(a * A + b * B + c * C - x * (a + b + c)) ^ 2 -/ ring
    simp only [expand (p := p) hp.ne', line, sub_sub_sub_cancel_left]
    --> ⊢ (x - C) ^ k * rexp (-c * (x - C) ^ 2) * ((x - A) ^ i * rexp (-a * (x - A) ^ 2) * ((x - B) ^ j * rexp (-b * (x - B) ^ 2))) = ∑ x_1 ∈ range (k + 1), K * ↑(k.choose x_1) * (B - C) ^ (k - x_1) * ((x - A) ^ i * (x - B) ^ (j + x_1) * rexp (-p * (P - x) ^ 2))
    rw [show (x - C) ^ k = (x - B + (B - C)) ^ k by ring, add_pow, sum_mul, sum_mul]
    --> ⊢ ∑ i_1 ∈ range (k + 1), (x - B) ^ i_1 * (B - C) ^ (k - i_1) * ↑(k.choose i_1) * rexp (-c * (x - C) ^ 2) * … = …
    refine sum_congr rfl fun n _ => ?_
    --> n : ℕ;  x✝ : n ∈ range (k + 1)
    --> ⊢ (x - B) ^ n * (B - C) ^ (k - n) * ↑(k.choose n) * rexp (-c * (x - C) ^ 2) * … = K * ↑(k.choose n) * (B - C) ^ (k - n) * ((x - A) ^ i * (x - B) ^ (j + n) * rexp (-p * (P - x) ^ 2))
    linear_combination k.choose n * (B - C) ^ (k - n) * (x - A) ^ i * (x - B) ^ (j + n) * e
  simp only [h]
  --> ⊢ ∫ (x : ℝ), ∑ n ∈ range (k + 1), K * ↑(k.choose n) * (B - C) ^ (k - n) * ∑ t ∈ range (i + (j + n) + 1), qm_expansion i (j + n) t (1 / (2 * p)) (P - A) (P - B) * D t p (P - x) = …
  rw [integral_finsetSum _ fun n _ => (integrable_finsetSum _ fun t _ =>
    ((trial_D (p := p) hp t).integrable.comp_sub_left _).const_mul _).const_mul _, mul_sum]
  --> ⊢ ∑ i_1 ∈ range (k + 1), ∫ (a : ℝ), K * ↑(k.choose i_1) * (B - C) ^ (k - i_1) * ∑ i_2 ∈ range (i + (j + i_1) + 1), qm_expansion i (j + i_1) i_2 (1 / (2 * p)) (P - A) (P - B) * D i_2 p (P - a) = ∑ i_1 ∈ range (k + 1), K * √(π / p) * (↑(k.choose i_1) * (B - C) ^ (k - i_1) * qm_expansion i (j + i_1) 0 (1 / (2 * p)) (P - A) (P - B))
  exact sum_congr rfl fun n _ => by rw [integral_const_mul, integral_sum_D hp]; /-> n : ℕ;  x✝ : n ∈ range (k + 1)  ⊢ K * ↑(k.choose n) * (B - C) ^ (k - n) * (qm_expansion i (j + n) 0 (1 / (2 * p)) (P - A) (P - B) * √(π / (a + b + c))) = K * √(π / p) * (↑(k.choose n) * (B - C) ^ (k - n) * qm_expansion i (j + n) 0 (1 / (2 * p)) (P - A) (P - B)) -/ ring

end Gaussian
open Gaussian

/-- For `0 < a`, `fun_prop` shows that it is smooth, and that it, its `pd` and its `lap` are `Trial`. -/
def gto (a : ℝ) (A : Space) (l : Fin 3 → ℕ) (x : Space) : ℝ :=
  (∏ k, (x k - A k) ^ l k) * exp (-a * ‖x - A‖ ^ 2)

variable {a b c d μ : ℝ} {A B C D x : Space} {l m n o : Fin 3 → ℕ} {V : Space → ℝ}

theorem gto_eq_prod : gto a A l = fun x => ∏ k, line a (A k) (l k) (x k) := by
  ext x
  --> x : Space  ⊢ gto a A l x = ∏ k, line a (A.ofLp k) (l k) (x.ofLp k)
  simp only [gto, line, exp_norm_sq, prod_mul_distrib, PiLp.sub_apply]

@[fun_prop]
theorem trial_gto (ha : 0 < a) : Trial (gto a A l) :=
  (Trial.gaussian (Proper.id.sub_const A) ha).tempered_mul
    (Tempered.prod _ fun k _ => ((Tempered.id.coord k).sub (.const _)).pow _)

@[fun_prop]
theorem tempered_gto (ha : 0 ≤ a) : Tempered (gto a A l) :=
  (Tempered.prod _ fun k _ => ((Tempered.id.coord k).sub (.const _)).pow _).mul
    ((Tempered.id.sub (.const A)).gaussian ha)

@[fun_prop]
theorem rapid_gto (ha : 0 < a) : Rapid (gto a A l) := (trial_gto ha).rapid

@[fun_prop]
theorem contDiff_gto {r : WithTop ℕ∞} : ContDiff ℝ r (gto a A l) := by
  simp only [gto_eq_prod, line, Fin.prod_univ_three]
  --> ⊢ ContDiff ℝ r fun x => (x.ofLp 0 - A.ofLp 0) ^ l 0 * rexp (-a * (x.ofLp 0 - A.ofLp 0) ^ 2) * ((x.ofLp 1 - A.ofLp 1) ^ l 1 * rexp (-a * (x.ofLp 1 - A.ofLp 1) ^ 2)) * ((x.ofLp 2 - A.ofLp 2) ^ l 2 * rexp (-a * (x.ofLp 2 - A.ofLp 2) ^ 2))
  fun_prop

@[fun_prop]
theorem differentiable_gto : Differentiable ℝ (gto a A l) :=
  (contDiff_gto (r := 1)).differentiable one_ne_zero

@[fun_prop]
theorem continuous_gto : Continuous (gto a A l) := differentiable_gto.continuous

theorem Gaussian.pd_eq_prod (k : Fin 3) : pd (unit k) (gto a A l) x =
    ∏ j, if j = k then line' a (A j) (l j) (x j) else line a (A j) (l j) (x j) := by
  rw [gto_eq_prod, pd_prod_coord fun _ => hasDerivAt_line]

/-- The derivative. -/
theorem pd_gto (k : Fin 3) : pd (unit k) (gto a A l) = fun x =>
    l k * gto a A (Function.update l k (l k - 1)) x - 2 * a * gto a A (Function.update l k (l k + 1)) x := by
  ext x
  --> x : Space  ⊢ pd (unit k) (gto a A l) x = …
  rw [pd_eq_prod]
  --> ⊢ (∏ j, if j = k then line' a (A.ofLp j) (l j) (x.ofLp j) else line a (A.ofLp j) (l j) (x.ofLp j)) = …
  simp only [gto_eq_prod, line', Fin.prod_univ_three]
  fin_cases k <;> simp <;> ring

/-- The Laplacian. -/
theorem lap_gto : lap (gto a A l) = fun x =>
    ∑ k, (l k * (l k - 1 : ℝ) * gto a A (Function.update l k (l k - 2)) x -
      2 * a * (2 * l k + 1) * gto a A l x + 4 * a ^ 2 * gto a A (Function.update l k (l k + 2)) x) := by
  ext x
  --> x : Space  ⊢ lap (gto a A l) x = …
  refine sum_congr rfl fun k _ => ?_
  --> k : Fin 3;  x✝ : k ∈ univ  ⊢ pd (unit k) (pd (unit k) (gto a A l)) x = … + …
  rw [pd_gto, pd_sub (by fun_prop) (by fun_prop), pd_const_mul, pd_const_mul, pd_gto, pd_gto,
    show gto a A l = gto a A (Function.update l k (l k)) by simp]
  simp only [Function.update_self, Function.update_idem]
  --> ⊢ ↑(l k) * (↑(l k - 1) * gto a A (Function.update l k (l k - 1 - 1)) x - 2 * a * gto a A (Function.update l k (l k - 1 + 1)) x) - 2 * a * (↑(l k + 1) * gto a A (Function.update l k (l k + 1 - 1)) x - 2 * a * gto a A (Function.update l k (l k + 1 + 1)) x) = … - 2 * a * (2 * ↑(l k) + 1) * gto a A (Function.update l k (l k)) x + …
  rcases l k with _ | i <;> simp <;> ring

@[fun_prop]
theorem trial_pd_gto (ha : 0 < a) (k : Fin 3) : Trial (pd (unit k) (gto a A l)) := by
  rw [pd_gto]
  --> ⊢ Trial fun x => ↑(l k) * gto a A (Function.update l k (l k - 1)) x - 2 * a * gto a A (Function.update l k (l k + 1)) x
  exact ((trial_gto ha).const_mul _).sub ((trial_gto ha).const_mul _)

@[fun_prop]
theorem trial_lap_gto (ha : 0 < a) : Trial (lap (gto a A l)) := by
  rw [lap_gto]
  --> ⊢ Trial fun x => ∑ k, (↑(l k) * (↑(l k) - 1) * gto a A (Function.update l k (l k - 2)) x - 2 * a * (2 * ↑(l k) + 1) * gto a A l x + 4 * a ^ 2 * gto a A (Function.update l k (l k + 2)) x)
  exact Trial.sum _ fun k _ =>
    (((trial_gto ha).const_mul _).sub ((trial_gto ha).const_mul _)).add ((trial_gto ha).const_mul _)

/-- The overlap. -/
theorem gto_overlap (hp : 0 < a + b) :
    ∫ x, gto a A l x * gto b B m x = ∏ k, qm_overlap a (A k) (l k) b (B k) (m k) := by
  simp only [← line_overlap hp, ← integral_prod_coord, gto_eq_prod, prod_mul_distrib]

/-- Moments (`c = 0`), Gaussian potentials (`n = 0`), or both. -/
theorem gto_triple (hp : 0 < a + b + c) : ∫ x, gto c C n x * (gto a A l x * gto b B m x) =
    ∏ k, qm_triple a (A k) (l k) b (B k) (m k) c (C k) (n k) := by
  simp only [← line_triple hp, ← integral_prod_coord, gto_eq_prod, prod_mul_distrib]

/-- Twice the kinetic energy along an axis, as it occurs in `form₁_eq`. -/
theorem gto_slopes (hp : 0 < a + b) (k : Fin 3) :
    ∫ x, pd (unit k) (gto a A l) x * pd (unit k) (gto b B m) x = ∏ j,
      if j = k then qm_slopes a (A j) (l j) b (B j) (m j) else qm_overlap a (A j) (l j) b (B j) (m j) := by
  simp only [pd_eq_prod, ← prod_mul_distrib, ite_mul_ite]
  --> ⊢ (∫ (x : Space), ∏ x_1, if x_1 = k then line' a (A.ofLp x_1) (l x_1) (x.ofLp x_1) * line' b (B.ofLp x_1) (m x_1) (x.ofLp x_1) else line a (A.ofLp x_1) (l x_1) (x.ofLp x_1) * line b (B.ofLp x_1) (m x_1) (x.ofLp x_1)) = ∏ x, if x = k then qm_slopes a (A.ofLp x) (l x) b (B.ofLp x) (m x) else qm_overlap a (A.ofLp x) (l x) b (B.ofLp x) (m x)
  rw [integral_prod_coord fun j x => if j = k then line' a (A j) (l j) x * line' b (B j) (m j) x
    else line a (A j) (l j) x * line b (B j) (m j) x]
  --> ⊢ (∏ k_1, ∫ (x : ℝ), if k_1 = k then line' a (A.ofLp k_1) (l k_1) x * line' b (B.ofLp k_1) (m k_1) x else line a (A.ofLp k_1) (l k_1) x * line b (B.ofLp k_1) (m k_1) x) = …
  exact prod_congr rfl fun j _ => by split_ifs <;> [exact line_slopes hp; exact line_overlap hp]

/-- The centre of a product. -/
def productCentre (a : ℝ) (A : Space) (b : ℝ) (B : Space) : Space :=
  .toLp 2 fun k => (a * A k + b * B k) / (a + b)

/-- The sum of `F` over the Hermite Gaussians in a product. -/
def hermiteSum (a : ℝ) (A : Space) (l : Fin 3 → ℕ) (b : ℝ) (B : Space) (m : Fin 3 → ℕ)
    (F : (Fin 3 → ℕ) → ℝ) : ℝ :=
  ∑ t ∈ range (l 0 + m 0 + 1), qm_product a (A 0) (l 0) b (B 0) (m 0) t *
  ∑ u ∈ range (l 1 + m 1 + 1), qm_product a (A 1) (l 1) b (B 1) (m 1) u *
  ∑ v ∈ range (l 2 + m 2 + 1), qm_product a (A 2) (l 2) b (B 2) (m 2) v * F ![t, u, v]

/-- Longer ranges give the same sum. -/
theorem qm_product_eq_zero {A B : ℝ} {i j t : ℕ} (h : i + j < t) : qm_product a A i b B j t = 0 := by
  simp only [qm_product, expansion_eq_zero h, mul_zero]

theorem Gaussian.flatten (a A l b B m) : ∃ (I : Finset (ℕ × ℕ × ℕ)) (e : ℕ × ℕ × ℕ → ℝ),
    ∀ F, hermiteSum a A l b B m F = ∑ i ∈ I, e i * F ![i.1, i.2.1, i.2.2] :=
  ⟨_, _, fun F => by simp only [hermiteSum, mul_sum, ← mul_assoc, ← sum_product']; /-> ⊢ ∑ x ∈ range (l 0 + m 0 + 1) ×ˢ range (l 1 + m 1 + 1) ×ˢ range (l 2 + m 2 + 1), qm_product a (A.ofLp 0) (l 0) b (B.ofLp 0) (m 0) x.1 * qm_product a (A.ofLp 1) (l 1) b (B.ofLp 1) (m 1) x.2.1 * qm_product a (A.ofLp 2) (l 2) b (B.ofLp 2) (m 2) x.2.2 * F ![x.1, x.2.1, x.2.2] = ∑ i ∈ ?m.47, ?m.50 i * F ![i.1, i.2.1, i.2.2] -/ rfl⟩

theorem hermiteSum_const_mul (F : (Fin 3 → ℕ) → ℝ) :
    hermiteSum a A l b B m (fun t => c * F t) = c * hermiteSum a A l b B m F := by
  obtain ⟨I, e, h⟩ := flatten a A l b B m
  --> I : Finset (ℕ × ℕ × ℕ);  e : ℕ × ℕ × ℕ → ℝ
  --> h : ∀ (F : (Fin 3 → ℕ) → ℝ), hermiteSum a A l b B m F = ∑ i ∈ I, e i * F ![i.1, i.2.1, i.2.2]
  simp only [h, mul_sum, mul_left_comm c]

/-- A product is a sum of Hermite Gaussians. -/
theorem gto_mul (hp : 0 < a + b) : gto a A l x * gto b B m x =
    hermiteSum a A l b B m fun t => hermiteGauss (a + b) t (productCentre a A b B - x) := by
  simp only [gto_eq_prod, ← prod_mul_distrib, hermiteGauss_eq_prod, hermiteSum, line_mul hp.ne']
  simp only [Fin.prod_univ_three]
  rw [mul_assoc]
  simp only [sum_mul]
  simp only [mul_sum]
  refine sum_congr rfl fun i _ => sum_congr rfl fun j _ => sum_congr rfl fun k _ => ?_
  --> i : ℕ;  x✝² : i ∈ range (l 0 + m 0 + 1);  j : ℕ;  x✝¹ : j ∈ range (l 1 + m 1 + 1);  k : ℕ
  --> x✝ : k ∈ range (l 2 + m 2 + 1)  ⊢ (long)
  simp only [productCentre, PiLp.sub_apply, Matrix.cons_val]
  ring

/-- Any potential. -/
theorem gto_potential (hp : 0 < a + b) (hV : Weight V) : ∫ x, V x * (gto a A l x * gto b B m x) =
    hermiteSum a A l b B m fun t => ∫ x, V x * hermiteGauss (a + b) t (productCentre a A b B - x) := by
  obtain ⟨I, e, h⟩ := flatten a A l b B m
  --> I : Finset (ℕ × ℕ × ℕ);  e : ℕ × ℕ × ℕ → ℝ
  --> h : ∀ (F : (Fin 3 → ℕ) → ℝ), hermiteSum a A l b B m F = ∑ i ∈ I, e i * F ![i.1, i.2.1, i.2.2]
  simp only [gto_mul hp, h, mul_sum, mul_left_comm (V _), ← integral_const_mul]
  --> ⊢ ∫ (x : Space), ∑ x_1 ∈ I, e x_1 * (V x * hermiteGauss (a + b) ![x_1.1, x_1.2.1, x_1.2.2] (productCentre a A b B - x)) = ∑ x ∈ I, ∫ (a_1 : Space), e x * (V a_1 * hermiteGauss (a + b) ![x.1, x.2.1, x.2.2] (productCentre a A b B - a_1))
  exact integral_finsetSum _ fun i _ => (hV.mul_rapid (rapid hp)).integrable.const_mul _

/-- The potential of a nucleus. -/
theorem gto_coulomb (hp : 0 < a + b) : ∫ x, 1 / ‖x - C‖ * (gto a A l x * gto b B m x) =
    2 * π / (a + b) *
      hermiteSum a A l b B m fun t => hermiteCoulomb 0 (a + b) t (productCentre a A b B - C) := by
  simp only [gto_potential hp (weight_coulomb.comp (Onto.id.sub_const C)), hermiteGauss_coulomb hp,
    hermiteSum_const_mul]

/-- Any interaction. Continue with `hermiteGauss_interaction`. -/
theorem gto_interaction (hp : 0 < a + b) (hq : 0 < c + d) (hV : Weight V) :
    ∫ x, ∫ y, gto a A l x * gto b B m x * (gto c C n y * gto d D o y) * V (x - y) =
      hermiteSum a A l b B m fun t => hermiteSum c C n d D o fun s => ∫ x, ∫ y,
        hermiteGauss (a + b) t (productCentre a A b B - x) *
          hermiteGauss (c + d) s (productCentre c C d D - y) * V (x - y) := by
  obtain ⟨I, e, h⟩ := flatten a A l b B m
  --> I : Finset (ℕ × ℕ × ℕ);  e : ℕ × ℕ × ℕ → ℝ
  --> h : ∀ (F : (Fin 3 → ℕ) → ℝ), hermiteSum a A l b B m F = ∑ i ∈ I, e i * F ![i.1, i.2.1, i.2.2]
  obtain ⟨J, f, h'⟩ := flatten c C n d D o
  --> J : Finset (ℕ × ℕ × ℕ);  f : ℕ × ℕ × ℕ → ℝ
  --> h' : ∀ (F : (Fin 3 → ℕ) → ℝ), hermiteSum c C n d D o F = ∑ i ∈ J, f i * F ![i.1, i.2.1, i.2.2]
  simp only [gto_mul hp, gto_mul hq, h, h']
  exact interaction_sum_sum hV I J e f (fun _ _ => rapid hp) fun _ _ => rapid hq

/-- The repulsion of two electrons. -/
theorem gto_repulsion (hp : 0 < a + b) (hq : 0 < c + d) :
    ∫ x, ∫ y, gto a A l x * gto b B m x * (gto c C n y * gto d D o y) / ‖x - y‖ =
      2 * π ^ 2 * √(π / (a + b + (c + d))) / ((a + b) * (c + d)) *
        hermiteSum a A l b B m fun t => hermiteSum c C n d D o fun s => (-1) ^ (s 0 + s 1 + s 2) *
          hermiteCoulomb 0 ((a + b) * (c + d) / (a + b + (c + d))) (t + s)
            (productCentre a A b B - productCentre c C d D) := by
  simpa only [mul_one_div, hermiteGauss_repulsion hp hq, hermiteSum_const_mul] using
    gto_interaction hp hq weight_coulomb

-- Left out here: 823 repetitive declarations (Converges, Approximates, converges, …, ze).
end QM
namespace BH
open QM Real Finset QM.HermiteGaussian QM.Gaussian Numerics ComplexConjugate
def mo (a b : ℕ) (z : ℂ) : ℂ := z ^ a * conj z ^ b
def ga (p : ℝ) (z : ℂ) : ℝ := exp (-p * (z.re^2+z.im^2))
def pl (p : ℝ) (a b : ℕ) (z : ℂ) : ℂ := mo a b z * ga p z
lemma ga_eq (p z) : ga p z = exp (-p * ‖z‖^2) := by rw [ga, Complex.sq_norm, Complex.normSq_apply]; /-> ⊢ rexp (-p * (z.re ^ 2 + z.im ^ 2)) = rexp (-p * (z.re * z.re + z.im * z.im)) -/ ring_nf
lemma ga_mul (p q z) : ga (p+q) z = ga p z * ga q z := by simp only [ga, ← exp_add]; /-> ⊢ rexp (-(p + q) * (z.re ^ 2 + z.im ^ 2)) = rexp (-p * (z.re ^ 2 + z.im ^ 2) + -q * (z.re ^ 2 + z.im ^ 2)) -/ ring_nf
lemma pl_mul (p q a b c d z) : pl p a b z * pl q c d z = pl (p+q) (a+c) (b+d) z := by
  simp only [pl, mo, ga_mul]; push_cast; /-> ⊢ z ^ a * (starRingEnd ℂ) z ^ b * ↑(ga p z) * (z ^ c * (starRingEnd ℂ) z ^ d * ↑(ga q z)) = z ^ (a + c) * (starRingEnd ℂ) z ^ (b + d) * (↑(ga p z) * ↑(ga q z)) -/ ring
lemma pl_conj (p a b z) : conj (pl p a b z) = pl p b a z := by
  simp [pl, mo, mul_comm]
lemma split (F : ℂ → ℂ) (G : ℝ → ℝ) : ∫ x : Space, F (ze x) * G (x 2) = (∫ z, F z) * (∫ t, G t : ℝ) := by
  rw [← integral_complex_ofReal, mul_comm, ← (Complex.volume_preserving_equiv_pi.symm).integral_comp' F, ← integral_prod_mul,
    ← (PiLp.volume_preserving_toLp (Fin 3)).integral_comp (MeasurableEquiv.toLp 2 _).measurableEmbedding,
    ← Measure.volume_eq_prod, ← (volume_preserving_piFinSuccAbove (fun _ : Fin 3 => ℝ) 2).integral_comp']
  --> ⊢ ∫ (x : Fin 3 → ℝ), F (ze (WithLp.toLp 2 x)) * ↑(G ((WithLp.toLp 2 x).ofLp 2)) ∂volume = ∫ (x : Fin (2 + 1) → ℝ), ↑(G ((MeasurableEquiv.piFinSuccAbove (fun x => ℝ) 2) x).1) * F (Complex.measurableEquivPi.symm ((MeasurableEquiv.piFinSuccAbove (fun x => ℝ) 2) x).2) ∂volume
  congr 1; ext x; rw [mul_comm]; congr 2
  --> x : Fin 3 → ℝ
  --> ⊢ ze (WithLp.toLp 2 x) = Complex.measurableEquivPi.symm ((MeasurableEquiv.piFinSuccAbove (fun x => ℝ) 2) x).2
  apply Complex.ext <;> simp [ze] <;> rfl
variable {p q g : ℝ}
lemma radial (hp : 0<p) (n : ℕ) : ∫ z : ℂ, ‖z‖^n * ga p z = π * p ^ (-((n:ℝ)+2)/2) * Gamma ((n+2)/2) := by
  have := Complex.integral_rpow_mul_exp_neg_mul_rpow (p := 2) (q := n) (by norm_num) (by linarith [n.cast_nonneg (α := ℝ)]) hp
  --> this : ∫ (x : ℂ), ‖x‖ ^ ↑n * rexp (-p * ‖x‖ ^ 2) = 2 * π / 2 * p ^ (-(↑n + 2) / 2) * Gamma ((↑n + 2) / 2)
  simpa [ga_eq] using this
lemma pl_int (hp : 0<p) (a b) : Integrable (pl p a b) := by
  refine (Integrable.of_integral_ne_zero (f := fun z : ℂ => ‖z‖^(a+b) * ga p z) (by rw [radial hp]; positivity)).mono' (Continuous.aestronglyMeasurable (by unfold pl mo ga; fun_prop)) (.of_forall fun z => ?_)
  --> z : ℂ  ⊢ ‖pl p a b z‖ ≤ ‖z‖ ^ (a + b) * ga p z
  have : 0 < ga p z := exp_pos _
  simp [pl, mo, pow_add, abs_of_pos this]
def pv (p : ℝ) (a b : ℕ) : ℝ := if a = b then π * a.factorial / p^(a+1) else 0
lemma pl_val (hp : 0<p) (a b) : ∫ z, pl p a b z = pv p a b := by
  unfold pv; split_ifs with h
  --> h : a = b  ⊢ ∫ (z : ℂ), pl p a b z = ↑(π * ↑a.factorial / p ^ (a + 1))
  · subst h
    --> ⊢ ∫ (z : ℂ), pl p a a z = ↑(π * ↑a.factorial / p ^ (a + 1))
    have this (z) : pl p a a z = (‖z‖^(2*a) * ga p z : ℝ) := by
      simp [pl, mo, ← mul_pow, Complex.mul_conj', pow_mul]
    simp only [this]; rw [integral_complex_ofReal, radial hp, neg_div, show (((2*a:ℕ):ℝ)+2)/2 = a+1 by push_cast; ring, Gamma_nat_eq_factorial, rpow_neg hp.le, ← Nat.cast_add_one, rpow_natCast]
    --> ⊢ ↑(π * (p ^ (a + 1))⁻¹ * ↑a.factorial) = ↑(π * ↑a.factorial / p ^ (a + 1))
    congr 1; /-> ⊢ π * (p ^ (a + 1))⁻¹ * ↑a.factorial = π * ↑a.factorial / p ^ (a + 1) -/ ring
  --> h : ¬a = b  ⊢ ∫ (z : ℂ), pl p a b z = ↑0
  · let u := Circle.exp (π/((a:ℝ)-b))
    have h0 : (a:ℂ)-b ≠ 0 := sub_ne_zero.2 (by exact_mod_cast h)
    have hu : mo a b u = -1 := by
      simp only [mo, u, Circle.coe_exp, ← Complex.exp_conj, ← Complex.exp_nat_mul, ← Complex.exp_add, map_mul, Complex.conj_ofReal, Complex.conj_I]
      --> ⊢ Complex.exp (↑a * (↑(π / (↑a - ↑b)) * Complex.I) + ↑b * (↑(π / (↑a - ↑b)) * -Complex.I)) = -1
      rw [← Complex.exp_pi_mul_I]; congr 1; push_cast; field_simp; /-> ⊢ ↑a + -↑b = ↑a - ↑b -/ ring
    have h1 := (rotation u).measurePreserving.integral_comp (rotation u).toHomeomorph.measurableEmbedding (pl p a b)
    --> h1 : ∫ (x : ℂ), pl p a b ((rotation u) x) ∂volume = ∫ (y : ℂ), pl p a b y ∂volume
    have this (z) : pl p a b (rotation u z) = - pl p a b z := by
      rw [← neg_one_mul, ← hu]; simp only [pl, ga_eq, LinearIsometryEquiv.norm_map]; simp only [mo, rotation_apply, map_mul]; /-> ⊢ (↑u * z) ^ a * ((starRingEnd ℂ) ↑u * (starRingEnd ℂ) z) ^ b * ↑(rexp (-p * ‖z‖ ^ 2)) = ↑u ^ a * (starRingEnd ℂ) ↑u ^ b * (z ^ a * (starRingEnd ℂ) z ^ b * ↑(rexp (-p * ‖z‖ ^ 2))) -/ ring
    simp only [this, integral_neg] at h1
    --> h1 : -∫ (a_1 : ℂ), pl p a b a_1 ∂volume = ∫ (a_1 : ℂ), pl p a b a_1 ∂volume
    push_cast; /-> ⊢ ∫ (z : ℂ), pl p a b z = 0 -/ linear_combination -h1/2
lemma pl_sum {ι} (hp : 0<p) (s : Finset ι) (c : ι → ℂ) (a b : ι → ℕ) : ∫ z, ∑ i ∈ s, c i * pl p (a i) (b i) z = ∑ i ∈ s, c i * pv p (a i) (b i) := by
  rw [integral_finsetSum _ fun i _ => (pl_int hp _ _).const_mul _]; /-> ⊢ ∑ i ∈ s, ∫ (a_1 : ℂ), c i * pl p (a i) (b i) a_1 = ∑ i ∈ s, c i * ↑(pv p (a i) (b i)) -/ simp only [integral_const_mul, pl_val hp]
def xy (p q g : ℝ) (a b c d : ℕ) : ℝ := ∑ t ∈ range (min c d+1), (c.choose t * d.choose t * (g/(q+g))^((c-t)+(d-t)) * pv (q+g) t t) * pv (p+q*g/(q+g)) (a+(c-t)) (b+(d-t))
lemma xy_zero {a b c d} (h : a+c ≠ b+d) : xy p q g a b c d = 0 :=
  sum_eq_zero fun t ht => mul_eq_zero_of_right _ (if_neg (by simp only [mem_range] at ht; /-> ht : t < min c d + 1  ⊢ ¬a + (c - t) = b + (d - t) -/ omega))
lemma xy_val (hp : 0<p) (hq : 0<q) (hg : 0≤g) (a b c d) : ∫ z, ∫ w, pl p a b z * pl q c d w * ga g (z-w) = xy p q g a b c d := by
  have hQ : 0<q+g := by positivity
  have h0 := hQ.ne'
  --> h0 : q + g ≠ 0
  have this (z) : ∫ w, pl p a b z * pl q c d w * ga g (z-w) = ∑ t ∈ range (min c d+1), (c.choose t * d.choose t * (g/(q+g))^((c-t)+(d-t)) * pv (q+g) t t : ℝ) * pl (p+q*g/(q+g)) (a+(c-t)) (b+(d-t)) z := by
    have e (w : ℂ) : ga p z * ga q (w+(g/(q+g):ℝ)*z) * ga g (z-(w+(g/(q+g):ℝ)*z)) = ga (p+q*g/(q+g)) z * ga (q+g) w := by
      simp only [ga, ← exp_add, Complex.add_re, Complex.add_im, Complex.sub_re, Complex.sub_im, Complex.re_ofReal_mul, Complex.im_ofReal_mul]; congr 1; field_simp; /-> ⊢ -(p * (z.re ^ 2 + z.im ^ 2) * (q + g) ^ 2) + -(q * ((w.re * (q + g) + z.re * g) ^ 2 + ((q + g) * w.im + z.im * g) ^ 2)) + -(g * ((z.re * (q + g) - (w.re * (q + g) + z.re * g)) ^ 2 + (z.im * (q + g) - ((q + g) * w.im + z.im * g)) ^ 2)) = (q + g) * (-((z.re ^ 2 + z.im ^ 2) * (p * (q + g) + q * g)) + -((q + g) ^ 2 * (w.re ^ 2 + w.im ^ 2))) -/ ring
    generalize g/(q+g) = l at *
    --> l : ℝ
    --> e : ∀ (w : ℂ), ga p z * ga q (w + ↑l * z) * ga g (z - (w + ↑l * z)) = ga (p + q * g / (q + g)) z * ga (q + g) w
    --> ⊢ … = ∑ t ∈ range (min c d + 1), ↑(↑(c.choose t) * ↑(d.choose t) * l ^ (c - t + (d - t)) * pv (q + g) t t) * …
    generalize p+q*g/(q+g) = P at *
    --> P : ℝ;  e : ∀ (w : ℂ), ga p z * ga q (w + ↑l * z) * ga g (z - (w + ↑l * z)) = ga P z * ga (q + g) w
    --> ⊢ … = ∑ t ∈ range (min c d + 1), … * pl P (a + (c - t)) (b + (d - t)) z
    rw [← integral_add_right_eq_self _ (l*z)]
    --> ⊢ ∫ (x : ℂ), pl p a b z * pl q c d (x + ↑l * z) * ↑(ga g (z - (x + ↑l * z))) ∂volume = …
    have this (w) : pl p a b z * pl q c d (w+l*z) * ga g (z-(w+l*z)) = ∑ t ∈ range (c+1) ×ˢ range (d+1), (c.choose t.1 * d.choose t.2 * l^((c-t.1)+(d-t.2)) * pl P (a+(c-t.1)) (b+(d-t.2)) z) * pl (q+g) t.1 t.2 w := by
      have := congrArg Complex.ofReal (e w); push_cast at this
      --> this : ↑(ga p z) * ↑(ga q (w + ↑l * z)) * ↑(ga g (z - (w + ↑l * z))) = ↑(ga P z) * ↑(ga (q + g) w)
      trans mo c d (w+l*z) * (mo a b z * (ga P z * ga (q+g) w))
      --> ⊢ … = mo c d (w + ↑l * z) * (mo a b z * (↑(ga P z) * ↑(ga (q + g) w)))
      · rw [← this]; simp only [pl]; /-> ⊢ mo a b z * ↑(ga p z) * (mo c d (w + ↑l * z) * ↑(ga q (w + ↑l * z))) * ↑(ga g (z - (w + ↑l * z))) = mo c d (w + ↑l * z) * (mo a b z * (↑(ga p z) * ↑(ga q (w + ↑l * z)) * ↑(ga g (z - (w + ↑l * z))))) -/ ring
      --> ⊢ mo c d (w + ↑l * z) * (mo a b z * (↑(ga P z) * ↑(ga (q + g) w))) = …
      rw [mo, map_add, add_pow, add_pow, sum_mul_sum, sum_product]; simp only [sum_mul]
      --> ⊢ ∑ x ∈ range (c + 1), ∑ i ∈ range (d + 1), w ^ x * (↑l * z) ^ (c - x) * ↑(c.choose x) * ((starRingEnd ℂ) w ^ i * (starRingEnd ℂ) (↑l * z) ^ (d - i) * ↑(d.choose i)) * … = ∑ x ∈ range (c + 1), ∑ x_1 ∈ range (d + 1), ↑(c.choose x) * ↑(d.choose x_1) * ↑l ^ (c - x + (d - x_1)) * pl P (a + (c - x)) (b + (d - x_1)) z * pl (q + g) x x_1 w
      congr! 2; simp only [pl, mo, map_mul, Complex.conj_ofReal]; ring
    simp only [this]; rw [pl_sum hQ, sum_product, show range (min c d+1) = range (c+1) ∩ range (d+1) by ext; simp, ← sum_ite_mem]
    --> ⊢ ∑ x ∈ range (c + 1), ∑ y ∈ range (d + 1), ↑(c.choose (x, y).1) * ↑(d.choose (x, y).2) * ↑l ^ (c - (x, y).1 + (d - (x, y).2)) * pl P (a + (c - (x, y).1)) (b + (d - (x, y).2)) z * ↑(pv (q + g) (x, y).1 (x, y).2) = ∑ i ∈ range (c + 1), if i ∈ range (d + 1) then ↑(↑(c.choose i) * ↑(d.choose i) * l ^ (c - i + (d - i)) * pv (q + g) i i) * pl P (a + (c - i)) (b + (d - i)) z else 0
    congr! 1 with t
    --> t : ℕ;  a✝ : t ∈ range (c + 1)
    --> ⊢ ∑ y ∈ range (d + 1), ↑(c.choose (t, y).1) * ↑(d.choose (t, y).2) * ↑l ^ (c - (t, y).1 + (d - (t, y).2)) * pl P (a + (c - (t, y).1)) (b + (d - (t, y).2)) z * ↑(pv (q + g) (t, y).1 (t, y).2) = if t ∈ range (d + 1) then ↑(↑(c.choose t) * ↑(d.choose t) * l ^ (c - t + (d - t)) * pv (q + g) t t) * pl P (a + (c - t)) (b + (d - t)) z else 0
    simp only [pv, apply_ite Complex.ofReal, Complex.ofReal_zero, mul_ite, mul_zero, sum_ite_eq, if_true]
    --> ⊢ (if t ∈ range (d + 1) then ↑(c.choose t) * ↑(d.choose t) * ↑l ^ (c - t + (d - t)) * pl P (a + (c - t)) (b + (d - t)) z * ↑(π * ↑t.factorial / (q + g) ^ (t + 1)) else 0) = if t ∈ range (d + 1) then ↑(… * (π * ↑t.factorial / (q + g) ^ (t + 1))) * pl P (a + (c - t)) (b + (d - t)) z else 0
    congr 1; push_cast; /-> ⊢ … * (↑π * ↑t.factorial / (↑q + ↑g) ^ (t + 1)) = ↑(c.choose t) * ↑(d.choose t) * ↑l ^ (c - t + (d - t)) * (↑π * ↑t.factorial / (↑q + ↑g) ^ (t + 1)) * pl P (a + (c - t)) (b + (d - t)) z -/ ring
  simp only [this]; rw [pl_sum (by positivity), xy]; push_cast; /-> ⊢ ∑ x ∈ range (min c d + 1), ↑(c.choose x) * ↑(d.choose x) * (↑g / (↑q + ↑g)) ^ (c - x + (d - x)) * ↑(pv (q + g) x x) * ↑(pv (p + q * g / (q + g)) (a + (c - x)) (b + (d - x))) = ∑ x ∈ range (min c d + 1), ↑(c.choose x) * ↑(d.choose x) * (↑g / (↑q + ↑g)) ^ (c - x + (d - x)) * ↑(pv (q + g) x x) * ↑(pv (p + q * g / (q + g)) (a + (c - x)) (b + (d - x))) -/ rfl

def ax (A : ℝ) : Space := !₂[0,0,A]
lemma nsq (x : Space) : ‖x‖^2 = x 0^2+x 1^2+x 2^2 := by simp [EuclideanSpace.real_norm_sq_eq, Fin.sum_univ_three]
lemma nax (x : Space) (A) : ‖x-ax A‖^2 = x 0^2+x 1^2+(x 2-A)^2 := by simp [nsq, ax]
def cas (z : ℂ) : ℝ := z.re+z.im
def CT (F : Space → ℂ) : Prop := ∀ c : ℂ, Trial fun x => (c * F x).re
lemma CT.cas {F} (h : CT F) : Trial fun x => cas (F x) := by simpa [BH.cas] using h ⟨1,-1⟩
lemma CT.re {F} (h : CT F) : Trial fun x => (F x).re := by simpa using h 1
lemma CT.im {F} (h : CT F) : Trial fun x => (F x).im := by simpa using h ⟨0,-1⟩
lemma CT.int {F} (h : CT F) : Integrable F := Integrable.re_im_iff.1 ⟨h.re.integrable, h.im.integrable⟩
lemma CT.mul {F G} (h : CT F) (k : CT G) : CT fun x => F x * G x := fun c => by
  --> ⊢ Trial fun x => (c * (fun x => F x * G x) x).re
  have := h.re; have := h.im; have := k.re; have := k.im
  --> this✝² : Trial fun x => (F x).re;  this✝¹ : Trial fun x => (F x).im;  this✝ : Trial fun x => (G x).re
  --> this : Trial fun x => (G x).im
  simp only [Complex.mul_re, Complex.mul_im]
  --> ⊢ Trial fun x => c.re * ((F x).re * (G x).re - (F x).im * (G x).im) - c.im * ((F x).re * (G x).im + (F x).im * (G x).re)
  exact ((((k.re.tempered_mul h.re.tempered).sub (k.im.tempered_mul h.im.tempered))).tempered_mul (Tempered.const _)).sub (((k.im.tempered_mul h.re.tempered).add (k.re.tempered_mul h.im.tempered)).tempered_mul (Tempered.const _))
lemma CT.sum {ι} {F : ι → Space → ℂ} (s : Finset ι) (a : ι → ℝ) (h : ∀ i, CT (F i)) : CT fun x => ∑ i ∈ s, a i * F i x := fun c => by
  --> ⊢ Trial fun x => (c * (fun x => ∑ i ∈ s, ↑(a i) * F i x) x).re
  simp only [mul_sum, Complex.re_sum, ← mul_assoc]; /-> ⊢ Trial fun x => ∑ i ∈ s, (c * ↑(a i) * F i x).re -/ exact Trial.sum _ fun i _ => h i _
lemma mo_temp (a b) (c : ℂ) : Tempered fun x => (c * mo a b (ze x)).re := by
  have t (k : Fin 3) : Tempered fun x : Space => x k := by fun_prop
  have st (F : Space → ℂ) (e : ℂ) (h : ∀ c : ℂ, Tempered fun x => (c * F x).re) (c : ℂ) : Tempered fun x : Space => (c * (F x * (x 0 + e * x 1))).re := by
    convert ((h c).mul (t 0)).add ((h (c*e)).mul (t 1)) using 2; simp; /-> x✝ : Space  ⊢ c.re * ((F x✝).re * (x✝.ofLp 0 + e.re * x✝.ofLp 1) - (F x✝).im * (e.im * x✝.ofLp 1)) - c.im * ((F x✝).re * (e.im * x✝.ofLp 1) + (F x✝).im * (x✝.ofLp 0 + e.re * x✝.ofLp 1)) = (c.re * (F x✝).re - c.im * (F x✝).im) * x✝.ofLp 0 + ((c.re * e.re - c.im * e.im) * (F x✝).re - (c.re * e.im + c.im * e.re) * (F x✝).im) * x✝.ofLp 1 -/ ring
  have z (x) : ze x = x 0 + Complex.I * x 1 := by apply Complex.ext <;> simp [ze]
  induction a generalizing c with
  --> ⊢ Tempered fun x => (c * mo 0 b (ze x)).re
  | zero => induction b generalizing c with
    --> ⊢ Tempered fun x => (c * mo 0 0 (ze x)).re
    | zero => simpa [mo] using Tempered.const c.re
    --> h : ∀ (c : ℂ), Tempered fun x => (c * mo 0 b (ze x)).re
    --> ⊢ Tempered fun x => (c * mo 0 (b + 1) (ze x)).re
    | succ b h => convert st _ (-Complex.I) h c using 4; /-> x✝ : Space  ⊢ mo 0 (b + 1) (ze x✝) = mo 0 b (ze x✝) * (↑(x✝.ofLp 0) + -Complex.I * ↑(x✝.ofLp 1)) -/ simp [mo, z, pow_succ]
  --> h : ∀ (c : ℂ), Tempered fun x => (c * mo a b (ze x)).re
  --> ⊢ Tempered fun x => (c * mo (a + 1) b (ze x)).re
  | succ a h => convert st _ Complex.I h c using 4; simp only [mo, z]; /-> x✝ : Space  ⊢ (↑(x✝.ofLp 0) + Complex.I * ↑(x✝.ofLp 1)) ^ (a + 1) * (starRingEnd ℂ) (↑(x✝.ofLp 0) + Complex.I * ↑(x✝.ofLp 1)) ^ b = (↑(x✝.ofLp 0) + Complex.I * ↑(x✝.ofLp 1)) ^ a * (starRingEnd ℂ) (↑(x✝.ofLp 0) + Complex.I * ↑(x✝.ofLp 1)) ^ b * (↑(x✝.ofLp 0) + Complex.I * ↑(x✝.ofLp 1)) -/ ring
def cy (p : ℝ) (a b : ℕ) (Z : ℝ → ℝ) (x : Space) : ℂ := pl p a b (ze x) * Z (x 2)
lemma cy_CT (hp : 0<p) (a b) (A : ℝ) {Z} {T : Space → ℝ} (hT : Tempered T) (h : ∀ x : Space, Z (x 2) = T x * exp (-p*(x 2-A)^2)) : CT (cy p a b Z) := fun c => by
  --> ⊢ Trial fun x => (c * cy p a b Z x).re
  have : Trial fun x : Space => exp (-p*‖x-ax A‖^2) := by fun_prop (disch := positivity)
  convert this.tempered_mul ((mo_temp a b c).mul hT) using 2 with x
  --> x : Space  ⊢ (c * cy p a b Z x).re = (c * mo a b (ze x)).re * T x * rexp (-p * ‖x - ax A‖ ^ 2)
  simp only [cy, pl, ← mul_assoc, Complex.re_mul_ofReal, h, nax, ga, ze, mul_add, exp_add]; /-> ⊢ (c * mo a b { re := x.ofLp 0, im := x.ofLp 1 }).re * rexp (-p * x.ofLp 0 ^ 2) * rexp (-p * x.ofLp 1 ^ 2) * T x * rexp (-p * (x.ofLp 2 - A) ^ 2) = (c * mo a b { re := x.ofLp 0, im := x.ofLp 1 }).re * T x * rexp (-p * x.ofLp 0 ^ 2) * rexp (-p * x.ofLp 1 ^ 2) * rexp (-p * (x.ofLp 2 - A) ^ 2) -/ ring
lemma line_CT (hp : 0<p) (a b A k) : CT (cy p a b (line p A k)) :=
  cy_CT hp a b A (T := fun x => (x 2-A)^k) (by fun_prop) fun _ => rfl
lemma D_CT (hp : 0<p) (a b A k) : CT (cy p a b fun z => D k p (A-z)) :=
  cy_CT hp a b A (T := fun x => qm_gauss_derivative k p (A-x 2)) ((tempered_derivative k p).comp (by fun_prop)) fun x => by simp only [D]; /-> ⊢ qm_gauss_derivative k p (A - x.ofLp 2) * rexp (-p * (A - x.ofLp 2) ^ 2) = qm_gauss_derivative k p (A - x.ofLp 2) * rexp (-p * (x.ofLp 2 - A) ^ 2) -/ ring_nf
lemma cy_mul (p q a b c d Z W x) : cy p a b Z x * cy q c d W x = cy (p+q) (a+c) (b+d) (fun z => Z z*W z) x := by
  simp only [cy, ← pl_mul]; push_cast; /-> ⊢ pl p a b (ze x) * ↑(Z (x.ofLp 2)) * (pl q c d (ze x) * ↑(W (x.ofLp 2))) = pl p a b (ze x) * pl q c d (ze x) * (↑(Z (x.ofLp 2)) * ↑(W (x.ofLp 2))) -/ ring
lemma cy_conj (p a b Z x) : conj (cy p a b Z x) = cy p b a Z x := by simp [cy, pl_conj]
lemma cy_val (hp : 0<p) {a b Z} (h : Integrable (cy p a b Z)) (c : ℂ) : ∫ x, (c * cy p a b Z x).re = c.re * (pv p a b * ∫ t, Z t) := by
  refine (integral_re (h.const_mul c)).trans ?_
  --> ⊢ RCLike.re (∫ (x : Space), c * cy p a b Z x) = c.re * (pv p a b * ∫ (t : ℝ), Z t)
  simp only [integral_const_mul, cy]; rw [split, pl_val hp]; /-> ⊢ RCLike.re (c * (↑(pv p a b) * ↑(∫ (t : ℝ), Z t))) = c.re * (pv p a b * ∫ (t : ℝ), Z t) -/ simp
lemma winv (C : Space) : Weight fun x : Space => 1/‖x-C‖ := by fun_prop
lemma cou_fub {F : Space → ℝ} (h : Rapid F) (C : Space) : IntegrableOn (fun t : ℝ => ∫ x, exp (-t^2*‖x-C‖^2) * F x) (Set.Ioi 0) ∧ ∫ x, 1/‖x-C‖ * F x = 2/√π * ∫ t in Set.Ioi (0:ℝ), ∫ x, exp (-t^2*‖x-C‖^2) * F x := by
  have hm := h.measurable
  --> hm : Measurable F
  have i : Integrable (Function.uncurry fun (x : Space) (t : ℝ) => exp (-t^2*‖x-C‖^2) * F x) (volume.prod (volume.restrict (Set.Ioi 0))) := by
    rw [integrable_prod_iff (Measurable.aestronglyMeasurable (by unfold Function.uncurry; /-> ⊢ Measurable fun a => (fun x t => rexp (-t ^ 2 * ‖x - C‖ ^ 2) * F x) a.1 a.2 -/ fun_prop))]
    --> ⊢ (∀ᵐ (x : Space), Integrable (fun y => Function.uncurry (fun x t => rexp (-t ^ 2 * ‖x - C‖ ^ 2) * F x) (x, y)) (volume.restrict (Set.Ioi 0))) ∧ Integrable (fun x => ∫ (y : ℝ) in Set.Ioi 0, ‖Function.uncurry (fun x t => rexp (-t ^ 2 * ‖x - C‖ ^ 2) * F x) (x, y)‖) volume
    constructor
    --> ⊢ ∀ᵐ (x : Space), …
    · filter_upwards [Measure.ae_ne volume C] with x hx
      --> x : Space;  hx : x ≠ C
      have := ((integrable_exp_neg_mul_sq (pow_pos (norm_sub_pos_iff.2 hx) 2)).mul_const (F x)).restrict (s := Set.Ioi 0)
      --> this : Integrable (fun x_1 => rexp (-‖x - C‖ ^ 2 * x_1 ^ 2) * F x) (volume.restrict (Set.Ioi 0))
      refine this.congr (.of_forall fun t => ?_); simp only [Function.uncurry]; /-> t : ℝ  ⊢ rexp (-‖x - C‖ ^ 2 * t ^ 2) * F x = rexp (-t ^ 2 * ‖x - C‖ ^ 2) * F x -/ ring_nf
    --> ⊢ Integrable (fun x => ∫ (y : ℝ) in Set.Ioi 0, ‖Function.uncurry (fun x t => rexp (-t ^ 2 * ‖x - C‖ ^ 2) * F x) (x, y)‖) volume
    · refine (((winv C).mul_rapid h.abs).integrable.const_mul (√π/2)).congr (.of_forall fun x => ?_)
      --> x : Space  ⊢ (fun x => √π / 2 * (1 / ‖x - C‖ * |F x|)) x = … x
      simp only [Function.uncurry, norm_eq_abs, abs_mul, abs_exp, integral_mul_const]
      --> ⊢ √π / 2 * (1 / ‖x - C‖ * |F x|) = (∫ (a : ℝ) in Set.Ioi 0, rexp (-a ^ 2 * ‖x - C‖ ^ 2)) * |F x|
      rw [coulomb_eq_integral (norm_nonneg _)]; generalize (∫ t in Set.Ioi (0:ℝ), exp (-t^2*‖x-C‖^2)) = y; /-> y : ℝ  ⊢ √π / 2 * (2 / √π * y * |F x|) = y * |F x| -/ field_simp
  refine ⟨i.integral_prod_right, ?_⟩
  --> ⊢ ∫ (x : Space), 1 / ‖x - C‖ * F x = 2 / √π * ∫ (t : ℝ) in Set.Ioi 0, ∫ (x : Space), rexp (-t ^ 2 * ‖x - C‖ ^ 2) * F x
  rw [← integral_integral_swap i, ← integral_const_mul]; congr 1; ext x
  --> x : Space  ⊢ 1 / ‖x - C‖ * F x = 2 / √π * ∫ (y : ℝ) in Set.Ioi 0, rexp (-y ^ 2 * ‖x - C‖ ^ 2) * F x
  rw [coulomb_eq_integral (norm_nonneg _), integral_mul_const, mul_assoc]
def hb (p d : ℝ) (q v : ℕ) : ℝ := ∫ u in (0:ℝ)..1, (1-u^2)^q * D v (p*u^2) d
lemma hb_eq (p d q v) : hb p d q v = ∑ n ∈ range (v+1), qm_gauss_coefficient v n d * (-2*p)^n * ∑ s ∈ range (q+1), (-1)^s * q.choose s * boys (n+s) (p*d^2) := by
  simp only [hb, boys, mul_sum, ← intervalIntegral.integral_const_mul]
  --> ⊢ ∫ (u : ℝ) in 0..1, (1 - u ^ 2) ^ q * D v (p * u ^ 2) d = ∑ x ∈ range (v + 1), ∑ x_1 ∈ range (q + 1), ∫ (x_2 : ℝ) in 0..1, qm_gauss_coefficient v x d * (-2 * p) ^ x * ((-1) ^ x_1 * ↑(q.choose x_1) * (x_2 ^ (2 * (x + x_1)) * rexp (-(p * d ^ 2) * x_2 ^ 2)))
  rw [← sum_product', ← intervalIntegral.integral_finsetSum fun _ _ => Continuous.intervalIntegrable (by fun_prop) _ _]
  --> ⊢ … = ∫ (x : ℝ) in 0..1, ∑ i ∈ range (v + 1) ×ˢ range (q + 1), qm_gauss_coefficient v i.1 d * (-2 * p) ^ i.1 * ((-1) ^ i.2 * ↑(q.choose i.2) * (x ^ (2 * (i.1 + i.2)) * rexp (-(p * d ^ 2) * x ^ 2)))
  congr 1; ext u
  --> u : ℝ
  --> ⊢ (1 - u ^ 2) ^ q * D v (p * u ^ 2) d = ∑ i ∈ range (v + 1) ×ˢ range (q + 1), … * ((-1) ^ i.2 * ↑(q.choose i.2) * (u ^ (2 * (i.1 + i.2)) * rexp (-(p * d ^ 2) * u ^ 2)))
  rw [sum_product, D_eq_sum v.lt_succ_self, mul_sum]; congr! 1
  --> a✝ : x✝ ∈ range (v + 1)
  --> ⊢ (1 - u ^ 2) ^ q * (qm_gauss_coefficient v x✝ d * ((-2 * (p * u ^ 2)) ^ x✝ * rexp (-(p * u ^ 2) * d ^ 2))) = ∑ y ∈ range (q + 1), qm_gauss_coefficient v (x✝, y).1 d * (-2 * p) ^ (x✝, y).1 * ((-1) ^ (x✝, y).2 * ↑(q.choose (x✝, y).2) * (u ^ (2 * ((x✝, y).1 + (x✝, y).2)) * rexp (-(p * d ^ 2) * u ^ 2)))
  rw [sub_eq_neg_add, add_pow, sum_mul]; congr! 1
  --> a✝¹ : x✝¹ ∈ range (v + 1);  a✝ : x✝ ∈ range (q + 1)
  --> ⊢ (-u ^ 2) ^ x✝ * 1 ^ (q - x✝) * ↑(q.choose x✝) * (qm_gauss_coefficient v x✝¹ d * ((-2 * (p * u ^ 2)) ^ x✝¹ * rexp (-(p * u ^ 2) * d ^ 2))) = qm_gauss_coefficient v (x✝¹, x✝).1 d * (-2 * p) ^ (x✝¹, x✝).1 * ((-1) ^ (x✝¹, x✝).2 * ↑(q.choose (x✝¹, x✝).2) * (u ^ (2 * ((x✝¹, x✝).1 + (x✝¹, x✝).2)) * rexp (-(p * d ^ 2) * u ^ 2)))
  rw [neg_pow (u^2), ← mul_assoc (-2), mul_pow (-2*p)]; generalize -2*p = y; /-> y : ℝ  ⊢ (-1) ^ x✝ * (u ^ 2) ^ x✝ * 1 ^ (q - x✝) * ↑(q.choose x✝) * (qm_gauss_coefficient v x✝¹ d * (y ^ x✝¹ * (u ^ 2) ^ x✝¹ * rexp (-(p * u ^ 2) * d ^ 2))) = … * y ^ (x✝¹, x✝).1 * … -/ ring_nf
lemma cou_D (hp : 0<p) (a b v P C) (c : ℂ) : ∫ x, 1/‖x-ax C‖ * (c * cy p a b (fun z => D v p (P-z)) x).re = c.re * (2 * pv p a b * hb p (P-C) a v) := by
  obtain ⟨i, e⟩ := cou_fub (D_CT hp a b P v c).rapid (ax C)
  --> i : IntegrableOn (fun t => ∫ (x : Space), rexp (-t ^ 2 * ‖x - ax C‖ ^ 2) * (c * cy p a b (fun z => D v p (P - z)) x).re) (Set.Ioi 0) volume
  --> e : ∫ (x : Space), 1 / ‖x - ax C‖ * (c * cy p a b (fun z => D v p (P - z)) x).re = 2 / √π * ∫ (t : ℝ) in Set.Ioi 0, ∫ (x : Space), rexp (-t ^ 2 * ‖x - ax C‖ ^ 2) * (c * cy p a b (fun z => D v p (P - z)) x).re
  have k (t : ℝ) : ∫ x, exp (-t^2*‖x-ax C‖^2) * (c * cy p a b (fun z => D v p (P-z)) x).re = c.re * (pv (p+t^2) a b * (√(π/(p+t^2)) * D v (p*t^2/(p+t^2)) (P-C))) := by
    have e (x) : cy (p+t^2) a b (fun z => D v p (P-z) * D 0 (t^2) (z-C)) x = (exp (-t^2*‖x-ax C‖^2) : ℝ) * cy p a b (fun z => D v p (P-z)) x := by
      simp only [cy, pl, ga_mul, D_zero, nax]; rw [mul_add, exp_add]; simp only [ga, ze, Complex.ofReal_mul]; ring
    have := integral_D_mul_D hp (sq_nonneg t) v 0 P C
    --> this : ∫ (x : ℝ), D v p (P - x) * D 0 (t ^ 2) (x - C) = √(π / (p + t ^ 2)) * D (v + 0) (p * t ^ 2 / (p + t ^ 2)) (P - C)
    rw [add_zero] at this
    --> this : ∫ (x : ℝ), D v p (P - x) * D 0 (t ^ 2) (x - C) = √(π / (p + t ^ 2)) * D v (p * t ^ 2 / (p + t ^ 2)) (P - C)
    rw [← this, ← cy_val (by positivity)]
    --> ⊢ … = ∫ (x : Space), (c * cy (p + t ^ 2) a b (fun x => D v p (P - x) * D 0 (t ^ 2) (x - C)) x).re
    · simp only [e, mul_left_comm c, Complex.re_ofReal_mul]
    --> ⊢ Integrable (cy (p + t ^ 2) a b fun x => D v p (P - x) * D 0 (t ^ 2) (x - C)) volume
    · rw [funext e]; refine (D_CT hp a b P v).int.bdd_mul (c := 1) (Continuous.aestronglyMeasurable (by fun_prop)) (.of_forall fun x => ?_)
      --> x : Space  ⊢ ‖↑(rexp (-t ^ 2 * ‖x - ax C‖ ^ 2))‖ ≤ 1
      rw [Complex.norm_real, norm_eq_abs, abs_exp, exp_le_one_iff, neg_mul, neg_nonpos]; /-> ⊢ 0 ≤ t ^ 2 * ‖x - ax C‖ ^ 2 -/ positivity
  simp only [k] at i e
  --> i : IntegrableOn (fun t => c.re * (pv (p + t ^ 2) a b * (√(π / (p + t ^ 2)) * D v (p * t ^ 2 / (p + t ^ 2)) (P - C)))) (Set.Ioi 0) volume
  --> e : … = 2 / √π * ∫ (t : ℝ) in Set.Ioi 0, c.re * (pv (p + t ^ 2) a b * (√(π / (p + t ^ 2)) * D v (p * t ^ 2 / (p + t ^ 2)) (P - C)))
  have hc : Continuous fun u : ℝ => (1-u^2)^a * D v (p*u^2) (P-C) := Continuous.mul (by fun_prop) ((contDiff_D (n := 0) v).continuous.comp₂ (by fun_prop) continuous_const)
  have lim : Filter.Tendsto (fun t : ℝ => t/√(p+t^2)) .atTop (nhds 1) := by
    have limit : Filter.Tendsto (fun μ : ℝ => √(1 - p / (p + μ ^ 2))) .atTop (nhds 1) := by
      simpa using (((Filter.tendsto_atTop_add_const_left _ p (Filter.tendsto_pow_atTop two_ne_zero)).const_div_atTop p).const_sub 1).sqrt
    refine limit.congr' ((Filter.eventually_ge_atTop 0).mono fun t ht => ?_)
    --> t : ℝ;  ht : 0 ≤ t  ⊢ √(1 - p / (p + t ^ 2)) = (fun t => t / √(p + t ^ 2)) t
    dsimp only; /-> ⊢ √(1 - p / (p + t ^ 2)) = t / √(p + t ^ 2) -/ rw [show 1-p/(p+t^2) = t^2/(p+t^2) by field_simp; ring, sqrt_div (sq_nonneg _), sqrt_sq ht]
  rw [e, integral_Ioi_of_hasDerivAt_of_tendsto' (f := fun t => c.re * pv p a b * √π * ∫ u in (0:ℝ)..t/√(p+t^2), (1-u^2)^a * D v (p*u^2) (P-C)) ?_ i ((((intervalIntegral.continuous_primitive hc.intervalIntegrable 0).tendsto 1).comp lim).const_mul _)]
  --> ⊢ 2 / √π * ((c.re * pv p a b * √π * ∫ (x : ℝ) in 0..1, (1 - x ^ 2) ^ a * D v (p * x ^ 2) (P - C)) - c.re * pv p a b * √π * ∫ (u : ℝ) in 0..0 / √(p + 0 ^ 2), (1 - u ^ 2) ^ a * D v (p * u ^ 2) (P - C)) = …
  · simp only [zero_div, intervalIntegral.integral_same]; rw [← hb]; field_simp; /-> ⊢ c.re * pv p a b * (hb p (P - C) a v - 0) = c.re * pv p a b * hb p (P - C) a v -/ ring
  --> ⊢ ∀ x ∈ Set.Ici 0, HasDerivAt (fun t => c.re * pv p a b * √π * ∫ (u : ℝ) in 0..t / √(p + t ^ 2), (1 - u ^ 2) ^ a * D v (p * u ^ 2) (P - C)) (c.re * (pv (p + x ^ 2) a b * (√(π / (p + x ^ 2)) * D v (p * x ^ 2 / (p + x ^ 2)) (P - C)))) x
  intro t _
  --> t : ℝ;  a✝ : t ∈ Set.Ici 0
  --> ⊢ HasDerivAt … (c.re * (pv (p + t ^ 2) a b * (√(π / (p + t ^ 2)) * D v (p * t ^ 2 / (p + t ^ 2)) (P - C)))) t
  have h0 : 0<p+t^2 := by positivity
  have s2 := sq_sqrt h0.le
  --> s2 : √(p + t ^ 2) ^ 2 = p + t ^ 2
  have d : HasDerivAt (fun t => t/√(p+t^2)) (p/(p+t^2)/√(p+t^2)) t := by
    refine ((hasDerivAt_id' t).div (((hasDerivAt_pow 2 t).const_add p).sqrt h0.ne') (by positivity)).congr_deriv ?_
    --> ⊢ (1 * √(p + t ^ 2) - t * (↑2 * t ^ (2 - 1) / (2 * √(p + t ^ 2)))) / √(p + t ^ 2) ^ 2 = p / (p + t ^ 2) / √(p + t ^ 2)
    rw [s2]; field_simp; rw [s2]; norm_num; /-> ⊢ (p + t ^ 2) * 2 - t * 2 * t = p * 2 -/ ring
  refine (((hc.integral_hasStrictDerivAt 0 _).hasDerivAt.comp t d).const_mul _).congr_deriv ?_
  --> ⊢ c.re * pv p a b * √π * ((1 - (t / √(p + t ^ 2)) ^ 2) ^ a * D v (p * (t / √(p + t ^ 2)) ^ 2) (P - C) * (p / (p + t ^ 2) / √(p + t ^ 2))) = c.re * …
  rw [div_pow, s2, show 1-t^2/(p+t^2) = p/(p+t^2) by field_simp; ring, sqrt_div pi_pos.le, mul_div_assoc p, div_pow]
  --> ⊢ c.re * pv p a b * √π * (p ^ a / (p + t ^ 2) ^ a * D v (p * (t ^ 2 / (p + t ^ 2))) (P - C) * (p / (p + t ^ 2) / √(p + t ^ 2))) = c.re * (pv (p + t ^ 2) a b * (√π / √(p + t ^ 2) * D v (p * (t ^ 2 / (p + t ^ 2))) (P - C)))
  unfold pv; split_ifs
  --> h✝ : a = b
  --> ⊢ c.re * (π * ↑a.factorial / p ^ (a + 1)) * √π * … = c.re * (π * ↑a.factorial / (p + t ^ 2) ^ (a + 1) * …)
  · simp only [pow_succ _ a]; /-> ⊢ c.re * (π * ↑a.factorial / (p ^ a * p)) * √π * … = c.re * (π * ↑a.factorial / ((p + t ^ 2) ^ a * (p + t ^ 2)) * …) -/ field_simp
  --> h✝ : ¬a = b  ⊢ c.re * 0 * √π * … = c.re * (0 * …)
  · simp
def fr (p A : ℝ) (a b k : ℕ) (x : Space) : ℝ := cas (cy p a b (line p A k) x)
lemma fr_trial (hp : 0<p) (A a b k) : Trial (fr p A a b k) := (line_CT hp a b A k).cas
lemma cas_mul (z w : ℂ) : cas z * cas w = (1 * (conj z * w)).re + (-Complex.I * (z*w)).re := by simp [cas]; /-> ⊢ (z.re + z.im) * (w.re + w.im) = z.re * w.re + z.im * w.im + (z.re * w.im + z.im * w.re) -/ ring
lemma fr_gen (hp : 0<p) (hq : 0<q) {w : Space → ℝ} (hw : Weight w) (A B a b k c d l) (v : ℕ → ℕ → ℝ)
    (h : ∀ a b (c : ℂ), ∫ x, w x * (c * cy (p+q) a b (fun z => line p A k z * line q B l z) x).re = c.re * v a b) :
    ∫ x, w x * (fr p A a b k x * fr q B c d l x) = v (b+c) (a+d) := by
  simp only [fr, cas_mul, cy_conj, mul_add]
  --> ⊢ ∫ (x : Space), w x * (1 * (cy p b a (line p A k) x * cy q c d (line q B l) x)).re + w x * (-Complex.I * (cy p a b (line p A k) x * cy q c d (line q B l) x)).re = v (b + c) (a + d)
  rw [integral_add]
  --> ⊢ (∫ (a_1 : Space), w a_1 * (1 * (cy p b a (line p A k) a_1 * cy q c d (line q B l) a_1)).re) + ∫ (a_1 : Space), w a_1 * (-Complex.I * (cy p a b (line p A k) a_1 * cy q c d (line q B l) a_1)).re = v (b + c) (a + d)
  · simp only [cy_mul, h]; /-> ⊢ Complex.re 1 * v (b + c) (a + d) + (-Complex.I).re * v (a + c) (b + d) = v (b + c) (a + d) -/ simp
  --> ⊢ Integrable (fun x => w x * (1 * (cy p b a (line p A k) x * cy q c d (line q B l) x)).re) volume
  all_goals exact (hw.mul_rapid ((line_CT hp _ _ _ _).mul (line_CT hq _ _ _ _) _).rapid).integrable
lemma fr_ov (hp : 0<p) (hq : 0<q) (A B a b k c d l) : ∫ x, fr p A a b k x * fr q B c d l x = pv (p+q) (b+c) (a+d) * qm_overlap p A k q B l := by
  have := fr_gen hp hq (w := fun _ => 1) (by fun_prop) A B a b k c d l (fun a b => pv (p+q) a b * qm_overlap p A k q B l) fun a b c => by
    --> c : ℂ
    --> ⊢ ∫ (x : Space), 1 * (c * cy (p + q) a b (fun z => line p A k z * line q B l z) x).re = c.re * (pv (p + q) a b * qm_overlap p A k q B l)
    simp only [one_mul]; rw [cy_val (by positivity), line_overlap (by positivity)]
    --> ⊢ Integrable (cy (p + q) a b fun z => line p A k z * line q B l z) volume
    simpa only [cy_mul, add_zero] using ((line_CT hp a b A k).mul (line_CT hq 0 0 B l)).int
  --> this : ∫ (x : Space), 1 * (fr p A a b k x * fr q B c d l x) = pv (p + q) (b + c) (a + d) * qm_overlap p A k q B l
  simpa using this
lemma fr_cou (hp : 0<p) (hq : 0<q) (A B C a b k c d l) : ∫ x, 1/‖x-ax C‖ * (fr p A a b k x * fr q B c d l x) = 2 * pv (p+q) (b+c) (a+d) * ∑ v ∈ range (k+l+1), qm_product p A k q B l v * hb (p+q) ((p*A+q*B)/(p+q)-C) (b+c) v := by
  refine fr_gen hp hq (winv _) A B a b k c d l (fun a b => 2 * pv (p+q) a b * ∑ v ∈ range (k+l+1), qm_product p A k q B l v * hb (p+q) ((p*A+q*B)/(p+q)-C) a v) fun a b c => ?_
  --> c : ℂ
  --> ⊢ ∫ (x : Space), 1 / ‖x - ax C‖ * (c * cy (p + q) a b (fun z => line p A k z * line q B l z) x).re = c.re * (2 * pv (p + q) a b * ∑ v ∈ range (k + l + 1), qm_product p A k q B l v * hb (p + q) ((p * A + q * B) / (p + q) - C) a v)
  have h0 : 0<p+q := by positivity
  have this (x) : c * cy (p+q) a b (fun z => line p A k z * line q B l z) x = ∑ v ∈ range (k+l+1), (c * qm_product p A k q B l v) * cy (p+q) a b (fun z => D v (p+q) ((p*A+q*B)/(p+q)-z)) x := by
    simp only [cy, line_mul h0.ne', Complex.ofReal_sum, mul_sum, Complex.ofReal_mul]; congr! 1; /-> a✝ : x✝ ∈ range (k + l + 1)  ⊢ c * (pl (p + q) a b (ze x) * (↑(qm_product p A k q B l x✝) * ↑(D x✝ (p + q) ((p * A + q * B) / (p + q) - x.ofLp 2)))) = c * ↑(qm_product p A k q B l x✝) * (pl (p + q) a b (ze x) * ↑(D x✝ (p + q) ((p * A + q * B) / (p + q) - x.ofLp 2))) -/ ring
  simp only [this, Complex.re_sum, mul_sum]
  --> ⊢ ∫ (x : Space), ∑ i ∈ range (k + l + 1), 1 / ‖x - ax C‖ * (c * ↑(qm_product p A k q B l i) * cy (p + q) a b (fun z => D i (p + q) ((p * A + q * B) / (p + q) - z)) x).re = ∑ i ∈ range (k + l + 1), c.re * (2 * pv (p + q) a b * (qm_product p A k q B l i * hb (p + q) ((p * A + q * B) / (p + q) - C) a i))
  rw [integral_finsetSum _ fun _ _ => ((winv _).mul_rapid (D_CT h0 _ _ _ _ _).rapid).integrable]
  --> ⊢ ∑ i ∈ range (k + l + 1), ∫ (a_1 : Space), 1 / ‖a_1 - ax C‖ * (c * ↑(qm_product p A k q B l i) * cy (p + q) a b … a_1).re = …
  congr! 1; rw [cou_D h0, Complex.re_mul_ofReal]; /-> a✝ : x✝ ∈ range (k + l + 1)  ⊢ c.re * qm_product p A k q B l x✝ * (2 * pv (p + q) a b * hb (p + q) ((p * A + q * B) / (p + q) - C) a x✝) = c.re * (2 * pv (p + q) a b * (qm_product p A k q B l x✝ * hb (p + q) ((p * A + q * B) / (p + q) - C) a x✝)) -/ ring
lemma cas_smul (r : ℝ) (z : ℂ) : cas (r*z) = r * cas z := by simp [cas]; /-> ⊢ r * z.re + r * z.im = r * (z.re + z.im) -/ ring
lemma cas_sum {ι} (s : Finset ι) (z : ι → ℂ) : cas (∑ i ∈ s, z i) = ∑ i ∈ s, cas (z i) := by simp [cas, sum_add_distrib]
lemma fr_r2 (p A C a b k x) : ‖x-ax C‖^2 * fr p A a b k x = fr p A (a+1) (b+1) k x + fr p A a b (k+2) x + 2*(A-C) * fr p A a b (k+1) x + (A-C)^2 * fr p A a b k x := by
  have : mo (a+1) (b+1) (ze x) = mo a b (ze x) * (ze x * conj (ze x)) := by simp only [mo]; /-> ⊢ ze x ^ (a + 1) * (starRingEnd ℂ) (ze x) ^ (b + 1) = ze x ^ a * (starRingEnd ℂ) (ze x) ^ b * (ze x * (starRingEnd ℂ) (ze x)) -/ ring
  simp only [fr, cy, pl, this, Complex.mul_conj, cas, Complex.re_mul_ofReal, Complex.im_mul_ofReal, line, nax]
  simp only [Complex.normSq_apply, ze]; ring
lemma fr_lap (p A a b k x) : lap (fr p A a b k) x = 4*a*b * fr p A (a-1) (b-1) k x + k*(k-1:ℝ) * fr p A a b (k-2) x + 4*p^2 * (fr p A (a+1) (b+1) k x + fr p A a b (k+2) x) - 2*p*(2*(a+b+k)+3) * fr p A a b k x ∧ ContDiff ℝ 2 (fr p A a b k) := by
  let F (c : ℂ) (a b k) (x : Space) := (c * cy p a b (line p A k) x).re
  have z (x) : ze x = x 0 + Complex.I * x 1 := by apply Complex.ext <;> simp [ze]
  have sm (c a b k) : ContDiff ℝ 2 (F c a b k) := by
    have o : ContDiff ℝ 2 Complex.ofReal := Complex.ofRealCLM.contDiff
    have h1 : ContDiff ℝ 2 ze := by rw [funext z]; /-> ⊢ ContDiff ℝ 2 fun x => ↑(x.ofLp 0) + Complex.I * ↑(x.ofLp 1) -/ exact (o.comp (by fun_prop)).add (contDiff_const.mul (o.comp (by fun_prop)))
    exact Complex.reCLM.contDiff.comp (contDiff_const.mul ((((h1.pow a).mul ((Complex.conjCLE.contDiff.comp h1).pow b)).mul (o.comp (by simp only [ga, ze]; fun_prop))).mul (o.comp (by unfold line; /-> ⊢ ContDiff ℝ 2 fun x => (x.ofLp 2 - A) ^ k * rexp (-p * (x.ofLp 2 - A) ^ 2) -/ fun_prop))))
  have df (c a b k x) : DifferentiableAt ℝ (F c a b k) x := (sm c a b k).differentiable (by norm_num) x
  have d (v : Space) (c a b k) : pd v (F c a b k) = fun x => F (c*ze v*a) (a-1) b k x + F (-c*ze v*p) a (b+1) k x + F (c*conj (ze v)*b) a (b-1) k x + F (-c*conj (ze v)*p) (a+1) b k x + F (c*v 2*k) a b (k-1) x + F (-c*v 2*2*p) a b (k+1) x := by
    ext x; refine pd_of_line (df ..) ?_
    --> ⊢ HasDerivAt (fun t => F c a b k (x + t • v)) (… + …) 0
    have l (i) : HasDerivAt (fun t : ℝ => (x+t•v) i) (v i) 0 := by simpa using ((hasDerivAt_id' (0:ℝ)).mul_const (v i)).const_add (x i)
    have h1 : HasDerivAt (fun t : ℝ => ze (x+t•v)) (ze v) 0 := by simp only [z]; /-> ⊢ HasDerivAt (fun t => ↑((x + t • v).ofLp 0) + Complex.I * ↑((x + t • v).ofLp 1)) (↑(v.ofLp 0) + Complex.I * ↑(v.ofLp 1)) 0 -/ exact (l 0).ofReal_comp.add ((l 1).ofReal_comp.const_mul _)
    have h2 : HasDerivAt (fun t : ℝ => conj (ze (x+t•v))) (conj (ze v)) 0 := h1.star
    have h3 : HasDerivAt (fun t : ℝ => (ga p (ze (x+t•v)) : ℂ)) (ga p (ze x) * (-p * (ze v * conj (ze x) + conj (ze v) * ze x))) 0 := by
      refine ((((l 0).fun_pow 2).fun_add ((l 1).fun_pow 2)).const_mul (-p)).exp.ofReal_comp.congr_deriv ?_
      --> ⊢ ↑(rexp (-p * ((x + 0 • v).ofLp 0 ^ 2 + (x + 0 • v).ofLp 1 ^ 2)) * (-p * (↑2 * (x + 0 • v).ofLp 0 ^ (2 - 1) * v.ofLp 0 + ↑2 * (x + 0 • v).ofLp 1 ^ (2 - 1) * v.ofLp 1))) = ↑(ga p (ze x)) * …
      rw [zero_smul, add_zero, Complex.ofReal_mul]; congr 1; /-> ⊢ ↑(-p * (↑2 * x.ofLp 0 ^ (2 - 1) * v.ofLp 0 + ↑2 * x.ofLp 1 ^ (2 - 1) * v.ofLp 1)) = -↑p * … -/ apply Complex.ext <;> simp [ze, -mul_eq_mul_left_iff, -mul_eq_zero] <;> ring
    have h4 := ((hasDerivAt_line (a := p) (A := A) (i := k) _).comp 0 (l 2)).ofReal_comp
    --> h4 : HasDerivAt (fun y => ↑((line p A k ∘ fun t => (x + t • v).ofLp 2) y)) (↑(line' p A k ((x + 0 • v).ofLp 2) * v.ofLp 2)) 0
    refine (Complex.reCLM.hasFDerivAt.comp_hasDerivAt 0 (((((h1.fun_pow a).fun_mul (h2.fun_pow b)).fun_mul h3).fun_mul h4).const_mul c)).congr_deriv ?_
    simp only [F, ← Complex.add_re, Complex.reCLM_apply, zero_smul, add_zero, Function.comp, line', cy, pl, mo]; congr 1; push_cast; ring
  have e (a b k) : fr p A a b k = F ⟨1,-1⟩ a b k := by ext x; /-> ⊢ fr p A a b k x = F { re := 1, im := -1 } a b k x -/ simp [F, fr, cas]
  simp only [e]; refine ⟨?_, sm ..⟩
  --> ⊢ lap (F { re := 1, im := -1 } a b k) x = 4 * ↑a * ↑b * F { re := 1, im := -1 } (a - 1) (b - 1) k x + ↑k * (↑k - 1) * F { re := 1, im := -1 } a b (k - 2) x + 4 * p ^ 2 * (F { re := 1, im := -1 } (a + 1) (b + 1) k x + F { re := 1, im := -1 } a b (k + 2) x) - 2 * p * (2 * (↑a + ↑b + ↑k) + 3) * F { re := 1, im := -1 } a b k x
  generalize (⟨1,-1⟩ : ℂ) = c
  --> c : ℂ
  --> ⊢ lap (F c a b k) x = 4 * ↑a * ↑b * F c (a - 1) (b - 1) k x + ↑k * (↑k - 1) * F c a b (k - 2) x + 4 * p ^ 2 * (F c (a + 1) (b + 1) k x + F c a b (k + 2) x) - 2 * p * (2 * (↑a + ↑b + ↑k) + 3) * F c a b k x
  have u0 : ze (unit 0) = 1 ∧ ze (unit 1) = Complex.I ∧ ze (unit 2) = 0 ∧ unit 0 2 = 0 ∧ unit 1 2 = 0 ∧ unit 2 2 = 1 := by simp [z, unit]
  simp only [lap, d]
  --> ⊢ ∑ x_1, pd (unit x_1) (fun x => F (c * ze (unit x_1) * ↑a) (a - 1) b k x + F (-c * ze (unit x_1) * ↑p) a (b + 1) k x + F (c * (starRingEnd ℂ) (ze (unit x_1)) * ↑b) a (b - 1) k x + F (-c * (starRingEnd ℂ) (ze (unit x_1)) * ↑p) (a + 1) b k x + F (c * ↑((unit x_1).ofLp 2) * ↑k) a b (k - 1) x + F (-c * ↑((unit x_1).ofLp 2) * 2 * ↑p) a b (k + 1) x) x = …
  simp (disch := repeat' first | exact df .. | apply DifferentiableAt.fun_add) only [pd_add, d]
  simp only [Fin.sum_univ_three, u0, F, ← Complex.add_re, ← Complex.re_ofReal_mul, ← Complex.sub_re, map_one, map_zero, Complex.conj_I]; congr 1
  rcases a with _|a <;> rcases b with _|b <;> rcases k with _|k <;> simp only [Nat.add_sub_cancel, Nat.zero_sub, show ∀ k : ℕ, k+1-2 = k-1 by omega] <;> push_cast <;> ring_nf <;> simp only [Complex.I_sq] <;> ring
end BH
end
end

-- Module Two
section
noncomputable section
namespace BH
open QM Real Finset QM.HermiteGaussian QM.Gaussian Numerics ComplexConjugate
abbrev Orb := Space → ℂ
notation "Gem" => (QM.Config 2 → ℝ)
def gm (f g : Orb) : Gem := fun y => cas (f (y 0) * g (y 1))
variable {f g h k : Orb} {p q a : ℝ}
lemma pair_rapid (hf : CT f) (hg : CT g) (c : ℂ) : Rapid fun y : Config 2 => (c * (f (y 0) * g (y 1))).re := by
  simpa [mul_sub, mul_add, sub_mul, add_mul, mul_assoc, ← sub_sub, sub_right_comm] using ((((hf.re.rapid.pair hg.re.rapid).sub (hf.im.rapid.pair hg.im.rapid)).slow_mul (Slow.const c.re)).sub (((hf.re.rapid.pair hg.im.rapid).add (hf.im.rapid.pair hg.re.rapid)).slow_mul (Slow.const c.im)))
lemma gm_rapid (hf : CT f) (hg : CT g) : Rapid (gm f g) := by
  convert pair_rapid hf hg ⟨1,-1⟩ using 2; simp [gm, cas]; /-> x✝ : Config 2  ⊢ (f (x✝ 0)).re * (g (x✝ 1)).re - (f (x✝ 0)).im * (g (x✝ 1)).im + ((f (x✝ 0)).re * (g (x✝ 1)).im + (f (x✝ 0)).im * (g (x✝ 1)).re) = (f (x✝ 0)).re * (g (x✝ 1)).re - (f (x✝ 0)).im * (g (x✝ 1)).im - (-((f (x✝ 0)).im * (g (x✝ 1)).re) + -((f (x✝ 0)).re * (g (x✝ 1)).im)) -/ ring
def gk (a : ℝ) : Gem := fun y => exp (-a*‖y 0-y 1‖^2)
lemma gk_slow (ha : 0≤a) : Slow (gk a) := (Tempered.gaussian (by fun_prop) ha).slow
def zz (a : ℝ) (Z W : ℝ → ℝ) := ∫ s, ∫ t, Z s * W t * exp (-a*(s-t)^2)
lemma zz_comm {Z W} (ha : 0≤a) (h : Integrable Z) (k : Integrable W) : zz a Z W = zz a W Z := by
  rw [zz, integral_integral_swap, zz]
  --> ⊢ ∫ (y : ℝ) (x : ℝ), Z x * W y * rexp (-a * (x - y) ^ 2) = ∫ (s : ℝ) (t : ℝ), W s * Z t * rexp (-a * (s - t) ^ 2)
  · congr! 4; /-> ⊢ Z x✝ * W x✝¹ * rexp (-a * (x✝ - x✝¹) ^ 2) = W x✝¹ * Z x✝ * rexp (-a * (x✝¹ - x✝) ^ 2) -/ ring_nf
  --> ⊢ Integrable (Function.uncurry fun s t => Z s * W t * rexp (-a * (s - t) ^ 2)) (volume.prod volume)
  exact (h.mul_prod k).mul_bdd (c := 1) (Continuous.aestronglyMeasurable (by fun_prop)) (.of_forall fun x => by simp; /-> x : ℝ × ℝ  ⊢ 0 ≤ a * (x.1 - x.2) ^ 2 -/ positivity)
lemma zz_odd {Z W : ℝ → ℝ} (h : ∀ s t, Z (-s) * W (-t) = -(Z s * W t)) : zz a Z W = 0 := by
  have : zz a Z W = - zz a Z W := by
    conv_lhs => rw [zz, ← integral_neg_eq_self]; enter [2,s]; rw [← integral_neg_eq_self]
    --> ⊢ ∫ (s : ℝ) (x : ℝ), Z (-s) * W (-x) * rexp (-a * (-s - -x) ^ 2) = -zz a Z W
    simp only [zz, ← integral_neg, h]; congr! 4; /-> ⊢ -(Z x✝¹ * W x✝) * rexp (-a * (-x✝¹ - -x✝) ^ 2) = -(Z x✝¹ * W x✝ * rexp (-a * (x✝¹ - x✝) ^ 2)) -/ ring_nf
  linarith
def hh (p q a d : ℝ) (n : ℕ) := √(π/(q+a)) * √(π/(p+q*a/(q+a))) * D n (p*(q*a/(q+a))/(p+q*a/(q+a))) d
lemma zz_D {ι κ} (hp : 0<p) (hq : 0<q) (ha : 0≤a) (I : Finset ι) (J : Finset κ) (c P : ι → ℝ) (d Q : κ → ℝ) (u : ι → ℕ) (v : κ → ℕ) :
    zz a (fun s => ∑ i ∈ I, c i * D (u i) p (P i-s)) (fun t => ∑ j ∈ J, d j * D (v j) q (Q j-t)) = ∑ i ∈ I, c i * ∑ j ∈ J, (-1)^v j * d j * hh p q a (P i-Q j) (u i+v j) := by
  have int {p q : ℝ} (hp : 0<p) (hq : 0≤q) (u v P C) : Integrable fun x => D u p (P-x) * D v q (x-C) :=
    (((trial_D hp u).comp (Proper.id.const_sub P)).mul_tempered ((tempered_D hq v).comp (by fun_prop))).integrable
  have h0 : 0 ≤ q*a/(q+a) := by positivity
  have e (s : ℝ) : ∫ t, (∑ j ∈ J, d j * D (v j) q (Q j-t)) * exp (-a*(s-t)^2) = ∑ j ∈ J, ((-1)^v j * d j * √(π/(q+a))) * D (v j) (q*a/(q+a)) (s-Q j) := by
    simp only [sub_sq_comm s, ← D_zero, sum_mul, mul_assoc]
    --> ⊢ ∫ (t : ℝ), ∑ x ∈ J, d x * (D (v x) q (Q x - t) * D 0 a (t - s)) = ∑ x ∈ J, (-1) ^ v x * (d x * (√(π / (q + a)) * D (v x) (q * a / (q + a)) (s - Q x)))
    rw [integral_finsetSum _ fun _ _ => (int hq ha ..).const_mul _]; congr! 1
    --> x✝ : κ;  a✝ : x✝ ∈ J
    --> ⊢ ∫ (a_1 : ℝ), d x✝ * (D (v x✝) q (Q x✝ - a_1) * D 0 a (a_1 - s)) = (-1) ^ v x✝ * (d x✝ * (√(π / (q + a)) * D (v x✝) (q * a / (q + a)) (s - Q x✝)))
    rw [integral_const_mul, integral_D_mul_D hq ha, ← neg_sub s, D_neg, add_zero]; /-> ⊢ d x✝ * (√(π / (q + a)) * ((-1) ^ v x✝ * …)) = (-1) ^ v x✝ * (d x✝ * (√(π / (q + a)) * D (v x✝) (q * a / (q + a)) (s - Q x✝))) -/ ring
  simp only [zz, mul_assoc (Finset.sum I _), integral_const_mul, e]
  --> ⊢ ∫ (s : ℝ), (∑ i ∈ I, c i * D (u i) p (P i - s)) * ∑ j ∈ J, (-1) ^ v j * d j * √(π / (q + a)) * D (v j) (q * a / (q + a)) (s - Q j) = …
  rw [integral_sum_mul_sum _ _ _ _ fun _ _ _ _ => int hp h0 ..]
  --> ⊢ ∑ i ∈ I, ∑ j ∈ J, (c i * ∫ (x : ℝ), D (u i) p (P i - x) * D (v j) (q * a / (q + a)) (x - Q j)) * ((-1) ^ v j * d j * √(π / (q + a))) = …
  simp only [integral_D_mul_D hp h0, mul_sum, hh]; congr! 2; /-> x✝¹ : ι;  a✝¹ : x✝¹ ∈ I;  x✝ : κ;  a✝ : x✝ ∈ J  ⊢ c x✝¹ * (√(π / (p + q * a / (q + a))) * D (u x✝¹ + v x✝) (p * (q * a / (q + a)) / (p + q * a / (q + a))) (P x✝¹ - Q x✝)) * ((-1) ^ v x✝ * d x✝ * √(π / (q + a))) = c x✝¹ * ((-1) ^ v x✝ * d x✝ * (√(π / (q + a)) * √(π / (p + q * a / (q + a))) * D (u x✝¹ + v x✝) (p * (q * a / (q + a)) / (p + q * a / (q + a))) (P x✝¹ - Q x✝))) -/ ring
lemma CT.conj (hf : CT f) : CT fun x => conj (f x) := fun c => by simpa using hf (starRingEnd ℂ c)
lemma two_cy (hp : 0<p) (hq : 0<q) (ha : 0≤a) {i j k l Z W} (h1 : CT (cy p i j Z)) (h2 : CT (cy q k l W)) (c : ℂ) :
    ∫ y, gk a y * (c * (cy p i j Z (y 0) * cy q k l W (y 1))).re = c.re * (xy p q a i j k l * zz a Z W) := by
  let F (y : Space × Space) : ℂ := gk a ![y.1,y.2] * (cy p i j Z y.1 * cy q k l W y.2)
  have hF : Integrable F (volume.prod volume) := (h1.int.mul_prod h2.int).bdd_mul (c := 1) (Continuous.aestronglyMeasurable (by simp only [gk]; fun_prop)) (.of_forall fun x => by
    --> x : Space × Space  ⊢ ‖↑(gk a ![x.1, x.2])‖ ≤ 1
    rw [Complex.norm_real]; simp [gk]; /-> ⊢ 0 ≤ a * ‖x.1 - x.2‖ ^ 2 -/ positivity)
  trans ∫ y, (c * F y).re
  --> ⊢ … = ∫ (y : Space × Space), (c * F y).re
  · rw [← (volume_preserving_finTwoArrow Space).integral_comp']; congr 1; ext y; simp only [F, mul_left_comm c (Complex.ofReal _), Complex.re_ofReal_mul]; /-> y : Config 2  ⊢ … = gk a ![(MeasurableEquiv.finTwoArrow y).1, (MeasurableEquiv.finTwoArrow y).2] * (c * (cy p i j Z (MeasurableEquiv.finTwoArrow y).1 * cy q k l W (MeasurableEquiv.finTwoArrow y).2)).re -/ rfl
  --> ⊢ ∫ (y : Space × Space), (c * F y).re = c.re * (xy p q a i j k l * zz a Z W)
  refine (integral_re (hF.const_mul c)).trans ?_
  --> ⊢ RCLike.re (∫ (x : Space × Space), c * F x ∂volume.prod volume) = c.re * (xy p q a i j k l * zz a Z W)
  rw [integral_const_mul, integral_prod _ hF]
  --> ⊢ RCLike.re (c * ∫ (x : Space) (y : Space), F (x, y)) = c.re * (xy p q a i j k l * zz a Z W)
  have e (x) : ∫ y, F (x,y) = (∫ w, pl p i j (ze x) * pl q k l w * ga a (ze x-w)) * (∫ t, Z (x 2) * W t * exp (-a*(x 2-t)^2) : ℝ) := by
    rw [← split]; congr 1; ext y
    --> y : Space
    --> ⊢ F (x, y) = pl p i j (ze x) * pl q k l (ze y) * ↑(ga a (ze x - ze y)) * ↑(Z (x.ofLp 2) * W (y.ofLp 2) * rexp (-a * (x.ofLp 2 - y.ofLp 2) ^ 2))
    have : gk a ![x,y] = ga a (ze x-ze y) * exp (-a*(x 2-y 2)^2) := by simp [gk, ga, ← exp_add, nsq, ze]; /-> ⊢ -(a * ((x.ofLp 0 - y.ofLp 0) ^ 2 + (x.ofLp 1 - y.ofLp 1) ^ 2 + (x.ofLp 2 - y.ofLp 2) ^ 2)) = -(a * ((x.ofLp 0 - y.ofLp 0) ^ 2 + (x.ofLp 1 - y.ofLp 1) ^ 2)) + -(a * (x.ofLp 2 - y.ofLp 2) ^ 2) -/ ring
    simp only [F, this, cy, Complex.ofReal_mul]; /-> ⊢ ↑(ga a (ze x - ze y)) * ↑(rexp (-a * (x.ofLp 2 - y.ofLp 2) ^ 2)) * (pl p i j (ze x) * ↑(Z (x.ofLp 2)) * (pl q k l (ze y) * ↑(W (y.ofLp 2)))) = … * (↑(Z (x.ofLp 2)) * ↑(W (y.ofLp 2)) * ↑(rexp (-a * (x.ofLp 2 - y.ofLp 2) ^ 2))) -/ ring
  simp only [e]
  --> ⊢ RCLike.re (c * ∫ (x : Space), (∫ (w : ℂ), pl p i j (ze x) * pl q k l w * ↑(ga a (ze x - w))) * ↑(∫ (t : ℝ), Z (x.ofLp 2) * W t * rexp (-a * (x.ofLp 2 - t) ^ 2))) = …
  rw [split (fun z => ∫ w, pl p i j z * pl q k l w * ga a (z-w)) (fun s => ∫ t, Z s * W t * exp (-a*(s-t)^2)), xy_val hp hq ha, ← zz]; /-> ⊢ RCLike.re (c * (↑(xy p q a i j k l) * ↑(zz a Z W))) = c.re * (xy p q a i j k l * zz a Z W) -/ simp
def ip (K F G : Gem) := ∫ y, K y * (F y * G y)
lemma gm_val {p1 p2 p3 p4 : ℝ} (hp : 0<p1+p3) (hq : 0<p2+p4) (ha : 0≤a) {i1 j1 i2 j2 i3 j3 i4 j4 Z1 Z2 Z3 Z4}
    (h1 : CT (cy p1 i1 j1 Z1)) (h2 : CT (cy p2 i2 j2 Z2)) (h3 : CT (cy p3 i3 j3 Z3)) (h4 : CT (cy p4 i4 j4 Z4)) :
    ip (gk a) (gm (cy p1 i1 j1 Z1) (cy p2 i2 j2 Z2)) (gm (cy p3 i3 j3 Z3) (cy p4 i4 j4 Z4)) =
    xy (p1+p3) (p2+p4) a (j1+i3) (i1+j3) (j2+i4) (i2+j4) * zz a (fun z => Z1 z*Z3 z) (fun z => Z2 z*Z4 z) := by
  have a1 := h1.conj.mul h3; have a2 := h2.conj.mul h4; have a3 := h1.mul h3; have a4 := h2.mul h4
  --> a1 : CT fun x => (starRingEnd ℂ) (cy p1 i1 j1 Z1 x) * cy p3 i3 j3 Z3 x
  --> a2 : CT fun x => (starRingEnd ℂ) (cy p2 i2 j2 Z2 x) * cy p4 i4 j4 Z4 x
  --> a3 : CT fun x => cy p1 i1 j1 Z1 x * cy p3 i3 j3 Z3 x
  --> a4 : CT fun x => cy p2 i2 j2 Z2 x * cy p4 i4 j4 Z4 x
  simp only [cy_conj, cy_mul] at a1 a2 a3 a4
  --> a1 : CT fun x => cy (p1 + p3) (j1 + i3) (i1 + j3) (fun z => Z1 z * Z3 z) x
  --> a2 : CT fun x => cy (p2 + p4) (j2 + i4) (i2 + j4) (fun z => Z2 z * Z4 z) x
  --> a3 : CT fun x => cy (p1 + p3) (i1 + i3) (j1 + j3) (fun z => Z1 z * Z3 z) x
  --> a4 : CT fun x => cy (p2 + p4) (i2 + i4) (j2 + j4) (fun z => Z2 z * Z4 z) x
  simp only [ip, gm, cas_mul, map_mul, cy_conj, mul_mul_mul_comm (cy p1 _ _ _ _) (cy p2 _ _ _ _), cy_mul, mul_add]
  --> ⊢ ∫ (y : Config 2), gk a y * (1 * (cy (p1 + p3) (j1 + i3) (i1 + j3) (fun z => Z1 z * Z3 z) (y 0) * cy (p2 + p4) (j2 + i4) (i2 + j4) (fun z => Z2 z * Z4 z) (y 1))).re + gk a y * (-Complex.I * (cy (p1 + p3) (i1 + i3) (j1 + j3) (fun z => Z1 z * Z3 z) (y 0) * cy (p2 + p4) (i2 + i4) (j2 + j4) (fun z => Z2 z * Z4 z) (y 1))).re = …
  rw [integral_add ((pair_rapid a1 a2 _).slow_mul (gk_slow ha)).integrable ((pair_rapid a3 a4 _).slow_mul (gk_slow ha)).integrable, two_cy hp hq ha a1 a2, two_cy hp hq ha a3 a4]; /-> ⊢ Complex.re 1 * (… * …) + (-Complex.I).re * (xy (p1 + p3) (p2 + p4) a (i1 + i3) (j1 + j3) (i2 + i4) (j2 + j4) * zz a (fun z => Z1 z * Z3 z) fun z => Z2 z * Z4 z) = xy (p1 + p3) (p2 + p4) a (j1 + i3) (i1 + j3) (j2 + i4) (i2 + j4) * zz a (fun z => Z1 z * Z3 z) fun z => Z2 z * Z4 z -/ simp
lemma ip_comm (K F G) : ip K F G = ip K G F := by simp only [ip, mul_comm]
lemma ip_sum {ι} {K F : Gem} {G : ι → Gem} (hK : Slow K) (hF : Rapid F) (hG : ∀ i, Rapid (G i)) (s : Finset ι) (c : ι → ℝ) : ip K F (fun y => ∑ i ∈ s, c i * G i y) = ∑ i ∈ s, c i * ip K F (G i) := by
  simp only [ip, mul_sum, mul_left_comm _ (c _)]
  --> ⊢ ∫ (y : Config 2), ∑ x ∈ s, c x * (K y * (F y * G x y)) = ∑ i ∈ s, c i * ∫ (y : Config 2), K y * (F y * G i y)
  rw [integral_finsetSum _ fun i _ => (((hG i).slow_mul hF.slow).slow_mul hK).integrable.const_mul _]; /-> ⊢ ∑ i ∈ s, ∫ (a : Config 2), c i * (K a * (F a * G i a)) = ∑ i ∈ s, c i * ∫ (y : Config 2), K y * (F y * G i y) -/ simp only [integral_const_mul]
lemma gm_sumL {ι} (s : Finset ι) (c : ι → ℝ) (f : ι → Orb) (g) : gm (fun x => ∑ i ∈ s, c i * f i x) g = fun y => ∑ i ∈ s, c i * gm (f i) g y := by
  ext y; /-> y : Config 2  ⊢ gm (fun x => ∑ i ∈ s, ↑(c i) * f i x) g y = ∑ i ∈ s, c i * gm (f i) g y -/ simp only [gm, sum_mul, cas_sum, mul_assoc, cas_smul]
lemma gm_sumR {ι} (s : Finset ι) (c : ι → ℝ) (f : ι → Orb) (g) : gm g (fun x => ∑ i ∈ s, c i * f i x) = fun y => ∑ i ∈ s, c i * gm g (f i) y := by
  ext y; /-> y : Config 2  ⊢ gm g (fun x => ∑ i ∈ s, ↑(c i) * f i x) y = ∑ i ∈ s, c i * gm g (f i) y -/ simp only [gm, mul_sum, cas_sum, mul_left_comm (g _), cas_smul]
def sw (F : Gem) : Gem := fun y => F ![y 1, y 0]
def mir : Space ≃ₗᵢ[ℝ] Space := LinearIsometryEquiv.piLpCongrRight 2 fun i => if i = 1 then .neg ℝ else .refl ℝ ℝ
def mi (F : Gem) : Gem := fun y => F fun i => mir (y i)
lemma cy_mir (p a b Z x) : cy p a b Z (mir x) = cy p b a Z x := by
  have : ze (mir x) = conj (ze x) ∧ mir x 2 = x 2 := by simp [ze, mir, Complex.ext_iff]
  simp only [cy, pl, mo, ga, this, Complex.conj_conj, Complex.conj_re, Complex.conj_im, neg_sq]; /-> ⊢ (starRingEnd ℂ) (ze x) ^ a * ze x ^ b * ↑(rexp (-p * ((ze x).re ^ 2 + (ze x).im ^ 2))) * ↑(Z (x.ofLp 2)) = ze x ^ b * (starRingEnd ℂ) (ze x) ^ a * ↑(rexp (-p * ((ze x).re ^ 2 + (ze x).im ^ 2))) * ↑(Z (x.ofLp 2)) -/ ring
lemma ip_sw (k : ℝ → ℝ) (F G) : ip (fun y => k ‖y 0-y 1‖) (sw F) (sw G) = ip (fun y => k ‖y 0-y 1‖) F G := by
  simp only [ip, ← (volume_preserving_finTwoArrow Space).symm.integral_comp']
  --> ⊢ ∫ (x : Space × Space), k ‖MeasurableEquiv.finTwoArrow.symm x 0 - MeasurableEquiv.finTwoArrow.symm x 1‖ * (sw F (MeasurableEquiv.finTwoArrow.symm x) * sw G (MeasurableEquiv.finTwoArrow.symm x)) = ∫ (x : Space × Space), k ‖MeasurableEquiv.finTwoArrow.symm x 0 - MeasurableEquiv.finTwoArrow.symm x 1‖ * (F (MeasurableEquiv.finTwoArrow.symm x) * G (MeasurableEquiv.finTwoArrow.symm x))
  rw [Measure.volume_eq_prod, ← integral_prod_swap]; congr 1; ext y
  --> y : Space × Space
  --> ⊢ k ‖MeasurableEquiv.finTwoArrow.symm y.swap 0 - MeasurableEquiv.finTwoArrow.symm y.swap 1‖ * (sw F (MeasurableEquiv.finTwoArrow.symm y.swap) * sw G (MeasurableEquiv.finTwoArrow.symm y.swap)) = k ‖MeasurableEquiv.finTwoArrow.symm y 0 - MeasurableEquiv.finTwoArrow.symm y 1‖ * (F (MeasurableEquiv.finTwoArrow.symm y) * G (MeasurableEquiv.finTwoArrow.symm y))
  change k ‖y.2-y.1‖ * _ = k ‖y.1-y.2‖ * _
  --> ⊢ k ‖y.2 - y.1‖ * … = k ‖y.1 - y.2‖ * …
  rw [norm_sub_rev]; /-> ⊢ k ‖y.1 - y.2‖ * … = … -/ rfl
lemma ip_mi (k : ℝ → ℝ) (F G) : ip (fun y => k ‖y 0-y 1‖) (mi F) (mi G) = ip (fun y => k ‖y 0-y 1‖) F G := by
  symm; rw [ip, ← (volume_preserving_pi fun _ : Fin 2 => mir.measurePreserving).integral_comp (MeasurableEquiv.piCongrRight fun _ : Fin 2 => mir.toHomeomorph.toMeasurableEquiv).measurableEmbedding]
  --> ⊢ ∫ (x : Fin 2 → Space), k ‖(fun i => mir (x i)) 0 - (fun i => mir (x i)) 1‖ * ((F fun i => mir (x i)) * G fun i => mir (x i)) ∂volume = …
  simp only [← map_sub, LinearIsometryEquiv.norm_map]; /-> ⊢ ∫ (x : Fin 2 → Space), k ‖x 0 - x 1‖ * … ∂volume = … -/ rfl
lemma sw_gm (f g) : sw (gm f g) = gm g f := by ext y; /-> y : Config 2  ⊢ sw (gm f g) y = gm g f y -/ simp [sw, gm, mul_comm]
def ww : Gem := fun y => 1/‖y 0-y 1‖ + 0.001
@[fun_prop] lemma ww_weight : Weight ww := by unfold ww; /-> ⊢ Weight fun y => 1 / ‖y 0 - y 1‖ + 1e-3 -/ fun_prop (disch := decide)
lemma baz {ι} [Fintype ι] {K u : Gem} (hK : Slow K) (h : ∀ y, y 0 ≠ y 1 → 1 ≤ ww y * K y) (hu : Rapid u) {G : ι → Gem} (hG : ∀ i, Rapid (G i)) (c : ι → ℝ) :
    2 * ∑ i, c i * (∫ y, G i y * u y) - ∑ i, ∑ j, c i * ip K (G i) (G j) * c j ≤ ∫ y, ww y * u y^2 := by
  let F : Gem := fun y => ∑ i, c i * G i y
  have hF : Rapid F := by fun_prop
  have a : ∑ i, c i * (∫ y, G i y * u y) = ∫ y, F y * u y := by
    simp only [F, sum_mul, mul_assoc]; rw [integral_finsetSum _ (by fun_prop)]; /-> ⊢ ∑ i, c i * ∫ (y : Config 2), G i y * u y = ∑ i, ∫ (a : Config 2), c i * (G i a * u a) -/ simp only [integral_const_mul]
  have b : ∑ i, ∑ j, c i * ip K (G i) (G j) * c j = ip K F F := by
    rw [ip_sum hK hF hG]; congr! 1 with i; rw [ip_comm, ip_sum hK (hG i) hG, mul_sum]; congr! 1; /-> i : ι;  a✝¹ : i ∈ univ;  x✝ : ι;  a✝ : x✝ ∈ univ  ⊢ c i * ip K (G i) (G x✝) * c x✝ = c i * (c x✝ * ip K (G i) (G x✝)) -/ ring
  clear_value F
  rw [a, b, ip, ← integral_const_mul, ← integral_sub (by fun_prop) (by fun_prop)]
  --> ⊢ ∫ (a : Config 2), 2 * (F a * u a) - K a * (F a * F a) ≤ ∫ (y : Config 2), ww y * u y ^ 2
  refine integral_mono_ae (by fun_prop) (ww_weight.mul_rapid (by fun_prop (disch := norm_num))).integrable (ae_distinct.mono fun y hy => ?_)
  --> y : Config 2;  hy : ∀ (i j : Fin 2), i ≠ j → y i ≠ y j
  --> ⊢ (fun a => 2 * (F a * u a) - K a * (F a * F a)) y ≤ (fun y => ww y * u y ^ 2) y
  have w : 0 < ww y := by unfold ww; /-> ⊢ 0 < 1 / ‖y 0 - y 1‖ + 1e-3 -/ positivity
  refine le_of_mul_le_mul_left ?_ w
  --> ⊢ ww y * (fun a => 2 * (F a * u a) - K a * (F a * F a)) y ≤ ww y * (fun y => ww y * u y ^ 2) y
  nlinarith [sq_nonneg (ww y*u y-F y), mul_le_mul_of_nonneg_right (h y (hy 0 1 (by decide))) (sq_nonneg (F y))]
end BH
end
end

-- Module Cm
def Cm.Facts : Prop :=
  (∀ «k» : ℕ, «k» < (Numerics.«c_nk») → (((Numerics.«c_fa» «k») = (0 : ℝ)) ∨ ((Numerics.«c_fc» «k») ≤ (0 : ℝ)))) ∧
  (∀ «i» : ℕ, «i» < (4000000 : ℕ) → ((Numerics.«c_t» (Numerics.«c_grid» («i» + (1 : ℕ)))) ≤ (Numerics.«c_f» (Numerics.«c_grid» «i»)))) ∧
  ((1000 : ℝ) ≤ (Numerics.«c_f» (Numerics.«c_grid» (4000000 : ℕ)))) ∧
  True
section
noncomputable section
namespace BH
open QM Real Finset Numerics
lemma c_pv_eq : c_pv = pv := by unfold c_pv pv; /-> ⊢ (fun p a b => if a = b then π * ↑a.factorial / p ^ (a + 1) else 0) = fun p a b => if a = b then π * ↑a.factorial / p ^ (a + 1) else 0 -/ simp
lemma c_xy_eq : c_xy = xy := by unfold c_xy xy; /-> ⊢ (fun p q g a b c d => ∑ t ∈ range (min c d + 1), ↑(c.choose t) * ↑(d.choose t) * (g / (q + g)) ^ (c - t + (d - t)) * c_pv (q + g) t t * c_pv (p + q * g / (q + g)) (a + (c - t)) (b + (d - t))) = fun p q g a b c d => ∑ t ∈ range (min c d + 1), ↑(c.choose t) * ↑(d.choose t) * (g / (q + g)) ^ (c - t + (d - t)) * pv (q + g) t t * pv (p + q * g / (q + g)) (a + (c - t)) (b + (d - t)) -/ simp [c_pv_eq]
lemma fa_nn (k) : 0 ≤ c_fa k := abs_nonneg _
def KK : Gem := fun y => c_f ‖y 0-y 1‖
lemma KK_slow : Slow KK := by unfold KK c_f; /-> ⊢ Slow fun y => ∑ k ∈ range c_nk, c_fc k * rexp (-c_fa k * ‖y 0 - y 1‖ ^ 2) -/ exact Slow.sum _ fun k _ => (Slow.const _).mul (gk_slow (fa_nn k))
lemma KK_ip {F G} (hF : Rapid F) (hG : Rapid G) : ip KK F G = ∑ k ∈ range c_nk, c_fc k * ip (gk (c_fa k)) F G := by
  simp only [ip, KK, c_f, sum_mul, mul_assoc, ← integral_const_mul]
  --> ⊢ ∫ (y : Config 2), ∑ x ∈ range c_nk, c_fc x * (rexp (-c_fa x * ‖y 0 - y 1‖ ^ 2) * (F y * G y)) = ∑ k ∈ range c_nk, ∫ (a : Config 2), c_fc k * (gk (c_fa k) a * (F a * G a))
  exact integral_finsetSum _ fun k _ => ((hG.slow_mul hF.slow).slow_mul (gk_slow (fa_nn k))).integrable.const_mul _
lemma KK_ge (h : Cm.Facts) (y : Config 2) (hy : y 0 ≠ y 1) : 1 ≤ ww y * KK y := by
  obtain ⟨h1,h2,h3,-⟩ := h
  --> h1 : ∀ k < c_nk, c_fa k = 0 ∨ c_fc k ≤ 0;  h2 : ∀ i < 4000000, c_t (c_grid (i + 1)) ≤ c_f (c_grid i)
  --> h3 : 1000 ≤ c_f (c_grid 4000000)
  have hr := norm_sub_pos_iff.2 hy
  --> hr : 0 < ‖y 0 - y 1‖
  simp only [ww, KK]; generalize ‖y 0-y 1‖ = r at *
  --> r : ℝ;  hr : 0 < r  ⊢ 1 ≤ (1 / r + 1e-3) * c_f r
  have g0 (i) : 0 ≤ c_grid i := mul_nonneg (by norm_num) (sub_nonneg.2 (by norm_num))
  have mo (i) (h : c_grid i ≤ r) : c_f (c_grid i) ≤ c_f r := sum_le_sum fun k hk => by
    --> i : ℕ;  h : c_grid i ≤ r;  k : ℕ;  hk : k ∈ range c_nk
    --> ⊢ c_fc k * rexp (-c_fa k * c_grid i ^ 2) ≤ c_fc k * rexp (-c_fa k * r ^ 2)
    rcases h1 k (mem_range.1 hk) with e | e
    --> e : c_fa k = 0
    · simp [e]
    --> e : c_fc k ≤ 0
    exact mul_le_mul_of_nonpos_left (exp_le_exp.2 (mul_le_mul_of_nonpos_left (pow_le_pow_left₀ (g0 i) h 2) (neg_nonpos.2 (fa_nn k)))) e
  have key (n) : n ≤ 4000000 → r < c_grid n → c_t r ≤ c_f r := by
    induction n with
    --> ⊢ 0 ≤ 4000000 → r < c_grid 0 → c_t r ≤ c_f r
    | zero => simp [c_grid]; intro; /-> a✝ : r < 0 -/ linarith
    | succ n ih =>
      --> ih : n ≤ 4000000 → r < c_grid n → c_t r ≤ c_f r
      --> ⊢ n + 1 ≤ 4000000 → r < c_grid (n + 1) → c_t r ≤ c_f r
      intro a b
      --> a : n + 1 ≤ 4000000;  b : r < c_grid (n + 1)
      rcases lt_or_ge r (c_grid n) with c | c
      --> c : r < c_grid n
      · exact ih (by omega) c
      --> c : c_grid n ≤ r
      refine le_trans ?_ ((h2 n a).trans (mo n c))
      --> ⊢ c_t r ≤ c_t (c_grid (n + 1))
      have := g0 (n+1)
      --> this : 0 ≤ c_grid (n + 1)
      rw [c_t, c_t, div_le_div_iff₀ (by positivity) (by positivity)]; /-> ⊢ r * (1 + 1e-3 * c_grid (n + 1)) ≤ c_grid (n + 1) * (1 + 1e-3 * r) -/ linarith
  have : c_t r ≤ c_f r := (lt_or_ge _ _).elim (key _ le_rfl) fun c => le_trans (by rw [c_t, div_le_iff₀ (by positivity)]; norm_num; linarith) (h3.trans (mo _ c))
  refine le_trans (le_of_eq ?_) (mul_le_mul_of_nonneg_left this (by positivity))
  --> ⊢ 1 = (1 / r + 1e-3) * c_t r
  unfold c_t; /-> ⊢ 1 = (1 / r + 1e-3) * (r / (1 + 1e-3 * r)) -/ field_simp
lemma scat {n k : ℕ} {e : ℕ → ℕ} (h : ∀ a<k, e a<n) (c f : ℕ → ℝ) : ∑ i ∈ range n, (∑ a ∈ range k, if e a = i then c a else 0) * f i = ∑ a ∈ range k, c a * f (e a) := by
  simp only [sum_mul]; rw [sum_comm]; exact sum_congr rfl fun a ha => by simp [h a (mem_range.1 ha)]
lemma mvec {ι κ} (s : Finset ι) (t : Finset κ) (c : κ → ℝ) (A : κ → ι → ℝ) (f : ι → ℝ) : ∑ i ∈ s, (∑ a ∈ t, c a * A a i) * f i = ∑ a ∈ t, c a * ∑ i ∈ s, A a i * f i := by
  simp only [sum_mul, mul_sum, mul_assoc]; rw [sum_comm]
end BH
end
end

-- Module Leh
section
noncomputable section
namespace BH
open QM Real Finset
def Gf (z θ : ℝ) (C : Space) (u a t u' t' : Space → ℝ) : ℝ :=
  (2+2*z/θ) * (∫ x, 1 * (t x * u' x)) + (∫ x, 1 * (a x * u' x)) + (z+z^2/θ) * (∫ x, 1/‖x-C‖ * (u x * u' x)) + 1/θ * ∫ x, ‖x-C‖ * (t x * t' x)
lemma wsum {ι κ} {w : Space → ℝ} (hw : Weight w) {f : ι → Space → ℝ} {g : κ → Space → ℝ} (hf : ∀ i, Trial (f i)) (hg : ∀ i, Trial (g i)) (s : Finset ι) (t : Finset κ) (c : ι → ℝ) (d : κ → ℝ) :
    ∫ x, w x * ((∑ i ∈ s, c i * f i x) * ∑ j ∈ t, d j * g j x) = ∑ i ∈ s, c i * ∑ j ∈ t, d j * ∫ x, w x * (f i x * g j x) := by
  have := integral_sum_mul_sum (μ := volume) (u := fun i x => w x * f i x) (w := g) s t c d fun i _ j _ => ((hw.mul_rapid (hf i).rapid).mul_slow (hg j).slow).integrable
  --> this : ∫ (x : Space), (∑ i ∈ s, c i * (w x * f i x)) * ∑ j ∈ t, d j * g j x = ∑ i ∈ s, ∑ j ∈ t, (c i * ∫ (x : Space), w x * f i x * g j x) * d j
  simp only [mul_left_comm _ (w _), ← mul_sum, mul_assoc (w _)] at this
  --> this : ∫ (x : Space), w x * ((∑ i ∈ s, c i * f i x) * ∑ j ∈ t, d j * g j x) = ∑ x ∈ s, ∑ x_1 ∈ t, (c x * ∫ (x_2 : Space), w x_2 * (f x x_2 * g x_1 x_2)) * d x_1
  rw [this]; simp only [mul_sum]; congr! 2; /-> x✝¹ : ι;  a✝¹ : x✝¹ ∈ s;  x✝ : κ;  a✝ : x✝ ∈ t  ⊢ (c x✝¹ * ∫ (x : Space), w x * (f x✝¹ x * g x✝ x)) * d x✝ = c x✝¹ * (d x✝ * ∫ (x : Space), w x * (f x✝¹ x * g x✝ x)) -/ ring
lemma lsum {ι} {w : Space → ℝ} (hw : Weight w) {f : ι → Space → ℝ} (hf : ∀ i, Trial (f i)) (s : Finset ι) (c : ι → ℝ) :
    ∫ x, (∑ i ∈ s, c i * f i x) * w x = ∑ i ∈ s, c i * ∫ x, f i x * w x := by
  simp only [sum_mul, mul_assoc]; rw [integral_finsetSum _ fun i _ => (hw.rapid_mul (hf i).rapid).integrable.const_mul _]; /-> ⊢ ∑ i ∈ s, ∫ (a : Space), c i * (f i a * w a) = ∑ i ∈ s, c i * ∫ (x : Space), f i x * w x -/ simp only [integral_const_mul]
def IsA (e : ℝ) (u a : Space → ℝ) := ∀ f, Trial f → form₁ (fun _ => e) u f = ∫ x, a x * f x
lemma IsA.sum {ι e} {u a : ι → Space → ℝ} (hu : ∀ i, Trial (u i)) (ha : ∀ i, Trial (a i)) (s : Finset ι) (c : ι → ℝ) (h : ∀ i ∈ s, c i ≠ 0 → IsA e (u i) (a i)) : IsA e (fun x => ∑ i ∈ s, c i * u i x) (fun x => ∑ i ∈ s, c i * a i x) := fun f hf => by
  --> ⊢ form₁ (fun x => e) (fun x => ∑ i ∈ s, c i * u i x) f = ∫ (x : Space), (fun x => ∑ i ∈ s, c i * a i x) x * f x
  rw [form₁_sum (by fun_prop) _ _ (fun i _ => hu i) hf, lsum hf.weight ha]
  --> ⊢ ∑ i ∈ s, c i * form₁ (fun x => e) (u i) f = ∑ i ∈ s, c i * ∫ (x : Space), a i x * f x
  refine sum_congr rfl fun i hi => ?_
  --> i : ι;  hi : i ∈ s  ⊢ c i * form₁ (fun x => e) (u i) f = c i * ∫ (x : Space), a i x * f x
  by_cases h0 : c i = 0
  --> h0 : c i = 0
  · simp [h0]
  --> h0 : ¬c i = 0
  rw [h i hi h0 f hf]
def stu (κ : ℝ) (C : Space) (q : ℕ × ℤ × ℕ) (x : Space) := sturmian κ q (x-C)/‖x-C‖
lemma stu_w {κ C q n} (hκ : 0<κ) (h : q ∈ hydrogenShells n) : Weight (stu κ C q) := by
  have := ((winv C).mul_rapid ((trial_sturmian hκ h).comp (Proper.id.sub_const C)).rapid).weight
  --> this : Weight fun x => 1 / ‖x - C‖ * sturmian κ q (x - C)
  convert this using 2; simp [stu]; /-> ⊢ sturmian κ q (x✝ - C) / ‖x✝ - C‖ = ‖x✝ - C‖⁻¹ * sturmian κ q (x✝ - C) -/ ring
def Df (e z : ℝ) (C : Space) (f : Space → ℝ) := form₁ (fun _ => e) f f - z * ∫ x, 1/‖x-C‖ * f x^2
lemma centre1 {κ z θ : ℝ} {n : ℕ} (hκ : 0<κ) (hθ : 0<θ) (hz : κ*(n+1) = z+θ) {C} {u a t f : Space → ℝ} (hu : Trial u) (ha : Trial a) (ht : Trial t) (hf : Trial f) (hA : IsA (κ^2/2) u a)
    (o : ∀ q ∈ hydrogenShells n, ∫ x, u x * stu κ C q x = ∫ x, f x * stu κ C q x) : 2 * (∫ x, (t x+a x) * f x) - Gf z θ C u a t u t ≤ Df (κ^2/2) z C f := by
  have hg : Trial fun x => f x + -1 * u x := by fun_prop
  have h := hg.le_form₁ (by fun_prop) (u := stu κ C) (fun _ => stu_w hκ) fun g => sturmian_shells hκ C n
  --> h : (-(κ ^ 2 / 2) * ∫ (x : Space), (f x + -1 * u x) ^ 2) - ∑ a ∈ hydrogenShells n, κ * (↑n - ↑a.1 - ↑a.2.2) * (∫ (x : Space), stu κ C a x * (f x + -1 * u x)) ^ 2 ≤ form₁ (fun x => -(κ * (↑n + 1)) / ‖x - C‖) (fun x => f x + -1 * u x) fun x => f x + -1 * u x
  rw [sum_eq_zero fun q hq => by
    --> q : ℕ × ℤ × ℕ;  hq : q ∈ hydrogenShells n
    --> ⊢ κ * (↑n - ↑q.1 - ↑q.2.2) * (∫ (x : Space), stu κ C q x * (f x + -1 * u x)) ^ 2 = 0
    simp only [mul_comm (stu _ _ _ _), neg_one_mul, ← sub_eq_add_neg, sub_mul]
    --> ⊢ κ * (↑n - ↑q.1 - ↑q.2.2) * (∫ (x : Space), f x * stu κ C q x - u x * stu κ C q x) ^ 2 = 0
    rw [integral_sub ((stu_w hκ hq).rapid_mul hf.rapid).integrable ((stu_w hκ hq).rapid_mul hu.rapid).integrable, o q hq]; simp, form₁_self (by fun_prop) hg, hz] at h
  --> h : … - 0 ≤ (∫ (x : Space), gradSq (fun x => f x + -1 * u x) x) / 2 + ∫ (x : Space), -(z + θ) / ‖x - C‖ * (f x + -1 * u x) ^ 2
  have W : Weight fun _ : Space => κ^2/2 := by fun_prop
  --> W : Weight fun x => κ ^ 2 / 2
  have hn : Trial fun x => -1 * u x := by fun_prop
  have e := form₁_self W hg
  --> e : (form₁ (fun x => κ ^ 2 / 2) (fun x => f x + -1 * u x) fun x => f x + -1 * u x) = (∫ (x : Space), gradSq (fun x => f x + -1 * u x) x) / 2 + ∫ (x : Space), κ ^ 2 / 2 * (f x + -1 * u x) ^ 2
  rw [form₁_add W hf hn hg, form₁_const_mul, form₁_comm, form₁_add W hf hn hf, form₁_const_mul, hA _ hf, hA _ hg, integral_const_mul] at e
  --> e : (form₁ (fun x => κ ^ 2 / 2) f f + -1 * ∫ (x : Space), a x * f x) + -1 * ∫ (x : Space), a x * (f x + -1 * u x) = … + κ ^ 2 / 2 * ∫ (a : Space), (f a + -1 * u a) ^ 2
  have k : 0 ≤ ∫ x, (a x * f x + a x * (f x + -1*u x) + (2+2*z/θ) * (1*(t x*u x)) + 1*(a x*u x) + (z+z^2/θ) * (1/‖x-C‖ * (u x*u x)) + 1/θ * (‖x-C‖ * (t x*t x)) - z * (1/‖x-C‖ * f x^2) - 2*((t x+a x)*f x) - -(z+θ)/‖x-C‖ * (f x + -1*u x)^2) := by
    refine integral_nonneg_of_ae ((Measure.ae_ne volume C).mono fun x hx => ?_)
    --> x : Space;  hx : x ≠ C  ⊢ 0 x ≤ (fun x => …) x
    have := norm_sub_pos_iff.2 hx
    --> this : 0 < ‖x - C‖
    refine le_of_le_of_eq (b := (θ*(f x-u x)-z*u x-‖x-C‖*t x)^2/(θ*‖x-C‖)) (by simp only [Pi.zero_apply]; positivity) ?_
    --> ⊢ (θ * (f x - u x) - z * u x - ‖x - C‖ * t x) ^ 2 / (θ * ‖x - C‖) = …
    field_simp; /-> ⊢ (θ * (f x - u x) - u x * z - ‖x - C‖ * t x) ^ 2 = ‖x - C‖ * (θ * a x * (f x + (f x + -u x)) + u x * t x * 2 * (θ + z) + θ * u x * a x) + u x ^ 2 * z * (θ + z) + ‖x - C‖ ^ 2 * t x ^ 2 - θ * f x ^ 2 * z - θ * f x * ‖x - C‖ * 2 * (t x + a x) - -(θ * (f x + -u x) ^ 2 * (z + θ)) -/ ring
  simp (disch := fun_prop) only [integral_add, integral_sub, integral_const_mul] at k
  simp only [Gf, Df, integral_const_mul]; /-> ⊢ … - ((((2 + 2 * z / θ) * (1 * ∫ (a : Space), t a * u a) + 1 * ∫ (a_1 : Space), a a_1 * u a_1) + (z + z ^ 2 / θ) * ∫ (x : Space), 1 / ‖x - C‖ * (u x * u x)) + 1 / θ * ∫ (x : Space), ‖x - C‖ * (t x * t x)) ≤ form₁ (fun x => κ ^ 2 / 2) f f - z * ∫ (x : Space), 1 / ‖x - C‖ * f x ^ 2 -/ linarith
theorem leh {J C : Type} [Fintype J] [Fintype C] {κ z θ : ℝ} {n : ℕ} (hκ : 0<κ) (hθ : 0<θ) (hz : κ*(n+1) = z+θ) (R : C → Space) (α : C → ℝ) (hα : ∀ c, 0≤α c)
    (u a t : C → J → Space → ℝ) (X : J → Space → ℝ) (hu : ∀ c j, Trial (u c j)) (ha : ∀ c j, Trial (a c j)) (ht : ∀ c j, Trial (t c j)) (hA : ∀ c j, IsA (κ^2/2) (u c j) (a c j))
    (hX : ∀ j x, X j x = ∑ c, α c * (t c j x + a c j x)) (ng : J → Prop) [DecidablePred ng] (hc : Fintype.card {j // ng j} = Fintype.card C * (hydrogenShells n).card)
    (hG : ∀ b : J → ℝ, ∑ i, ∑ j, b i * (∑ c, α c * Gf z θ (R c) (u c i) (a c i) (t c i) (u c j) (t c j)) * b j ≤ ∑ j, (if ng j then -1 else 1) * b j^2) {f} (hf : Trial f) :
    ∑ j, (if ng j then -1 else 1) * (∫ x, X j x * f x)^2 ≤ ∑ c, α c * Df (κ^2/2) z (R c) f := by
  classical
  let L : (J → ℝ) →ₗ[ℝ] (C × hydrogenShells n → ℝ) := Matrix.vecMulLinear (.of fun j q => ∫ x, u q.1 j x * stu κ (R q.1) q.2 x)
  have key (f) (hf : Trial f) (b : J → ℝ) (h : L b = fun q => ∫ x, f x * stu κ (R q.1) q.2 x) : ∑ j, (2 * (b j * ∫ x, X j x * f x) - (if ng j then -1 else 1) * b j^2) ≤ ∑ c, α c * Df (κ^2/2) z (R c) f := by
    refine le_trans ?_ (sum_le_sum fun c _ => mul_le_mul_of_nonneg_left (centre1 hκ hθ hz (t := fun x => ∑ j, b j * t c j x) (by fun_prop) (by fun_prop) (by fun_prop) hf (IsA.sum (hu c) (ha c) univ b fun j _ _ => hA c j) fun q hq => ?_) (hα c))
    swap
    --> c : C;  x✝ : c ∈ univ;  q : ℕ × ℤ × ℕ;  hq : q ∈ hydrogenShells n
    --> ⊢ ∫ (x : Space), (∑ i, b i * u c i x) * stu κ (R c) q x = ∫ (x : Space), f x * stu κ (R c) q x
    · rw [lsum (stu_w hκ hq) (hu c)]; /-> ⊢ ∑ i, b i * ∫ (x : Space), u c i x * stu κ (R c) q x = ∫ (x : Space), f x * stu κ (R c) q x -/ exact congrFun h (c,⟨q,hq⟩)
    --> ⊢ … ≤ ∑ i, α i * ((2 * ∫ (x : Space), (∑ j, b j * t i j x + ∑ i_1, b i_1 * a i i_1 x) * f x) - Gf z θ (R i) (fun x => ∑ i_1, b i_1 * u i i_1 x) (fun x => ∑ i_1, b i_1 * a i i_1 x) (fun x => ∑ j, b j * t i j x) (fun x => ∑ i_1, b i_1 * u i i_1 x) fun x => ∑ j, b j * t i j x)
    simp only [mul_sub, sum_sub_distrib]
    --> ⊢ ∑ x, 2 * (b x * ∫ (x_1 : Space), X x x_1 * f x_1) - ∑ x, (if ng x then -1 else 1) * b x ^ 2 ≤ ∑ x, α x * (2 * ∫ (x_1 : Space), (∑ j, b j * t x j x_1 + ∑ i, b i * a x i x_1) * f x_1) - ∑ x, α x * Gf z θ (R x) (fun x_1 => ∑ i, b i * u x i x_1) (fun x_1 => ∑ i, b i * a x i x_1) (fun x_1 => ∑ j, b j * t x j x_1) (fun x_1 => ∑ i, b i * u x i x_1) fun x_1 => ∑ j, b j * t x j x_1
    refine sub_le_sub (le_of_eq ?_) (le_trans (le_of_eq ?_) (hG b))
    --> ⊢ ∑ x, 2 * (b x * ∫ (x_1 : Space), X x x_1 * f x_1) = ∑ x, α x * (2 * ∫ (x_1 : Space), (∑ j, b j * t x j x_1 + ∑ i, b i * a x i x_1) * f x_1)
    · simp only [hX, ← sum_add_distrib, ← mul_add, fun j => lsum hf.weight fun c => (ht c j).add (ha c j), fun c => lsum hf.weight fun j => (ht c j).add (ha c j), mul_sum]
      --> ⊢ ∑ x, ∑ i, 2 * (b x * (α i * ∫ (x_1 : Space), (t i x x_1 + a i x x_1) * f x_1)) = ∑ x, ∑ i, α x * (2 * (b i * ∫ (x_1 : Space), (t x i x_1 + a x i x_1) * f x_1))
      rw [sum_comm]; congr! 2; /-> x✝¹ : C;  a✝¹ : x✝¹ ∈ univ;  x✝ : J;  a✝ : x✝ ∈ univ  ⊢ 2 * (b x✝ * (α x✝¹ * ∫ (x : Space), (t x✝¹ x✝ x + a x✝¹ x✝ x) * f x)) = α x✝¹ * (2 * (b x✝ * ∫ (x : Space), (t x✝¹ x✝ x + a x✝¹ x✝ x) * f x)) -/ ring
    --> ⊢ (∑ x, …) = ∑ i, ∑ j, (b i * ∑ c, α c * Gf z θ (R c) (u c i) (a c i) (t c i) (u c j) (t c j)) * b j
    · simp only [mul_sum, sum_mul]; rw [sum_comm_cycle]; congr! 1 with c
      --> c : C;  a✝ : c ∈ univ
      --> ⊢ (α c * Gf z θ (R c) (fun x => ∑ i, b i * u c i x) (fun x => ∑ i, b i * a c i x) (fun x => ∑ j, b j * t c j x) (fun x => ∑ i, b i * u c i x) fun x => ∑ j, b j * t c j x) = ∑ x, ∑ y, b x * (α c * Gf z θ (R c) (u c x) (a c x) (t c x) (u c y) (t c y)) * b y
      rw [Gf, wsum (by fun_prop) (ht c) (hu c), wsum (by fun_prop) (ha c) (hu c), wsum (winv _) (hu c) (hu c), wsum (by fun_prop) (ht c) (ht c)]
      --> ⊢ α c * (((((2 + 2 * z / θ) * ∑ i, b i * ∑ j, b j * ∫ (x : Space), 1 * (t c i x * u c j x)) + ∑ i, b i * ∑ j, b j * ∫ (x : Space), 1 * (a c i x * u c j x)) + (z + z ^ 2 / θ) * ∑ i, b i * ∑ j, b j * ∫ (x : Space), 1 / ‖x - R c‖ * (u c i x * u c j x)) + 1 / θ * ∑ i, b i * ∑ j, b j * ∫ (x : Space), ‖x - R c‖ * (t c i x * t c j x)) = …
      simp only [mul_sum, ← sum_add_distrib, Gf]; congr! 2; /-> x✝¹ : J;  a✝¹ : x✝¹ ∈ univ;  x✝ : J;  a✝ : x✝ ∈ univ  ⊢ (long) -/ ring
  let E := Function.ExtendByZero.linearMap ℝ (Subtype.val : {j // ng j} → J)
  have E0 (v j) (h : ¬ ng j) : E v j = 0 := by simp [E, h]
  have inj : Function.Injective (L ∘ₗ E) := (injective_iff_map_eq_zero _).2 fun v hv => by
    --> v : { j // ng j } → ℝ;  hv : (L ∘ₗ E) v = 0  ⊢ v = 0
    have := key (fun _ => 0) Trial.zero (E v) (hv.trans (by ext; /-> x✝ : C × ↥(hydrogenShells n)  ⊢ 0 x✝ = ∫ (x : Space), 0 * stu κ (R x✝.1) (↑x✝.2) x -/ simp))
    --> this : ∑ j, (2 * (E v j * ∫ (x : Space), X j x * 0) - (if ng j then -1 else 1) * E v j ^ 2) ≤ ∑ c, α c * Df (κ ^ 2 / 2) z (R c) fun x => 0
    have h : ∑ j, E v j^2 ≤ 0 := by
      refine le_trans (le_of_eq (sum_congr rfl fun j _ => ?_)) (this.trans (by simp [Df, form₁, pd]))
      --> j : J;  x✝ : j ∈ univ
      --> ⊢ E v j ^ 2 = 2 * (E v j * ∫ (x : Space), X j x * 0) - (if ng j then -1 else 1) * E v j ^ 2
      by_cases h : ng j <;> simp [h, E0]
    ext j
    --> j : { j // ng j }  ⊢ v j = 0 j
    simpa [E, j.2] using (single_le_sum (f := fun j => E v j^2) (fun _ _ => sq_nonneg _) (mem_univ j.1)).trans h
  obtain ⟨v, hv⟩ := (LinearMap.injective_iff_surjective_of_finrank_eq_finrank (by simp [hc])).1 inj ((fun q => ∫ x, f x * stu κ (R q.1) q.2 x) - L fun j => ∫ x, X j x * f x)
  --> v : { j // ng j } → ℝ
  --> hv : (L ∘ₗ E) v = (fun q => ∫ (x : Space), f x * stu κ (R q.1) (↑q.2) x) - L fun j => ∫ (x : Space), X j x * f x
  refine le_trans (sum_le_sum fun j _ => ?_) (key f hf (E v + fun j => ∫ x, X j x * f x) (by rw [map_add]; /-> ⊢ (L (E v) + L fun j => ∫ (x : Space), X j x * f x) = fun q => ∫ (x : Space), f x * stu κ (R q.1) (↑q.2) x -/ exact eq_sub_iff_add_eq.1 hv))
  --> j : J;  x✝ : j ∈ univ
  --> ⊢ … ≤ 2 * ((E v + fun j => ∫ (x : Space), X j x * f x) j * ∫ (x : Space), X j x * f x) - (if ng j then -1 else 1) * (E v + fun j => ∫ (x : Space), X j x * f x) j ^ 2
  simp only [Pi.add_apply]; split_ifs with h
  --> h : ng j
  --> ⊢ -1 * (∫ (x : Space), X j x * f x) ^ 2 ≤ 2 * ((E v j + ∫ (x : Space), X j x * f x) * ∫ (x : Space), X j x * f x) - -1 * (E v j + ∫ (x : Space), X j x * f x) ^ 2
  · nlinarith [sq_nonneg (E v j + 2*∫ x, X j x * f x)]
  --> h : ¬ng j
  --> ⊢ 1 * (∫ (x : Space), X j x * f x) ^ 2 ≤ 2 * ((E v j + ∫ (x : Space), X j x * f x) * ∫ (x : Space), X j x * f x) - 1 * (E v j + ∫ (x : Space), X j x * f x) ^ 2
  · rw [E0 _ _ h]; /-> ⊢ … ≤ 2 * ((0 + ∫ (x : Space), X j x * f x) * ∫ (x : Space), X j x * f x) - 1 * (0 + ∫ (x : Space), X j x * f x) ^ 2 -/ linarith
end BH
end
end

-- Module Base4
def Base4.Facts : Prop :=
  (∀ «p» : ℕ, «p» < (Numerics.«a_M») → (((Numerics.«a_cj» «p») < (Numerics.«a_M»)) ∧ (((Numerics.«a_cj» (Numerics.«a_cj» «p»)) = «p») ∧ (((Numerics.«a_om» (Numerics.«a_cj» «p»)) = ((14 : ℕ) - (Numerics.«a_om» «p»))) ∧ (((Numerics.«a_oP» (Numerics.«a_cj» «p»)) = … (the rest restates the numerics in Lean)
section
noncomputable section
namespace BH.S4
open QM Real Finset Numerics QM.Gaussian QM.HermiteGaussian ComplexConjugate
lemma ex_pos (e) : 0 < a_ex e := lt_max_of_lt_right (by norm_num)
lemma sa_pos (s) : 0 < a_sa s := ex_pos _
lemma EP_eq (s r i j t) : a_EP s r i j t = qm_product (a_sa s) (a_sz s) i (a_sa r) (a_sz r) j t := by
  refine congrArg₂ (·*·) rfl ?_
  --> ⊢ a_E s r i j t = qm_expansion i j t (1 / (2 * (a_sa s + a_sa r))) (a_sa r * (a_sz r - a_sz s) / (a_sa s + a_sa r)) (a_sa s * (a_sz s - a_sz r) / (a_sa s + a_sa r))
  induction h : i+j using Nat.strong_induction_on generalizing i j t with | _ n ih =>
  --> n : ℕ
  --> ih : ∀ m < n, ∀ (i j t : ℕ), i + j = m → a_E s r i j t = qm_expansion i j t (1 / (2 * (a_sa s + a_sa r))) (a_sa r * (a_sz r - a_sz s) / (a_sa s + a_sa r)) (a_sa s * (a_sz s - a_sz r) / (a_sa s + a_sa r))
  --> h : i + j = n
  rw [a_E, qm_expansion]
  refine if_ctx_congr Iff.rfl (fun _ => rfl) fun _ => if_ctx_congr Iff.rfl (fun _ => ?_) fun _ => if_ctx_congr Iff.rfl (fun _ => ?_) fun _ => rfl
  --> x✝¹ : ¬i + j < t;  x✝ : i > 0  ⊢ (long)
  · simp only [fun t => ih _ (by omega) (i-1) j t rfl, a_sp]
  --> x✝² : ¬i + j < t;  x✝¹ : ¬i > 0;  x✝ : j > 0  ⊢ (long)
  · simp only [fun t => ih _ (by omega) i (j-1) t rfl, a_sp]
def F (u s j k : ℕ) := fr (a_sa s) (a_sz s) (u-7+j) (7-u+j) k
@[fun_prop] lemma F_trial (u s j k) : Trial (F u s j k) := fr_trial (sa_pos _) ..
lemma pv_eq (u v j i s r) : pv (a_sa s+a_sa r) (7-u+j+(v-7+i)) (u-7+j+(7-v+i)) = if u = v then a_pv s r (c_am u+j+i) else 0 := by
  split_ifs with h
  --> h : u = v
  --> ⊢ pv (a_sa s + a_sa r) (7 - u + j + (v - 7 + i)) (u - 7 + j + (7 - v + i)) = a_pv s r (c_am u + j + i)
  · rw [a_pv, c_pv_eq, c_am, a_sp]; /-> ⊢ … = pv (a_sa s + a_sa r) (u - 7 + (7 - u) + j + i) (u - 7 + (7 - u) + j + i) -/ congr 1 <;> omega
  --> h : ¬u = v  ⊢ pv (a_sa s + a_sa r) (7 - u + j + (v - 7 + i)) (u - 7 + j + (7 - v + i)) = 0
  exact if_neg (by omega)
lemma F_ov (u v s j k r i l) : ∫ x, 1 * (F u s j k x * F v r i l x) = if u = v then a_Ov (c_am u+j+i) s k r l else 0 := by
  simp only [one_mul, F, fr_ov (sa_pos _) (sa_pos _), pv_eq, ite_mul, zero_mul, a_Ov, EP_eq]; /-> ⊢ (if u = v then a_pv s r (c_am u + j + i) * qm_overlap (a_sa s) (a_sz s) k (a_sa r) (a_sz r) l else 0) = if u = v then a_pv s r (c_am u + j + i) * (qm_product (a_sa s) (a_sz s) k (a_sa r) (a_sz r) l 0 * √(π / a_sp s r)) else 0 -/ rfl
lemma sa_ts (t h) : a_sa (a_ts t h) = a_ex (a_te t) := by unfold a_sa a_ts; congr 1; /-> ⊢ (2 * a_te t + h % 2) / 2 = a_te t -/ omega
def Zf (t : ℕ) (z : ℝ) := ∑ h ∈ range (a_nz t), a_zc t h * line (a_sa (a_ts t h)) (a_sz (a_ts t h)) (a_tk t) z
lemma Zf_neg (t z) : Zf t (-z) = (-1)^a_tp t * Zf t z := by
  have l (a A k) : line a A k (-z) = (-1)^k * line a (-A) k z := by
    rw [line, line, show -z-A = -(z- -A) by ring, neg_sq, neg_pow, mul_assoc]
  have e (h) : a_ts t h/2 = a_te t ∧ a_ts t h%2 = h%2 := by unfold a_ts; /-> ⊢ (2 * a_te t + h % 2) / 2 = a_te t ∧ (2 * a_te t + h % 2) % 2 = h % 2 -/ omega
  rw [a_tp, ← neg_one_pow_eq_pow_mod_two]
  --> ⊢ Zf t (-z) = ((-1) ^ if a_hf (a_te t) = 0 then a_tk t else t) * Zf t z
  by_cases h : a_hf (a_te t) = 0 <;> simp [Zf, a_nz, a_zc, h, l, sa_ts, a_sz, e, sum_range_succ, pow_add]
  --> h : ¬a_hf (a_te t) = 0
  --> ⊢ 2⁻¹ * ((-1) ^ a_tk t * line (a_ex (a_te t)) (-2.507) (a_tk t) z) + (-1) ^ a_tk t * (-1) ^ t / 2 * ((-1) ^ a_tk t * line (a_ex (a_te t)) 2.507 (a_tk t) z) = (-1) ^ t * (2⁻¹ * line (a_ex (a_te t)) 2.507 (a_tk t) z + (-1) ^ a_tk t * (-1) ^ t / 2 * line (a_ex (a_te t)) (-2.507) (a_tk t) z)
  rcases neg_one_pow_eq_or ℝ t with a | a <;> rcases neg_one_pow_eq_or ℝ (a_tk t) with b | b <;> rw [a, b] <;> ring
def pB (u i : ℕ) : Orb := cy (a_ex (a_te (a_pt (c_am u) i))) (u-7+a_pj (c_am u) i) (7-u+a_pj (c_am u) i) (Zf (a_pt (c_am u) i))
lemma cy_Zf (t a b) : cy (a_ex (a_te t)) a b (Zf t) = fun x => ∑ h ∈ range (a_nz t), a_zc t h * cy (a_sa (a_ts t h)) a b (line (a_sa (a_ts t h)) (a_sz (a_ts t h)) (a_tk t)) x := by
  ext x; simp only [cy, Zf, sa_ts]; push_cast; rw [mul_sum]; congr! 1; /-> x : Space;  a✝ : x✝ ∈ range (a_nz t)  ⊢ pl (a_ex (a_te t)) a b (ze x) * (↑(a_zc t x✝) * ↑(line (a_ex (a_te t)) (a_sz (a_ts t x✝)) (a_tk t) (x.ofLp 2))) = ↑(a_zc t x✝) * (pl (a_ex (a_te t)) a b (ze x) * ↑(line (a_ex (a_te t)) (a_sz (a_ts t x✝)) (a_tk t) (x.ofLp 2))) -/ ring
lemma pB_CT (u i) : CT (pB u i) := by rw [pB, cy_Zf]; /-> ⊢ CT fun x => ∑ h ∈ range (a_nz (a_pt (c_am u) i)), ↑(a_zc (a_pt (c_am u) i) h) * cy (a_sa (a_ts (a_pt (c_am u) i) h)) (u - 7 + a_pj (c_am u) i) (7 - u + a_pj (c_am u) i) (line (a_sa (a_ts (a_pt (c_am u) i) h)) (a_sz (a_ts (a_pt (c_am u) i) h)) (a_tk (a_pt (c_am u) i))) x -/ exact CT.sum _ _ fun _ => line_CT (sa_pos _) _ _ _ _
lemma am_c {u} (h : u<15) : c_am (14-u) = c_am u := by unfold c_am; omega
lemma pB_c {u} (h : u<15) (i x) : pB (14-u) i x = conj (pB u i x) := by
  simp only [pB, cy_conj, am_c h]; /-> ⊢ cy (a_ex (a_te (a_pt (c_am u) i))) (14 - u - 7 + a_pj (c_am u) i) (7 - (14 - u) + a_pj (c_am u) i) (Zf (a_pt (c_am u) i)) x = cy (a_ex (a_te (a_pt (c_am u) i))) (7 - u + a_pj (c_am u) i) (u - 7 + a_pj (c_am u) i) (Zf (a_pt (c_am u) i)) x -/ congr 2 <;> omega
lemma pB_m {u} (h : u<15) (i x) : pB u i (mir x) = pB (14-u) i x := by rw [pB_c h, pB, cy_conj, cy_mir]
def fB (u i : ℕ) (x : Space) := cas (pB u i x)
@[fun_prop] lemma fB_trial (u i) : Trial (fB u i) := (pB_CT u i).cas
lemma fB_eq (u i x) : fB u i x = ∑ h ∈ range (a_nz (a_pt (c_am u) i)), a_zc (a_pt (c_am u) i) h * F u (a_ts (a_pt (c_am u) i) h) (a_pj (c_am u) i) (a_tk (a_pt (c_am u) i)) x := by
  simp only [fB, pB, cy_Zf, cas_sum, cas_smul]; /-> ⊢ ∑ x_1 ∈ range (a_nz (a_pt (c_am u) i)), a_zc (a_pt (c_am u) i) x_1 * cas (cy (a_sa (a_ts (a_pt (c_am u) i) x_1)) (u - 7 + a_pj (c_am u) i) (7 - u + a_pj (c_am u) i) (line (a_sa (a_ts (a_pt (c_am u) i) x_1)) (a_sz (a_ts (a_pt (c_am u) i) x_1)) (a_tk (a_pt (c_am u) i))) x) = … -/ rfl
lemma fB_ov (u v i j) : ∫ x, 1 * (fB u i x * fB v j x) = if u = v then a_SB (c_am u) i j else 0 := by
  simp only [fB_eq]; rw [wsum (by fun_prop) (fun _ => F_trial ..) (fun _ => F_trial ..)]; simp only [F_ov]
  --> ⊢ (∑ x ∈ range (a_nz (a_pt (c_am u) i)), a_zc (a_pt (c_am u) i) x * ∑ x_1 ∈ range (a_nz (a_pt (c_am v) j)), a_zc (a_pt (c_am v) j) x_1 * if u = v then a_Ov (c_am u + a_pj (c_am u) i + a_pj (c_am v) j) (a_ts (a_pt (c_am u) i) x) (a_tk (a_pt (c_am u) i)) (a_ts (a_pt (c_am v) j) x_1) (a_tk (a_pt (c_am v) j)) else 0) = …
  split_ifs with h
  --> h : u = v
  --> ⊢ ∑ x ∈ range (a_nz (a_pt (c_am u) i)), a_zc (a_pt (c_am u) i) x * ∑ x_1 ∈ range (a_nz (a_pt (c_am v) j)), a_zc (a_pt (c_am v) j) x_1 * … = a_SB (c_am u) i j
  · subst h; /-> ⊢ ∑ x ∈ range (a_nz (a_pt (c_am u) i)), a_zc (a_pt (c_am u) i) x * ∑ x_1 ∈ range (a_nz (a_pt (c_am u) j)), a_zc (a_pt (c_am u) j) x_1 * a_Ov (c_am u + a_pj (c_am u) i + a_pj (c_am u) j) (a_ts (a_pt (c_am u) i) x) (a_tk (a_pt (c_am u) i)) (a_ts (a_pt (c_am u) j) x_1) (a_tk (a_pt (c_am u) j)) = a_SB (c_am u) i j -/ rfl
  --> h : ¬u = v
  --> ⊢ ∑ x ∈ range (a_nz (a_pt (c_am u) i)), a_zc (a_pt (c_am u) i) x * ∑ x ∈ range (a_nz (a_pt (c_am v) j)), a_zc (a_pt (c_am v) j) x * 0 = 0
  simp
def φ (p : ℕ) : Orb := fun x => ∑ i ∈ range (a_on p), a_T p i * pB (a_om p) (a_lo p+i) x
lemma φ_CT (p) : CT (φ p) := CT.sum _ _ fun _ => pB_CT _ _
lemma φ_cas (p x) : cas (φ p x) = ∑ i ∈ range (a_on p), a_T p i * fB (a_om p) (a_lo p+i) x := by simp only [φ, cas_sum, cas_smul, fB]
lemma om_lt (p) : a_om p < 15 := Nat.mod_lt _ (by omega)
lemma φ_c (h : Base4.Facts) {p} (hp : p<a_M) (x) : φ (a_cj p) x = conj (φ p x) := by
  simp only [φ, h.1 p hp, map_sum, map_mul, Complex.conj_ofReal, pB_c (om_lt p)]
  --> ⊢ ∑ x_1 ∈ range (a_on p), ↑(a_T (a_cj p) x_1) * (starRingEnd ℂ) (pB (a_om p) (a_lo p + x_1) x) = ∑ x_1 ∈ range (a_on p), ↑(a_T p x_1) * (starRingEnd ℂ) (pB (a_om p) (a_lo p + x_1) x)
  exact sum_congr rfl fun i hi => by rw [(h.2.1 p hp i (mem_range.1 hi)).1]
lemma φ_m (h : Base4.Facts) {p} (hp : p<a_M) (x) : φ p (mir x) = φ (a_cj p) x := by
  rw [φ_c h hp]; /-> ⊢ φ p (mir x) = (starRingEnd ℂ) (φ p x) -/ simp only [φ, map_sum, map_mul, Complex.conj_ofReal, pB_m (om_lt p), pB_c (om_lt p)]
lemma φ_ov (p q) : ∫ x, cas (φ p x) * cas (φ q x) = a_So p q := by
  trans ∫ x, 1 * (cas (φ p x) * cas (φ q x)); /-> ⊢ ∫ (x : Space), cas (φ p x) * cas (φ q x) = ∫ (x : Space), 1 * (cas (φ p x) * cas (φ q x)) -/ simp
  --> ⊢ ∫ (x : Space), 1 * (cas (φ p x) * cas (φ q x)) = a_So p q
  simp only [φ_cas]; rw [wsum (by fun_prop) (fun _ => fB_trial ..) (fun _ => fB_trial ..)]; simp only [fB_ov, a_So]
  --> ⊢ (∑ x ∈ range (a_on p), a_T p x * ∑ x_1 ∈ range (a_on q), a_T q x_1 * if a_om p = a_om q then a_SB (c_am (a_om p)) (a_lo p + x) (a_lo q + x_1) else 0) = if a_om p = a_om q then ∑ i ∈ range (a_on p), a_T p i * ∑ j ∈ range (a_on q), a_T q j * a_SB (c_am (a_om p)) (a_lo p + i) (a_lo q + j) else 0
  split_ifs <;> simp
def cB (c : ℕ → ℝ) (u : ℕ) (x : Space) := ∑ i ∈ range (a_nb (c_am u)), c i * fB u i x
@[fun_prop] lemma cB_trial (c u) : Trial (cB c u) := by unfold cB; /-> ⊢ Trial fun x => ∑ i ∈ range (a_nb (c_am u)), c i * fB u i x -/ fun_prop
def uu (k : Fin 3 × Fin 2) (n : Fin 15 × Fin 110) := cB (a_Us k.1 k.2 (c_am n.1) n.2) n.1
def vv' (k : Fin 3 × Fin 2) (n : Fin 15 × Fin 110) := cB (a_Vs k.1 k.2 (c_am n.1) n.2) n.1
lemma v_norm (h : Base4.Facts) (k) : ∑ n, ∫ y, vv' k n y * vv' k n y ≤ 1/2 := by
  refine le_trans (le_of_eq ?_) (h.2.2.2.1 k.1 k.1.2 k.2 k.2.2)
  --> ⊢ … = ∑ u ∈ range 15, ∑ n ∈ range 110, ∑ i ∈ range (a_nb (c_am u)), a_Vs (↑k.1) (↑k.2) (c_am u) n i * ∑ j ∈ range (a_nb (c_am u)), a_Vs (↑k.1) (↑k.2) (c_am u) n j * a_SB (c_am u) i j
  rw [Fintype.sum_prod_type, sum_range]; refine sum_congr rfl fun u _ => ?_; rw [sum_range]; refine sum_congr rfl fun n _ => ?_
  --> u : Fin 15;  x✝¹ : u ∈ univ;  n : Fin 110;  x✝ : n ∈ univ
  --> ⊢ ∫ (y : Space), vv' k (u, n) y * vv' k (u, n) y = ∑ i ∈ range (a_nb (c_am ↑u)), a_Vs (↑k.1) (↑k.2) (c_am ↑u) (↑n) i * ∑ j ∈ range (a_nb (c_am ↑u)), a_Vs (↑k.1) (↑k.2) (c_am ↑u) (↑n) j * a_SB (c_am ↑u) i j
  trans ∫ y, 1 * (vv' k (u,n) y * vv' k (u,n) y); /-> ⊢ ∫ (y : Space), vv' k (u, n) y * vv' k (u, n) y = ∫ (y : Space), 1 * (vv' k (u, n) y * vv' k (u, n) y) -/ simp
  --> ⊢ ∫ (y : Space), 1 * (vv' k (u, n) y * vv' k (u, n) y) = …
  simp only [vv', cB]; rw [wsum (by fun_prop) (fun _ => fB_trial ..) (fun _ => fB_trial ..)]; /-> ⊢ ∑ i ∈ range (a_nb (c_am ↑u)), a_Vs (↑k.1) (↑k.2) (c_am ↑u) (↑n) i * ∑ j ∈ range (a_nb (c_am ↑u)), a_Vs (↑k.1) (↑k.2) (c_am ↑u) (↑n) j * ∫ (x : Space), 1 * (fB (↑u) i x * fB (↑u) j x) = … -/ simp only [fB_ov, if_true]
end BH.S4
end
end

-- Module One4
def One4.Facts : Prop :=
  (∀ «m» : ℕ, «m» < (8 : ℕ) → (∀ «i» : ℕ, «i» < (Numerics.«a_nu» «m») → (∀ «e» : ℕ, «e» < (5 : ℕ) → (((Numerics.«a_ai» «m» «i» «e») < (Numerics.«a_ne» «m»)) ∧ (((Numerics.«a_es» «m» (Numerics.«a_ai» «m» «i» «e»)) = (Numerics.«a_es» «m» «i»)) ∧ (((Numerics.«a_ej» «m» … (the rest restates the numerics in Lean)
section
noncomputable section
namespace BH.S4
open QM Real Finset Numerics QM.Gaussian QM.HermiteGaussian ComplexConjugate
lemma F_co (c u v s j k r i l) : ∫ x, 1/‖x-ax (c_cen c)‖ * (F u s j k x * F v r i l x) = if u = v then a_Co c (c_am u+j+i) s k r l else 0 := by
  simp only [F, fr_cou (sa_pos _) (sa_pos _), pv_eq]
  --> ⊢ (2 * if u = v then a_pv s r (c_am u + j + i) else 0) * ∑ v_1 ∈ range (k + l + 1), qm_product (a_sa s) (a_sz s) k (a_sa r) (a_sz r) l v_1 * hb (a_sa s + a_sa r) ((a_sa s * a_sz s + a_sa r * a_sz r) / (a_sa s + a_sa r) - c_cen c) (7 - u + j + (v - 7 + i)) v_1 = …
  split_ifs with h
  --> h : u = v  ⊢ 2 * a_pv s r (c_am u + j + i) * … = a_Co c (c_am u + j + i) s k r l
  · rw [show 7-u+j+(v-7+i) = c_am u+j+i by unfold c_am; omega]; simp only [a_Co, EP_eq, hb_eq]; rfl
  --> h : ¬u = v  ⊢ 2 * 0 * … = 0
  simp
lemma F_ro (c u v s j k r i l) : ∫ x, ‖x-ax (c_cen c)‖ * (F u s j k x * F v r i l x) = if u = v then a_Ro c (c_am u+j+i) s k r l else 0 := by
  let G (j k x) := 1/‖x-ax (c_cen c)‖ * (F u s j k x * F v r i l x)
  have e (x) : ‖x-ax (c_cen c)‖ * (F u s j k x * F v r i l x) = G (j+1) k x + G j (k+2) x + 2*(a_sz s-c_cen c) * G j (k+1) x + (a_sz s-c_cen c)^2 * G j k x := by
    trans 1/‖x-ax (c_cen c)‖ * (‖x-ax (c_cen c)‖^2 * F u s j k x * F v r i l x)
    --> ⊢ … = 1 / ‖x - ax (c_cen c)‖ * (‖x - ax (c_cen c)‖ ^ 2 * F u s j k x * F v r i l x)
    · field_simp
    --> ⊢ 1 / ‖x - ax (c_cen c)‖ * (‖x - ax (c_cen c)‖ ^ 2 * F u s j k x * F v r i l x) = …
    simp only [G, F, fr_r2, ← add_assoc]; ring
  simp only [e, G]
  --> ⊢ ∫ (x : Space), 1 / ‖x - ax (c_cen c)‖ * (F u s (j + 1) k x * F v r i l x) + 1 / ‖x - ax (c_cen c)‖ * (F u s j (k + 2) x * F v r i l x) + 2 * (a_sz s - c_cen c) * (1 / ‖x - ax (c_cen c)‖ * (F u s j (k + 1) x * F v r i l x)) + (a_sz s - c_cen c) ^ 2 * (1 / ‖x - ax (c_cen c)‖ * (F u s j k x * F v r i l x)) = …
  simp (disch := fun_prop) only [integral_add, integral_const_mul, F_co]
  --> ⊢ ((((if u = v then a_Co c (c_am u + (j + 1) + i) s k r l else 0) + if u = v then a_Co c (c_am u + j + i) s (k + 2) r l else 0) + 2 * (a_sz s - c_cen c) * if u = v then a_Co c (c_am u + j + i) s (k + 1) r l else 0) + (a_sz s - c_cen c) ^ 2 * if u = v then a_Co c (c_am u + j + i) s k r l else 0) = …
  split_ifs
  --> h✝ : u = v
  --> ⊢ … + … + 2 * (a_sz s - c_cen c) * … + (a_sz s - c_cen c) ^ 2 * a_Co c (c_am u + j + i) s k r l = a_Ro c (c_am u + j + i) s k r l
  · rw [a_Ro, show c_am u+(j+1)+i = c_am u+j+i+1 by omega]
  --> h✝ : ¬u = v  ⊢ 0 + 0 + 2 * (a_sz s - c_cen c) * 0 + (a_sz s - c_cen c) ^ 2 * 0 = 0
  simp
lemma F_A (u s j k) : IsA (0.82^2/2) (F u s j k) fun x => ∑ e ∈ range 5, a_ac (c_am u) s j k e * F u s (a_aj j e) (a_ak k e) x := fun f hf => by
  --> ⊢ form₁ (fun x => 0.82 ^ 2 / 2) (F u s j k) f = ∫ (x : Space), (fun x => ∑ e ∈ range 5, a_ac (c_am u) s j k e * F u s (a_aj j e) (a_ak k e) x) x * f x
  refine green₁ [] (by fun_prop) (F_trial ..) hf (Trial.weight (by fun_prop)) (fun x _ => (fr_lap _ _ _ _ _ x).2.contDiffAt) fun x _ => ?_
  --> x : Space;  x✝ : x ∉ []  ⊢ -lap (F u s j k) x / 2 + 0.82 ^ 2 / 2 * F u s j k x = …
  have : u-7 = 0 ∨ 7-u = 0 := by omega
  simp only [F, (fr_lap ..).1, c_am]
  generalize u-7 = a at *; generalize 7-u = b at *
  --> a b : ℕ;  this : a = 0 ∨ b = 0  ⊢ (long)
  rcases this with rfl | rfl <;> rcases j with _|j <;> rcases k with _|_|k <;> simp [sum_range_succ, a_ac, a_aj, a_ak, ← add_assoc] <;> ring
def eF (u i : ℕ) := F u (a_es (c_am u) i) (a_ej (c_am u) i) (a_ek (c_am u) i)
lemma eF_trial (u i) : Trial (eF u i) := F_trial ..
def cE (c : ℕ → ℝ) (u : ℕ) (x : Space) := ∑ i ∈ range (a_ne (c_am u)), c i * eF u i x
lemma cE_trial (c u) : Trial (cE c u) := by unfold cE eF; /-> ⊢ Trial fun x => ∑ i ∈ range (a_ne (c_am u)), c i * F u (a_es (c_am u) i) (a_ej (c_am u) i) (a_ek (c_am u) i) x -/ fun_prop
lemma am_lt (u : Fin 15) : c_am u < 8 := by unfold c_am; /-> ⊢ ↑u - 7 + (7 - ↑u) < 8 -/ omega
theorem one_body (h : One4.Facts) {f} (hf : Trial f) : ∑ u : Fin 15, ∑ j ∈ range (a_nJ (c_am u)), a_si (c_am u) j * (∫ x, cB (a_xx (c_am u) j) u x * f x)^2 ≤ ∑ c : Fin 1, a_al c * Df (0.82^2/2) 4 (ax (c_cen c)) f := by
  obtain ⟨h1,h2,h3,h4,-⟩ := h
  --> h1 : ∀ m < 8, ∀ i < a_nu m, ∀ e < 5, a_ai m i e < a_ne m ∧ a_es m (a_ai m i e) = a_es m i ∧ a_ej m (a_ai m i e) = a_aj (a_ej m i) e ∧ a_ek m (a_ai m i e) = a_ak (a_ek m i) e
  --> h2 : ∀ m < 8, ∀ i < a_nb m, ∀ e < a_nz (a_pt m i), a_bi m i e < a_ne m ∧ a_es m (a_bi m i e) = a_ts (a_pt m i) e ∧ a_ej m (a_bi m i e) = a_pj m i ∧ a_ek m (a_bi m i e) = a_tk (a_pt m i)
  --> h3 : ∀ m < 8, psd (a_nJ m) fun j k => (if j = k then a_si m j else 0) - ∑ c ∈ range 1, a_al c * a_G c m j k
  --> h4 : (∑ u ∈ range 15, ∑ j ∈ range (a_nJ (c_am u)), if j < a_ng (c_am u) then 1 else 0) = 1 * (5 * (5 + 1) * (2 * 5 + 1) / 6)
  let J := (u : Fin 15) × Fin (a_nJ (c_am u))
  let v (w : ℕ → ℕ → ℕ → ℕ → ℝ) (c : Fin 1) (j : J) := cE (w c (c_am j.1) j.2) j.1
  refine le_trans (le_of_eq ?_) (leh (J := J) (C := Fin 1) (θ := a_th) (n := 5) (by norm_num) (by norm_num [a_th]) (by norm_num [a_th]) _ _ (fun c => by unfold a_al; positivity) (v a_cu) (v a_ca) (v a_ct) (fun j => cB (a_xx (c_am j.1) j.2) j.1)
    (fun _ _ => cE_trial ..) (fun _ _ => cE_trial ..) (fun _ _ => cE_trial ..) ?_ ?_ (fun j => j.2.1 < a_ng (c_am j.1)) ?_ ?_ hf)
  --> ⊢ … = ∑ j, (if ↑j.snd < a_ng (c_am ↑j.fst) then -1 else 1) * (∫ (x : Space), cB (a_xx (c_am ↑j.fst) ↑j.snd) (↑j.fst) x * f x) ^ 2
  · rw [Fintype.sum_sigma]; /-> ⊢ … = ∑ x, ∑ y, (if ↑⟨x, y⟩.snd < a_ng (c_am ↑⟨x, y⟩.fst) then -1 else 1) * (∫ (x_1 : Space), cB (a_xx (c_am ↑⟨x, y⟩.fst) ↑⟨x, y⟩.snd) (↑⟨x, y⟩.fst) x_1 * f x_1) ^ 2 -/ simp only [sum_range, a_si]
  --> ⊢ ∀ (c : Fin 1) (j : J), IsA (0.82 ^ 2 / 2) (v a_cu c j) (v a_ca c j)
  · rintro c ⟨u,j⟩
    --> c : Fin 1;  u : Fin 15;  j : Fin (a_nJ (c_am ↑u))
    --> ⊢ IsA (0.82 ^ 2 / 2) (v a_cu c ⟨u, j⟩) (v a_ca c ⟨u, j⟩)
    have := IsA.sum (e := 0.82^2/2) (eF_trial u) (fun i => cE_trial (fun l => a_Am (c_am u) l i) u) (range (a_ne (c_am u))) (a_cu c (c_am u) j) fun i _ n => by
      --> i : ℕ;  x✝ : i ∈ range (a_ne (c_am ↑u));  n : a_cu (↑c) (c_am ↑u) (↑j) i ≠ 0
      --> ⊢ IsA (0.82 ^ 2 / 2) (eF (↑u) i) (cE (fun l => a_Am (c_am ↑u) l i) ↑u)
      have k := h1 _ (am_lt u) i (by by_contra k; /-> k : ¬i < a_nu (c_am ↑u)  ⊢ False -/ exact n (if_neg k))
      --> k : ∀ e < 5, a_ai (c_am ↑u) i e < a_ne (c_am ↑u) ∧ a_es (c_am ↑u) (a_ai (c_am ↑u) i e) = a_es (c_am ↑u) i ∧ a_ej (c_am ↑u) (a_ai (c_am ↑u) i e) = a_aj (a_ej (c_am ↑u) i) e ∧ a_ek (c_am ↑u) (a_ai (c_am ↑u) i e) = a_ak (a_ek (c_am ↑u) i) e
      convert F_A u (a_es (c_am u) i) (a_ej (c_am u) i) (a_ek (c_am u) i) using 1
      --> ⊢ eF (↑u) i = F (↑u) (a_es (c_am ↑u) i) (a_ej (c_am ↑u) i) (a_ek (c_am ↑u) i)
      all_goals first | rfl | skip
      --> ⊢ cE (fun l => a_Am (c_am ↑u) l i) ↑u = fun x => ∑ e ∈ range 5, a_ac (c_am ↑u) (a_es (c_am ↑u) i) (a_ej (c_am ↑u) i) (a_ek (c_am ↑u) i) e * F (↑u) (a_es (c_am ↑u) i) (a_aj (a_ej (c_am ↑u) i) e) (a_ak (a_ek (c_am ↑u) i) e) x
      ext x; simp only [cE, a_Am]; rw [scat fun e he => (k e he).1]
      --> x : Space
      --> ⊢ ∑ a ∈ range 5, a_ac (c_am ↑u) (a_es (c_am ↑u) i) (a_ej (c_am ↑u) i) (a_ek (c_am ↑u) i) a * eF (↑u) (a_ai (c_am ↑u) i a) x = …
      exact sum_congr rfl fun e he => by simp only [eF, k e (mem_range.1 he)]
    --> this : IsA (0.82 ^ 2 / 2) (fun x => ∑ i ∈ range (a_ne (c_am ↑u)), a_cu (↑c) (c_am ↑u) (↑j) i * eF (↑u) i x) fun x => ∑ i ∈ range (a_ne (c_am ↑u)), a_cu (↑c) (c_am ↑u) (↑j) i * cE (fun l => a_Am (c_am ↑u) l i) (↑u) x
    refine (congrArg (IsA _ _) (funext fun x => ?_)).mp this
    --> x : Space
    --> ⊢ ∑ i ∈ range (a_ne (c_am ↑u)), a_cu (↑c) (c_am ↑u) (↑j) i * cE (fun l => a_Am (c_am ↑u) l i) (↑u) x = v a_ca c ⟨u, j⟩ x
    simp only [v, cE]; rw [← mvec]; /-> ⊢ ∑ i ∈ range (a_ne (c_am ↑u)), (∑ a ∈ range (a_ne (c_am ↑u)), a_cu (↑c) (c_am ↑u) (↑j) a * a_Am (c_am ↑u) i a) * eF (↑u) i x = ∑ x_1 ∈ range (a_ne (c_am ↑u)), a_ca (↑c) (c_am ↑u) (↑j) x_1 * eF (↑u) x_1 x -/ exact sum_congr rfl fun l hl => by rw [a_ca, if_pos ⟨j.2, mem_range.1 hl⟩]
  --> ⊢ ∀ (j : J) (x : Space), cB (a_xx (c_am ↑j.fst) ↑j.snd) (↑j.fst) x = ∑ c, a_al ↑c * (v a_ct c j x + v a_ca c j x)
  · rintro ⟨u,j⟩ x
    --> u : Fin 15;  j : Fin (a_nJ (c_am ↑u));  x : Space
    --> ⊢ cB (a_xx (c_am ↑⟨u, j⟩.fst) ↑⟨u, j⟩.snd) (↑⟨u, j⟩.fst) x = ∑ c, a_al ↑c * (v a_ct c ⟨u, j⟩ x + v a_ca c ⟨u, j⟩ x)
    trans cE (a_cx (c_am u) j) u x
    --> ⊢ cB (a_xx (c_am ↑⟨u, j⟩.fst) ↑⟨u, j⟩.snd) (↑⟨u, j⟩.fst) x = cE (a_cx (c_am ↑u) ↑j) (↑u) x
    · simp only [cE, cB, a_cx]; rw [mvec]; refine sum_congr rfl fun i hi => congrArg _ ?_
      --> i : ℕ;  hi : i ∈ range (a_nb (c_am ↑u))
      --> ⊢ fB (↑u) i x = ∑ i_1 ∈ range (a_ne (c_am ↑u)), a_Bm (c_am ↑u) i i_1 * eF (↑u) i_1 x
      have k := h2 _ (am_lt u) i (mem_range.1 hi)
      --> k : ∀ e < a_nz (a_pt (c_am ↑u) i), a_bi (c_am ↑u) i e < a_ne (c_am ↑u) ∧ a_es (c_am ↑u) (a_bi (c_am ↑u) i e) = a_ts (a_pt (c_am ↑u) i) e ∧ a_ej (c_am ↑u) (a_bi (c_am ↑u) i e) = a_pj (c_am ↑u) i ∧ a_ek (c_am ↑u) (a_bi (c_am ↑u) i e) = a_tk (a_pt (c_am ↑u) i)
      simp only [a_Bm]; rw [scat fun e he => (k e he).1, fB_eq]
      --> ⊢ ∑ h ∈ range (a_nz (a_pt (c_am ↑u) i)), a_zc (a_pt (c_am ↑u) i) h * F (↑u) (a_ts (a_pt (c_am ↑u) i) h) (a_pj (c_am ↑u) i) (a_tk (a_pt (c_am ↑u) i)) x = ∑ a ∈ range (a_nz (a_pt (c_am ↑u) i)), a_zc (a_pt (c_am ↑u) i) a * eF (↑u) (a_bi (c_am ↑u) i a) x
      exact sum_congr rfl fun e he => by simp only [eF, k e (mem_range.1 he)]
    --> ⊢ cE (a_cx (c_am ↑u) ↑j) (↑u) x = ∑ c, a_al ↑c * (v a_ct c ⟨u, j⟩ x + v a_ca c ⟨u, j⟩ x)
    simp only [v, cE, ← sum_add_distrib, ← add_mul]; rw [← mvec]; congr! 2
    --> x✝ : ℕ;  a✝ : x✝ ∈ range (a_ne (c_am ↑u))
    --> ⊢ a_cx (c_am ↑u) (↑j) x✝ = ∑ a, a_al ↑a * (a_ct (↑a) (c_am ↑u) (↑j) x✝ + a_ca (↑a) (c_am ↑u) (↑j) x✝)
    simp [a_ct, Fin.sum_univ_three, sum_range_succ, a_al]; /-> ⊢ a_cx (c_am ↑u) (↑j) x✝ = a_dd 1 0 (c_am ↑u) (↑j) x✝ + (a_cx (c_am ↑u) (↑j) x✝ - (a_dd 1 0 (c_am ↑u) (↑j) x✝ + a_ca 0 (c_am ↑u) (↑j) x✝)) + a_ca 0 (c_am ↑u) (↑j) x✝ -/ ring
  --> ⊢ Fintype.card { j // ↑j.snd < a_ng (c_am ↑j.fst) } = Fintype.card (Fin 1) * #(hydrogenShells 5)
  · rw [Fintype.card_subtype, card_filter, Fintype.sum_sigma]; simp only [sum_range] at h4; rw [h4]; /-> h4 : (∑ i, ∑ i_1, if ↑i_1 < a_ng (c_am ↑i) then 1 else 0) = 1 * (5 * (5 + 1) * (2 * 5 + 1) / 6)  ⊢ 1 * (5 * (5 + 1) * (2 * 5 + 1) / 6) = Fintype.card (Fin 1) * #(hydrogenShells 5) -/ decide +kernel
  --> ⊢ ∀ (b : J → ℝ), ∑ i, ∑ j, (b i * ∑ c, a_al ↑c * Gf 4 a_th (ax (c_cen ↑c)) (v a_cu c i) (v a_ca c i) (v a_ct c i) (v a_cu c j) (v a_ct c j)) * b j ≤ ∑ j, (if ↑j.snd < a_ng (c_am ↑j.fst) then -1 else 1) * b j ^ 2
  · intro b
    --> b : J → ℝ
    have g (c) (i j : J) : Gf 4 a_th (ax (c_cen c.1)) (v a_cu c i) (v a_ca c i) (v a_ct c i) (v a_cu c j) (v a_ct c j) = if i.1 = j.1 then a_G c (c_am i.1) i.2 j.2 else 0 := by
      obtain ⟨u,i⟩ := i; obtain ⟨w,j⟩ := j
      --> u : Fin 15;  i : Fin (a_nJ (c_am ↑u));  w : Fin 15;  j : Fin (a_nJ (c_am ↑w))
      --> ⊢ Gf 4 a_th (ax (c_cen ↑c)) (v a_cu c ⟨u, i⟩) (v a_ca c ⟨u, i⟩) (v a_ct c ⟨u, i⟩) (v a_cu c ⟨w, j⟩) (v a_ct c ⟨w, j⟩) = if ⟨u, i⟩.fst = ⟨w, j⟩.fst then a_G (↑c) (c_am ↑⟨u, i⟩.fst) ↑⟨u, i⟩.snd ↑⟨w, j⟩.snd else 0
      simp only [Gf, v, cE]
      repeat rw [wsum (by fun_prop) (eF_trial _) (eF_trial _)]
      simp only [eF, F_ov, F_co, F_ro, Fin.val_inj]
      split_ifs with e
      --> e : u = w  ⊢ (long)
      · subst e; unfold a_G; /-> j : Fin (a_nJ (c_am ↑u))  ⊢ (long) -/ simp only [sum_range, a_Su, a_Vu, a_Rt, a_S, a_VV, a_RR, Fin.is_lt, and_self, if_true]
      --> e : ¬u = w  ⊢ (long)
      simp
    simp only [g]; simp only [J, Fintype.sum_sigma]; refine sum_le_sum fun u _ => ?_
    --> u : Fin 15;  x✝ : u ∈ univ
    --> ⊢ ∑ x, ∑ x_1, ∑ x_2, (b ⟨u, x⟩ * ∑ x_3, a_al ↑x_3 * if u = x_1 then a_G (↑x_3) (c_am ↑u) ↑x ↑x_2 else 0) * b ⟨x_1, x_2⟩ ≤ ∑ x, (if ↑x < a_ng (c_am ↑u) then -1 else 1) * b ⟨u, x⟩ ^ 2
    have := quad_le (h3 _ (am_lt u)) fun i => if h : i < _ then b ⟨u,i,h⟩ else 0
    --> this : (quad (a_nJ (c_am ↑u)) (fun i j => ∑ c ∈ range 1, a_al c * a_G c (c_am ↑u) i j) fun i => if h : i < a_nJ (c_am ↑u) then b ⟨u, ⟨i, h⟩⟩ else 0) ≤ quad (a_nJ (c_am ↑u)) (fun i j => if i = j then a_si (c_am ↑u) i else 0) fun i => if h : i < a_nJ (c_am ↑u) then b ⟨u, ⟨i, h⟩⟩ else 0
    rw [quad_diagonal] at this
    --> this : … ≤ ∑ i ∈ range (a_nJ (c_am ↑u)), a_si (c_am ↑u) i * (if h : i < a_nJ (c_am ↑u) then b ⟨u, ⟨i, h⟩⟩ else 0) ^ 2
    simp only [quad, sum_range, Fin.is_lt, dite_true] at this
    --> this : ∑ x, ∑ x_1, (b ⟨u, ⟨↑x, ⋯⟩⟩ * ∑ i, a_al ↑i * a_G (↑i) (c_am ↑u) ↑x ↑x_1) * b ⟨u, ⟨↑x_1, ⋯⟩⟩ ≤ ∑ x, a_si (c_am ↑u) ↑x * b ⟨u, ⟨↑x, ⋯⟩⟩ ^ 2
    refine le_trans (le_of_eq (sum_congr rfl fun i _ => ?_)) this
    --> i : Fin (a_nJ (c_am ↑u));  x✝ : i ∈ univ
    --> ⊢ ∑ x, ∑ x_1, (b ⟨u, i⟩ * ∑ x_2, a_al ↑x_2 * if u = x then a_G (↑x_2) (c_am ↑u) ↑i ↑x_1 else 0) * b ⟨x, x_1⟩ = ∑ x, (b ⟨u, ⟨↑i, ⋯⟩⟩ * ∑ i_1, a_al ↑i_1 * a_G (↑i_1) (c_am ↑u) ↑i ↑x) * b ⟨u, ⟨↑x, ⋯⟩⟩
    rw [Fintype.sum_eq_single u fun w n => by simp [n.symm]]; /-> ⊢ ∑ x, (b ⟨u, i⟩ * ∑ x_1, a_al ↑x_1 * if u = u then a_G (↑x_1) (c_am ↑u) ↑i ↑x else 0) * b ⟨u, x⟩ = … -/ simp only [if_true]
end BH.S4
end
end

-- Module Itg4
def Itg4.Facts : Prop :=
  (∀ «P» : ℕ, «P» < (2 : ℕ) → (Numerics.psd (3 : ℕ) fun «k» «l» : ℕ => ((if («k» = «l») then (1 : ℝ) else ((0 : ℝ))) - (∑ «a» ∈ Finset.range (3 : ℕ), (∑ «b» ∈ Finset.range (3 : ℕ), (((Numerics.«a_NN» «P» «k» «a») * ((Numerics.«a_gg» «P» «a» «b») + (if («a» = «b») then (1 : ℝ) else ((0 : ℝ))))) * (Numerics.«a_NN» «P» «l» «b»))))))) ∧
  True
section
noncomputable section
namespace BH.S4
open QM Real Finset Numerics QM.Gaussian QM.HermiteGaussian ComplexConjugate
lemma loc_ok {st a b c d} (h : ¬ a_loc st a b c d = 0) : ¬ a_key st (a_loc st a b c d) = 0 ∧ a_ka st (a_loc st a b c d) = a ∧ a_kb st (a_loc st a b c d) = b ∧ a_kc st (a_loc st a b c d) = c ∧ a_kd st (a_loc st a b c d) = d := by
  simp only [a_loc] at h ⊢; split_ifs at h ⊢ with k
  --> k : a_key st (a_pos st a b c d) ≠ 0 ∧ a_key st (a_pos st a b c d) / 68719476736 = a ∧ a_key st (a_pos st a b c d) / 16777216 % 4096 = b ∧ a_key st (a_pos st a b c d) / 4096 % 4096 = c ∧ a_key st (a_pos st a b c d) % 4096 = d
  --> h : ¬a_pos st a b c d = 0
  --> ⊢ ¬a_key st (a_pos st a b c d) = 0 ∧ a_ka st (a_pos st a b c d) = a ∧ a_kb st (a_pos st a b c d) = b ∧ a_kc st (a_pos st a b c d) = c ∧ a_kd st (a_pos st a b c d) = d
  · exact k
  --> k : ¬(a_key st (a_pos st a b c d) ≠ 0 ∧ a_key st (a_pos st a b c d) / 68719476736 = a ∧ a_key st (a_pos st a b c d) / 16777216 % 4096 = b ∧ a_key st (a_pos st a b c d) / 4096 % 4096 = c ∧ a_key st (a_pos st a b c d) % 4096 = d)
  --> h : ¬0 = 0  ⊢ ¬a_key st 0 = 0 ∧ a_ka st 0 = a ∧ a_kb st 0 = b ∧ a_kc st 0 = c ∧ a_kd st 0 = d
  · exact absurd rfl h
lemma memo (st) (f : ℕ → ℕ → ℕ → ℕ → ℝ) (a b c d) : (let n := a_loc st a b c d; if n = 0 then f a b c d else if a_key st n = 0 then 0 else f (a_ka st n) (a_kb st n) (a_kc st n) (a_kd st n)) = f a b c d := by
  dsimp only; by_cases h : a_loc st a b c d = 0
  --> h : a_loc st a b c d = 0
  --> ⊢ (if a_loc st a b c d = 0 then f a b c d else if a_key st (a_loc st a b c d) = 0 then 0 else f (a_ka st (a_loc st a b c d)) (a_kb st (a_loc st a b c d)) (a_kc st (a_loc st a b c d)) (a_kd st (a_loc st a b c d))) = f a b c d
  · rw [if_pos h]
  --> h : ¬a_loc st a b c d = 0
  --> ⊢ (if a_loc st a b c d = 0 then f a b c d else if a_key st (a_loc st a b c d) = 0 then 0 else f (a_ka st (a_loc st a b c d)) (a_kb st (a_loc st a b c d)) (a_kc st (a_loc st a b c d)) (a_kd st (a_loc st a b c d))) = f a b c d
  simp only [h, loc_ok h, if_false]
lemma Hf_eq (a b c d k v) : a_Hf a b c d k v = hh (a_sp a b) (a_sp c d) (c_fa k) (a_sP a b-a_sP c d) v := rfl
lemma Ht_eq {n} (h : ¬ a_key 0 n = 0) (k v) : a_Ht n k v = a_Hf (a_ka 0 n) (a_kb 0 n) (a_kc 0 n) (a_kd 0 n) k v := by
  induction v using two_steps with
  --> ⊢ a_Ht n k 0 = a_Hf (a_ka 0 n) (a_kb 0 n) (a_kc 0 n) (a_kd 0 n) k 0
  | zero => rw [a_Ht]; /-> ⊢ (if a_key 0 n = 0 then 0 else if 0 = 0 then … else -2 * a_hg (a_ka 0 n) (a_kb 0 n) (a_kc 0 n) (a_kd 0 n) k * (a_hx (a_ka 0 n) (a_kb 0 n) (a_kc 0 n) (a_kd 0 n) * a_Ht n k (0 - 1) + ↑(0 - 1) * a_Ht n k (0 - 1 - 1))) = a_Hf (a_ka 0 n) (a_kb 0 n) (a_kc 0 n) (a_kd 0 n) k 0 -/ simp [h]
  --> t : ℕ;  a : a_Ht n k t = a_Hf (a_ka 0 n) (a_kb 0 n) (a_kc 0 n) (a_kd 0 n) k t
  --> b : a_Ht n k (t - 1) = a_Hf (a_ka 0 n) (a_kb 0 n) (a_kc 0 n) (a_kd 0 n) k (t - 1)
  --> ⊢ a_Ht n k (t + 1) = a_Hf (a_ka 0 n) (a_kb 0 n) (a_kc 0 n) (a_kd 0 n) k (t + 1)
  | succ t a b => rw [a_Ht, if_neg h, if_neg t.succ_ne_zero]; simp only [Nat.add_sub_cancel, a, b, Hf_eq, hh, D_succ, a_hg, a_hx, a_hq]; ring
def ZZ (a b : ℕ) (z : ℝ) := Zf a z * Zf b z
lemma ZZ_eq (a b) : ZZ a b = fun z => ∑ i ∈ range (a_nz a) ×ˢ range (a_nz b) ×ˢ range (a_tk a+a_tk b+1), a_co a b i.1 i.2.1 i.2.2 * D i.2.2 (a_ex (a_te a)+a_ex (a_te b)) (a_sP (a_ts a i.1) (a_ts b i.2.1)-z) := by
  ext z; rw [ZZ, Zf, Zf, sum_mul_sum]; simp only [sum_product]; congr! 2
  --> z : ℝ;  a✝¹ : x✝¹ ∈ range (a_nz a);  a✝ : x✝ ∈ range (a_nz b)
  --> ⊢ a_zc a x✝¹ * line (a_sa (a_ts a x✝¹)) (a_sz (a_ts a x✝¹)) (a_tk a) z * (a_zc b x✝ * line (a_sa (a_ts b x✝)) (a_sz (a_ts b x✝)) (a_tk b) z) = ∑ x ∈ range (a_tk a + a_tk b + 1), a_co a b x✝¹ x✝ x * D x (a_ex (a_te a) + a_ex (a_te b)) (a_sP (a_ts a x✝¹) (a_ts b x✝) - z)
  rw [mul_mul_mul_comm, line_mul (add_pos (sa_pos _) (sa_pos _)).ne', mul_sum]; /-> ⊢ ∑ i ∈ range (a_tk a + a_tk b + 1), a_zc a x✝¹ * a_zc b x✝ * (qm_product (a_sa (a_ts a x✝¹)) (a_sz (a_ts a x✝¹)) (a_tk a) (a_sa (a_ts b x✝)) (a_sz (a_ts b x✝)) (a_tk b) i * D i (a_sa (a_ts a x✝¹) + a_sa (a_ts b x✝)) ((a_sa (a_ts a x✝¹) * a_sz (a_ts a x✝¹) + a_sa (a_ts b x✝) * a_sz (a_ts b x✝)) / (a_sa (a_ts a x✝¹) + a_sa (a_ts b x✝)) - z)) = … -/ simp only [a_co, EP_eq, a_sP, a_sp, sa_ts, mul_assoc]
lemma ee (a b) : 0 < a_ex a+a_ex b := add_pos (ex_pos _) (ex_pos _)
lemma Zf_eq (a b c d k) : a_Zf a b c d k = zz (c_fa k) (ZZ a b) (ZZ c d) := by
  have e (s r u h g) : a_Zi s r u c d h g k = ∑ v ∈ range (a_tk c+a_tk d+1), a_cs c d h g v * a_Hf s r (a_ts c h) (a_ts d g) k (u+v) := by
    simp only [a_Zi]; split_ifs with n
    --> n : a_loc 0 s r (a_ts c h) (a_ts d g) = 0
    --> ⊢ … = ∑ v ∈ range (a_tk c + a_tk d + 1), a_cs c d h g v * a_Hf s r (a_ts c h) (a_ts d g) k (u + v)
    · rfl
    --> n : ¬a_loc 0 s r (a_ts c h) (a_ts d g) = 0
    --> ⊢ ∑ v ∈ range (a_tk c + a_tk d + 1), a_cs c d h g v * a_Ht (a_loc 0 s r (a_ts c h) (a_ts d g)) k (u + v) = …
    simp only [Ht_eq (loc_ok n).1, loc_ok n]
  rw [ZZ_eq, ZZ_eq, zz_D (ee _ _) (ee _ _) (fa_nn k)]; /-> ⊢ a_Zf a b c d k = ∑ i ∈ range (a_nz a) ×ˢ range (a_nz b) ×ˢ range (a_tk a + a_tk b + 1), a_co a b i.1 i.2.1 i.2.2 * ∑ j ∈ range (a_nz c) ×ˢ range (a_nz d) ×ˢ range (a_tk c + a_tk d + 1), (-1) ^ j.2.2 * a_co c d j.1 j.2.1 j.2.2 * hh (a_ex (a_te a) + a_ex (a_te b)) (a_ex (a_te c) + a_ex (a_te d)) (c_fa k) (a_sP (a_ts a i.1) (a_ts b i.2.1) - a_sP (a_ts c j.1) (a_ts d j.2.1)) (i.2.2 + j.2.2) -/ simp only [sum_product, a_Zf, e, a_cs, Hf_eq, a_sp, sa_ts]
lemma XZ_eq (a b c d e f g h) : a_XZ a b c d e f g h = ∑ k ∈ range c_nk, a_Xf a b c d k * zz (c_fa k) (ZZ e f) (ZZ g h) := by
  have i (a b) : Integrable (ZZ a b) := by rw [ZZ_eq]; /-> ⊢ Integrable (fun z => ∑ i ∈ range (a_nz a) ×ˢ range (a_nz b) ×ˢ range (a_tk a + a_tk b + 1), a_co a b i.1 i.2.1 i.2.2 * D i.2.2 (a_ex (a_te a) + a_ex (a_te b)) (a_sP (a_ts a i.1) (a_ts b i.2.1) - z)) volume -/ exact integrable_finsetSum _ fun _ _ => ((trial_D (ee _ _) _).integrable.comp_sub_left _).const_mul _
  simp only [a_XZ]; split_ifs with h1 h2 h2 <;> try simp only [Zf_eq]
  --> h1 : g * 4096 + h ≤ e * 4096 + f;  h2 : ¬(a_loc 2 a b c d = 0 ∨ a_loc 1 e f g h = 0)
  --> ⊢ ∑ x ∈ range c_nk, a_Xt (a_loc 2 a b c d) x * a_Zt (a_loc 1 e f g h) x = …
  all_goals rw [not_or] at h2; simp only [a_Xt, a_Zt, loc_ok h2.1, loc_ok h2.2, if_false, Zf_eq]
  --> h1 : ¬g * 4096 + h ≤ e * 4096 + f;  h2 : ¬a_loc 2 a b c d = 0 ∧ ¬a_loc 1 g h e f = 0
  --> ⊢ ∑ x ∈ range c_nk, a_Xf a b c d x * zz (c_fa x) (ZZ g h) (ZZ e f) = …
  congr! 2; /-> a✝ : x✝ ∈ range c_nk  ⊢ zz (c_fa x✝) (ZZ g h) (ZZ e f) = zz (c_fa x✝) (ZZ e f) (ZZ g h) -/ exact zz_comm (fa_nn _) (i _ _) (i _ _)
def ph (I : ℕ) : Orb := pB (I%15) (I/15)
lemma ph_CT (I) : CT (ph I) := pB_CT _ _
lemma ph_eq {u} (h : u<15) (i) : ph (i*15+u) = pB u i := by unfold ph; /-> ⊢ pB ((i * 15 + u) % 15) ((i * 15 + u) / 15) = pB u i -/ congr 1 <;> omega
lemma pr (I J) : Rapid (gm (ph I) (ph J)) := gm_rapid (ph_CT _) (ph_CT _)
lemma R0_eq (I J K L) : ip KK (gm (ph I) (ph J)) (gm (ph K) (ph L)) = ∑ k ∈ range c_nk, c_fc k * (xy (a_ex (a_te (a_It I))+a_ex (a_te (a_It K))) (a_ex (a_te (a_It J))+a_ex (a_te (a_It L))) (c_fa k) (a_Ib I+a_Ia K) (a_Ia I+a_Ib K) (a_Ib J+a_Ia L) (a_Ia J+a_Ib L) * zz (c_fa k) (ZZ (a_It I) (a_It K)) (ZZ (a_It J) (a_It L))) := by
  rw [KK_ip (pr _ _) (pr _ _)]; /-> ⊢ ∑ k ∈ range c_nk, c_fc k * ip (gk (c_fa k)) (gm (ph I) (ph J)) (gm (ph K) (ph L)) = … -/ exact sum_congr rfl fun k _ => congrArg _ (gm_val (ee _ _) (ee _ _) (fa_nn k) (ph_CT I) (ph_CT J) (ph_CT K) (ph_CT L))
lemma S0f_eq (I J K L) : a_S0f I J K L = ip KK (gm (ph I) (ph J)) (gm (ph K) (ph L)) := by
  have a (s t) : ZZ (max s t) (min s t) = ZZ s t := by ext z; /-> z : ℝ  ⊢ ZZ (max s t) (min s t) z = ZZ s t z -/ rcases le_total s t with h | h <;> simp [h, ZZ, mul_comm]
  have b (s t) : a_ex (a_ec s t/32) + a_ex (a_ec s t%32) = a_ex (a_te s) + a_ex (a_te t) := by
    have l (s) : a_te s < 32 := Nat.mod_lt _ (by omega)
    have : a_ec s t/32 = max (a_te s) (a_te t) ∧ a_ec s t%32 = min (a_te s) (a_te t) := by have := l s; unfold a_ec; /-> this : a_te s < 32  ⊢ (max (a_te s) (a_te t) * 32 + min (a_te s) (a_te t)) / 32 = max (a_te s) (a_te t) ∧ (max (a_te s) (a_te t) * 32 + min (a_te s) (a_te t)) % 32 = min (a_te s) (a_te t) -/ omega
    rw [this.1, this.2]; /-> ⊢ a_ex (max (a_te s) (a_te t)) + a_ex (min (a_te s) (a_te t)) = a_ex (a_te s) + a_ex (a_te t) -/ rcases le_total (a_te s) (a_te t) with h | h <;> simp [h, add_comm]
  have c (i k) : a_nc i k/32 = a_Ib i+a_Ia k ∧ a_nc i k%32 = a_Ia i+a_Ib k := by unfold a_nc a_Ia a_Ib a_pj; omega
  simp only [R0_eq, a_S0f, XZ_eq, a_Xf, a, b, c, c_xy_eq, mul_assoc]
def lm (u i v j : ℕ) := (u+v)*2 + (a_pP (c_am u) i+a_pP (c_am v) j)%2
lemma R0_zero {u i v j u' i' v' j'} (a : u<15) (b : v<15) (c : u'<15) (d : v'<15) (h : lm u i v j ≠ lm u' i' v' j') : ip KK (gm (pB u i) (pB v j)) (gm (pB u' i') (pB v' j')) = 0 := by
  have e {u} (h : u<15) (i) : (i*15+u)%15 = u ∧ (i*15+u)/15 = i := by omega
  rw [← ph_eq a, ← ph_eq b, ← ph_eq c, ← ph_eq d, R0_eq]; refine sum_eq_zero fun k _ => mul_eq_zero_of_right _ ?_
  --> k : ℕ;  x✝ : k ∈ range c_nk  ⊢ (long)
  simp only [a_Ia, a_Ib, a_It, e a, e b, e c, e d]
  by_cases n : u+v = u'+v'
  --> n : u + v = u' + v'  ⊢ (long)
  · refine mul_eq_zero_of_right _ (zz_odd fun s t => ?_)
    --> s t : ℝ
    --> ⊢ ZZ (a_pt (c_am u) i) (a_pt (c_am u') i') (-s) * ZZ (a_pt (c_am v) j) (a_pt (c_am v') j') (-t) = -(ZZ (a_pt (c_am u) i) (a_pt (c_am u') i') s * ZZ (a_pt (c_am v) j) (a_pt (c_am v') j') t)
    have : (-1:ℝ)^(a_pP (c_am u) i+a_pP (c_am v) j+a_pP (c_am u') i'+a_pP (c_am v') j') = -1 := Odd.neg_one_pow (Nat.odd_iff.2 (by unfold lm at h; /-> h : (u + v) * 2 + (a_pP (c_am u) i + a_pP (c_am v) j) % 2 ≠ (u' + v') * 2 + (a_pP (c_am u') i' + a_pP (c_am v') j') % 2  ⊢ (a_pP (c_am u) i + a_pP (c_am v) j + a_pP (c_am u') i' + a_pP (c_am v') j') % 2 = 1 -/ omega))
    conv_rhs => rw [← neg_one_mul, ← this]
    --> ⊢ … = (-1) ^ (a_pP (c_am u) i + a_pP (c_am v) j + a_pP (c_am u') i' + a_pP (c_am v') j') * …
    simp only [ZZ, Zf_neg, a_pP]; ring
  --> n : ¬u + v = u' + v'  ⊢ (long)
  rw [xy_zero (by omega), zero_mul]
lemma φ_ph (p) : φ p = fun x => ∑ i ∈ range (a_on p), a_T p i * ph (a_oI p i) x := by simp only [a_oI, ph_eq (om_lt p)]; /-> ⊢ φ p = fun x => ∑ x_1 ∈ range (a_on p), ↑(a_T p x_1) * pB (a_om p) (a_lo p + x_1) x -/ rfl
lemma ipL {G f} (hG : Rapid G) (hf : CT f) (p) : ip KK G (gm (φ p) f) = ∑ i ∈ range (a_on p), a_T p i * ip KK G (gm (ph (a_oI p i)) f) := by
  rw [φ_ph, gm_sumL, ip_sum KK_slow hG fun _ => gm_rapid (ph_CT _) hf]
lemma ipR {G f} (hG : Rapid G) (hf : CT f) (p) : ip KK G (gm f (φ p)) = ∑ i ∈ range (a_on p), a_T p i * ip KK G (gm f (ph (a_oI p i))) := by
  rw [φ_ph, gm_sumR, ip_sum KK_slow hG fun _ => gm_rapid hf (ph_CT _)]
def gp (p q : ℕ) := gm (φ p) (φ q)
lemma gp_r (p q) : Rapid (gp p q) := gm_rapid (φ_CT _) (φ_CT _)
lemma Ksw (F G) : ip KK (sw F) (sw G) = ip KK F G := ip_sw c_f F G
lemma Kmi (F G) : ip KK (mi F) (mi G) = ip KK F G := ip_mi c_f F G
lemma R4_eq (p q r s) : a_R4 p q r s = ip KK (gp p q) (gp r s) := by
  have h0 (i j k l) : a_S0 i j k l = _ := (memo 3 a_S0f ..).trans (S0f_eq i j k l)
  --> h0 : ∀ (i j k l : ℕ), a_S0 i j k l = ip KK (gm (ph i) (ph j)) (gm (ph k) (ph l))
  replace h0 (i j k l) : a_S0s i j k l = ip KK (gm (ph i) (ph j)) (gm (ph k) (ph l)) := by
    rw [a_S0s, h0, h0, h0, ← Ksw (gm (ph l) _)]; /-> ⊢ (if min k l * 4096 + max k l ≤ i * 4096 + j then … else if k ≤ l then ip KK (gm (ph k) (ph l)) (gm (ph i) (ph j)) else ip KK (sw (gm (ph l) (ph k))) (sw (gm (ph j) (ph i)))) = ip KK (gm (ph i) (ph j)) (gm (ph k) (ph l)) -/ simp only [sw_gm, ip_comm _ (gm (ph k) (ph l)), ite_self]
  have h1 (i j k s) : a_S1 i j k s = ip KK (gm (ph i) (ph j)) (gm (ph k) (φ s)) := (memo 4 a_S1f ..).trans (by rw [ipR (pr _ _) (ph_CT _)]; /-> i j k : ℕ  ⊢ a_S1f i j k s = ∑ i_1 ∈ range (a_on s), a_T s i_1 * ip KK (gm (ph i) (ph j)) (gm (ph k) (ph (a_oI s i_1))) -/ simp only [a_S1f, h0])
  have h2 (i j r s) : a_S2 i j r s = ip KK (gm (ph i) (ph j)) (gp r s) := (memo 5 a_S2f ..).trans (by rw [gp, ipL (pr _ _) (φ_CT _)]; /-> i j : ℕ  ⊢ a_S2f i j r s = ∑ i_1 ∈ range (a_on r), a_T r i_1 * ip KK (gm (ph i) (ph j)) (gm (ph (a_oI r i_1)) (φ s)) -/ simp only [a_S2f, h1])
  have h3 (i j) : a_S2s i j r s = ip KK (gp r s) (gm (ph i) (ph j)) := by
    rw [a_S2s, h2, h2, ip_comm _ (gp r s), ← Ksw _ (gp s r)]; /-> ⊢ (if i ≤ j then ip KK (gm (ph i) (ph j)) (gp r s) else ip KK (sw (gm (ph j) (ph i))) (sw (gp s r))) = ip KK (gm (ph i) (ph j)) (gp r s) -/ simp only [gp, sw_gm, ite_self]
  have h4 (i) : a_S3 i q r s = ip KK (gp r s) (gm (ph i) (φ q)) := (memo 6 a_S3f ..).trans (by rw [ipR (gp_r _ _) (ph_CT _)]; /-> i : ℕ  ⊢ a_S3f i q r s = ∑ i_1 ∈ range (a_on q), a_T q i_1 * ip KK (gp r s) (gm (ph i) (ph (a_oI q i_1))) -/ simp only [a_S3f, h3])
  rw [ip_comm, gp.eq_1 p, ipL (gp_r _ _) (φ_CT _)]; /-> ⊢ a_R4 p q r s = ∑ i ∈ range (a_on p), a_T p i * ip KK (gp r s) (gm (ph (a_oI p i)) (φ q)) -/ simp only [a_R4, h4]
lemma ip_gp {G} (hG : Rapid G) (p q) : ip KK G (gp p q) = ∑ i ∈ range (a_on p), a_T p i * ∑ j ∈ range (a_on q), a_T q j * ip KK G (gm (pB (a_om p) (a_lo p+i)) (pB (a_om q) (a_lo q+j))) := by
  rw [gp, ipL hG (φ_CT _)]; simp only [ipR hG (ph_CT _)]; /-> ⊢ ∑ x ∈ range (a_on p), a_T p x * ∑ i ∈ range (a_on q), a_T q i * ip KK G (gm (ph (a_oI p x)) (ph (a_oI q i))) = … -/ simp only [a_oI, ph_eq (om_lt _)]
lemma br (u i v j) : Rapid (gm (pB u i) (pB v j)) := gm_rapid (pB_CT _ _) (pB_CT _ _)
def Gm (P a m i j : ℕ) := if (a_pP m i+a_pP m j)%2 = P then a_GG a m i j else 0
def gg (P a : ℕ) : Gem := fun y => ∑ u ∈ range 15, ∑ i ∈ range (a_nb (c_am u)), ∑ j ∈ range (a_nb (c_am u)), Gm P a (c_am u) i j * gm (pB u i) (pB (14-u) j) y
lemma gg_r (P a) : Rapid (gg P a) := by have := br; unfold gg; /-> this : ∀ (u i v j : ℕ), Rapid (gm (pB u i) (pB v j))  ⊢ Rapid fun y => ∑ u ∈ range 15, ∑ i ∈ range (a_nb (c_am u)), ∑ j ∈ range (a_nb (c_am u)), Gm P a (c_am u) i j * gm (pB u i) (pB (14 - u) j) y -/ fun_prop
lemma ip_gg {G} (hG : Rapid G) (P a) : ip KK G (gg P a) = ∑ u ∈ range 15, ∑ i ∈ range (a_nb (c_am u)), ∑ j ∈ range (a_nb (c_am u)), Gm P a (c_am u) i j * ip KK G (gm (pB u i) (pB (14-u) j)) := by
  unfold gg; simp only [sum_sigma']; /-> ⊢ (ip KK G fun y => ∑ x ∈ (range 15).sigma fun a => (range (a_nb (c_am a))).sigma fun a_1 => range (a_nb (c_am a)), Gm P a (c_am x.fst) x.snd.fst x.snd.snd * gm (pB x.fst x.snd.fst) (pB (14 - x.fst) x.snd.snd) y) = ∑ x ∈ (range 15).sigma fun a => (range (a_nb (c_am a))).sigma fun a_1 => range (a_nb (c_am a)), Gm P a (c_am x.fst) x.snd.fst x.snd.snd * ip KK G (gm (pB x.fst x.snd.fst) (pB (14 - x.fst) x.snd.snd)) -/ exact ip_sum KK_slow hG (fun _ => br ..) _ _
lemma gg_refl (P a) (f : ℕ → ℕ → ℕ → ℕ → ℝ) : ∑ u ∈ range 15, ∑ i ∈ range (a_nb (c_am u)), ∑ j ∈ range (a_nb (c_am u)), Gm P a (c_am u) i j * f u (14-u) i j = ∑ u ∈ range 15, ∑ i ∈ range (a_nb (c_am u)), ∑ j ∈ range (a_nb (c_am u)), Gm P a (c_am u) i j * f (14-u) u i j := by
  rw [← sum_range_reflect]; refine sum_congr rfl fun u hu => ?_; rw [mem_range] at hu
  --> u : ℕ;  hu : u < 15
  --> ⊢ ∑ i ∈ range (a_nb (c_am (15 - 1 - u))), ∑ j ∈ range (a_nb (c_am (15 - 1 - u))), Gm P a (c_am (15 - 1 - u)) i j * f (15 - 1 - u) (14 - (15 - 1 - u)) i j = …
  simp only [Nat.reduceSub, am_c hu, show 14-(14-u) = u by omega]
lemma gg_real (P a y) : gg P a y = ∑ u ∈ range 15, ∑ i ∈ range (a_nb (c_am u)), ∑ j ∈ range (a_nb (c_am u)), Gm P a (c_am u) i j * (fB u i (y 0) * fB u j (y 1)) := by
  have h1 := gg_refl P a fun u v i j => gm (pB u i) (pB v j) y
  --> h1 : ∑ u ∈ range 15, ∑ i ∈ range (a_nb (c_am u)), ∑ j ∈ range (a_nb (c_am u)), Gm P a (c_am u) i j * gm (pB u i) (pB (14 - u) j) y = ∑ u ∈ range 15, ∑ i ∈ range (a_nb (c_am u)), ∑ j ∈ range (a_nb (c_am u)), Gm P a (c_am u) i j * gm (pB (14 - u) i) (pB u j) y
  have h2 := gg_refl P a fun u v i j => fB u i (y 0) * fB u j (y 1)
  --> h2 : ∑ u ∈ range 15, ∑ i ∈ range (a_nb (c_am u)), ∑ j ∈ range (a_nb (c_am u)), Gm P a (c_am u) i j * (fB u i (y 0) * fB u j (y 1)) = ∑ u ∈ range 15, ∑ i ∈ range (a_nb (c_am u)), ∑ j ∈ range (a_nb (c_am u)), Gm P a (c_am u) i j * (fB (14 - u) i (y 0) * fB (14 - u) j (y 1))
  refine add_self_div_two (gg P a y) ▸ Eq.trans ?_ (add_self_div_two _); congr 1
  --> ⊢ gg P a y + gg P a y = … + ∑ u ∈ range 15, ∑ i ∈ range (a_nb (c_am u)), ∑ j ∈ range (a_nb (c_am u)), Gm P a (c_am u) i j * (fB u i (y 0) * fB u j (y 1))
  refine (congrArg _ h1).trans (Eq.trans ?_ (congrArg _ h2).symm)
  --> ⊢ gg P a y + ∑ u ∈ range 15, ∑ i ∈ range (a_nb (c_am u)), ∑ j ∈ range (a_nb (c_am u)), Gm P a (c_am u) i j * gm (pB (14 - u) i) (pB u j) y = … + ∑ u ∈ range 15, ∑ i ∈ range (a_nb (c_am u)), ∑ j ∈ range (a_nb (c_am u)), Gm P a (c_am u) i j * (fB (14 - u) i (y 0) * fB (14 - u) j (y 1))
  simp only [gg, ← sum_add_distrib, ← mul_add]; refine sum_congr rfl fun u hu => ?_; congr! 3
  --> u : ℕ;  hu : u ∈ range 15;  a✝¹ : x✝¹ ∈ range (a_nb (c_am u));  a✝ : x✝ ∈ range (a_nb (c_am u))
  --> ⊢ gm (pB u x✝¹) (pB (14 - u) x✝) y + gm (pB (14 - u) x✝¹) (pB u x✝) y = fB u x✝¹ (y 0) * fB u x✝ (y 1) + fB (14 - u) x✝¹ (y 0) * fB (14 - u) x✝ (y 1)
  simp [gm, fB, pB_c (mem_range.1 hu), cas]; ring
lemma gg_sw (P a) : sw (gg P a) = gg P a := by
  ext y; simp only [sw, gg_real]; refine sum_congr rfl fun u _ => ?_; rw [sum_comm]; congr! 2
  --> y : Config 2;  u : ℕ;  x✝² : u ∈ range 15;  a✝¹ : x✝¹ ∈ range (a_nb (c_am u))
  --> a✝ : x✝ ∈ range (a_nb (c_am u))
  --> ⊢ Gm P a (c_am u) x✝ x✝¹ * (fB u x✝ (![y 1, y 0] 0) * fB u x✝¹ (![y 1, y 0] 1)) = Gm P a (c_am u) x✝¹ x✝ * (fB u x✝¹ (y 0) * fB u x✝ (y 1))
  simp only [Gm, a_GG, add_comm, mul_comm, Matrix.cons_val_zero, Matrix.cons_val_one]
lemma mi_pB {u v} (a : u<15) (b : v<15) (i j) : mi (gm (pB u i) (pB v j)) = gm (pB (14-u) i) (pB (14-v) j) := by ext y; /-> y : Config 2  ⊢ mi (gm (pB u i) (pB v j)) y = gm (pB (14 - u) i) (pB (14 - v) j) y -/ simp only [mi, gm, pB_m a, pB_m b]
lemma gg_mi (P a) : mi (gg P a) = gg P a := by
  ext y; simp only [mi, gg_real]; rw [gg_refl P a fun u v i j => fB u i (y 0) * fB u j (y 1)]
  --> y : Config 2
  --> ⊢ ∑ u ∈ range 15, ∑ i ∈ range (a_nb (c_am u)), ∑ j ∈ range (a_nb (c_am u)), Gm P a (c_am u) i j * (fB u i (mir (y 0)) * fB u j (mir (y 1))) = ∑ u ∈ range 15, ∑ i ∈ range (a_nb (c_am u)), ∑ j ∈ range (a_nb (c_am u)), Gm P a (c_am u) i j * (fB (14 - u) i (y 0) * fB (14 - u) j (y 1))
  exact sum_congr rfl fun u hu => by simp only [fB, pB_m (mem_range.1 hu)]
def av (F G : Gem) := (ip KK F G + ip KK F (sw G) + ip KK F (mi G) + ip KK F (sw (mi G)))/4
lemma sw2 (F) : sw (sw F) = F := by ext y; simp only [sw]; congr 1; ext1 i; /-> y : Config 2;  i : Fin (Nat.succ 1)  ⊢ ![![y 1, y 0] 1, ![y 1, y 0] 0] i = y i -/ fin_cases i <;> rfl
lemma mi2 (F) : mi (mi F) = F := by ext y; simp only [mi]; congr 1; ext i k; /-> y : Config 2;  i : Fin 2;  k : Fin 3  ⊢ (mir (mir (y i))).ofLp k = (y i).ofLp k -/ fin_cases k <;> simp [mir]
lemma misw (F) : mi (sw F) = sw (mi F) := by ext y; simp only [mi, sw]; congr 1; ext1 i; /-> y : Config 2;  i : Fin (Nat.succ 1)  ⊢ ![mir (y 1), mir (y 0)] i = mir (![y 1, y 0] i) -/ fin_cases i <;> rfl
lemma av_comm (F G) : av F G = av G F := by
  rw [av, av, ← Ksw F (sw G), ← Kmi F (mi G), ← Kmi F (sw _), ← Ksw (mi F) (mi (sw _))]; /-> ⊢ (ip KK F G + ip KK (sw F) (sw (sw G)) + ip KK (mi F) (mi (mi G)) + ip KK (sw (mi F)) (sw (mi (sw (mi G))))) / 4 = (ip KK G F + ip KK G (sw F) + ip KK G (mi F) + ip KK G (sw (mi F))) / 4 -/ simp only [misw, sw2, mi2, ip_comm _ G]
lemma Rss_eq (I J K L) : a_Rss I J K L = av (gm (ph I) (ph J)) (gm (ph K) (ph L)) := by
  have h (I J K L) : a_Rs I J K L = av (gm (ph I) (ph J)) (gm (ph K) (ph L)) := (memo 8 a_Rsf ..).trans (by
    --> ⊢ a_Rsf I J K L = av (gm (ph I) (ph J)) (gm (ph K) (ph L))
    have : mi (gm (ph K) (ph L)) = gm (ph (a_cI K)) (ph (a_cI L)) := by
      rw [a_cI, a_cI, ph_eq (by omega), ph_eq (by omega)]; /-> ⊢ mi (gm (ph K) (ph L)) = gm (pB (14 - K % 15) (K / 15)) (pB (14 - L % 15) (L / 15)) -/ exact mi_pB (by omega) (by omega) _ _
    simp only [av, this, sw_gm, a_Rsf, S0f_eq])
  rw [a_Rss, h, h, av_comm (gm (ph K) _), ite_self]
lemma canon {u} (h : u<15) (i j) (f : Gem → ℝ) (hs : ∀ G, f (sw G) = f G) (hm : ∀ G, f (mi G) = f G) : f (gm (ph (max i j*15+max u (14-u))) (ph (min i j*15+(14-max u (14-u))))) = f (gm (pB u i) (pB (14-u) j)) := by
  have e : 14-(14-u) = u := by omega
  have m (i j) := hm (gm (pB u i) (pB (14-u) j))
  --> m : ∀ (i j : ℕ), f (mi (gm (pB u i) (pB (14 - u) j))) = f (gm (pB u i) (pB (14 - u) j))
  simp only [mi_pB h (show 14-u<15 by omega), e] at m
  --> m : ∀ (i j : ℕ), f (gm (pB (14 - u) i) (pB u j)) = f (gm (pB u i) (pB (14 - u) j))
  have s := hs (gm (pB u i) (pB (14-u) j))
  --> s : f (sw (gm (pB u i) (pB (14 - u) j))) = f (gm (pB u i) (pB (14 - u) j))
  rw [sw_gm, m] at s
  --> s : f (gm (pB u j) (pB (14 - u) i)) = f (gm (pB u i) (pB (14 - u) j))
  rw [ph_eq (by omega), ph_eq (by omega)]
  --> ⊢ f (gm (pB (max u (14 - u)) (max i j)) (pB (14 - max u (14 - u)) (min i j))) = f (gm (pB u i) (pB (14 - u) j))
  rcases le_total i j with a | a <;> rcases le_total u (14-u) with b | b <;> simp only [max_eq_left, max_eq_right, min_eq_left, min_eq_right, a, b, e, m, s]
lemma Rgs_eq {u} (h : u<15) (P a i j) : a_Rgs P a u i j = ip KK (gg P a) (gm (pB u i) (pB (14-u) j)) := by
  have h0 (I J) : a_Rg I J P a = ip KK (gg P a) (gm (ph I) (ph J)) := (memo 7 a_Rgf ..).trans (by
    --> I J : ℕ  ⊢ a_Rgf I J P a = ip KK (gg P a) (gm (ph I) (ph J))
    have r : ∃ K L, mi (gm (ph I) (ph J)) = gm (pB K (I/15)) (pB L (J/15)) := ⟨_, _, mi_pB (by omega) (by omega) _ _⟩
    obtain ⟨K,L,r⟩ := r
    --> K L : ℕ;  r : mi (gm (ph I) (ph J)) = gm (pB K (I / 15)) (pB L (J / 15))
    trans av (gg P a) (gm (ph I) (ph J))
    --> ⊢ a_Rgf I J P a = av (gg P a) (gm (ph I) (ph J))
    · simp only [av, r, sw_gm, fun G => ip_comm KK (gg P a) G, ip_gg (pr _ _), ip_gg (br ..), ← sum_add_distrib, sum_div]
      refine sum_congr rfl fun u hu => sum_congr rfl fun i _ => sum_congr rfl fun j _ => ?_
      --> h : u✝ < 15;  hu : u ∈ range 15;  x✝¹ : i ∈ range (a_nb (c_am u));  x✝ : j ∈ range (a_nb (c_am u))
      --> ⊢ (long)
      rw [Rss_eq, canon (mem_range.1 hu) i j (av _) (fun G => by simp only [av, misw, sw2]; ring) (fun G => by simp only [av, mi2]; ring), av_comm]
      simp only [av, r, sw_gm, ip_comm KK (gm (pB u i) (pB (14-u) j)), Gm]; split_ifs <;> ring
    --> ⊢ av (gg P a) (gm (ph I) (ph J)) = ip KK (gg P a) (gm (ph I) (ph J))
    rw [av_comm]; simp only [av, gg_mi, gg_sw, ip_comm KK (gg P a)]; /-> ⊢ (ip KK (gm (ph I) (ph J)) (gg P a) + ip KK (gm (ph I) (ph J)) (gg P a) + ip KK (gm (ph I) (ph J)) (gg P a) + ip KK (gm (ph I) (ph J)) (gg P a)) / 4 = ip KK (gm (ph I) (ph J)) (gg P a) -/ ring)
  have e : 14-(14-u) = u := by omega
  have m (i j) := Kmi (gg P a) (gm (pB u i) (pB (14-u) j))
  --> m : ∀ (i j : ℕ), ip KK (mi (gg P a)) (mi (gm (pB u i) (pB (14 - u) j))) = ip KK (gg P a) (gm (pB u i) (pB (14 - u) j))
  simp only [gg_mi, mi_pB h (show 14-u<15 by omega), e] at m
  --> m : ∀ (i j : ℕ), ip KK (gg P a) (gm (pB (14 - u) i) (pB u j)) = ip KK (gg P a) (gm (pB u i) (pB (14 - u) j))
  have s := Ksw (gg P a) (gm (pB u i) (pB (14-u) j))
  --> s : ip KK (sw (gg P a)) (sw (gm (pB u i) (pB (14 - u) j))) = ip KK (gg P a) (gm (pB u i) (pB (14 - u) j))
  rw [gg_sw, sw_gm, m] at s
  --> s : ip KK (gg P a) (gm (pB u j) (pB (14 - u) i)) = ip KK (gg P a) (gm (pB u i) (pB (14 - u) j))
  rw [a_Rgs, h0, ph_eq (by omega), ph_eq (by omega)]
  --> ⊢ ip KK (gg P a) (gm (pB (max u (14 - u)) (max i j)) (pB (14 - max u (14 - u)) (min i j))) = …
  rcases le_total i j with a | a <;> rcases le_total u (14-u) with b | b <;> simp only [max_eq_left, max_eq_right, min_eq_left, min_eq_right, a, b, e, m, s]
lemma gg_eq (P a b) : a_gg P a b = ip KK (gg P a) (gg P b) := by
  rw [ip_gg (gg_r _ _)]; /-> ⊢ a_gg P a b = ∑ u ∈ range 15, ∑ i ∈ range (a_nb (c_am u)), ∑ j ∈ range (a_nb (c_am u)), Gm P b (c_am u) i j * ip KK (gg P a) (gm (pB u i) (pB (14 - u) j)) -/ exact sum_congr rfl fun u hu => by simp only [Rgs_eq (mem_range.1 hu), Gm, ite_mul, zero_mul]
def Sel (F : Gem) (l : ℕ) := Rapid F ∧ ∀ G, Rapid G → (∀ u<15, ∀ v<15, ∀ i j, lm u i v j = l → ip KK G (gm (pB u i) (pB v j)) = 0) → ip KK G F = 0
lemma Sel.zero {F G l k} (a : Sel F l) (b : Sel G k) (n : l ≠ k) : ip KK F G = 0 :=
  b.2 F a.1 fun _ h1 _ h2 _ _ _ => (ip_comm ..).trans (a.2 _ (br ..) fun _ h3 _ h4 _ _ _ => R0_zero h1 h2 h3 h4 (by omega))
lemma sel_gp (h : Base4.Facts) {p q} (hp : p<a_M) (hq : q<a_M) : Sel (gp p q) (a_lam p q) := ⟨gp_r _ _, fun G hG z => by
  --> ⊢ ip KK G (gp p q) = 0
  rw [ip_gp hG]; refine sum_eq_zero fun i hi => mul_eq_zero_of_right _ (sum_eq_zero fun j hj => mul_eq_zero_of_right _ (z _ (om_lt _) _ (om_lt _) _ _ ?_))
  --> i : ℕ;  hi : i ∈ range (a_on p);  j : ℕ;  hj : j ∈ range (a_on q)
  --> ⊢ lm (a_om p) (a_lo p + i) (a_om q) (a_lo q + j) = a_lam p q
  simp only [lm, a_lam, h.2.1 p hp i (mem_range.1 hi), h.2.1 q hq j (mem_range.1 hj)]⟩
lemma sel_gg (P a) : Sel (gg P a) (28+P) := ⟨gg_r _ _, fun G hG z => by
  --> ⊢ ip KK G (gg P a) = 0
  rw [ip_gg hG]; refine sum_eq_zero fun u hu => sum_eq_zero fun i _ => sum_eq_zero fun j _ => ?_
  --> u : ℕ;  hu : u ∈ range 15;  i : ℕ;  x✝¹ : i ∈ range (a_nb (c_am u));  j : ℕ
  --> x✝ : j ∈ range (a_nb (c_am u))  ⊢ Gm P a (c_am u) i j * ip KK G (gm (pB u i) (pB (14 - u) j)) = 0
  rw [mem_range] at hu; unfold Gm; split_ifs
  --> hu : u < 15;  h✝ : (a_pP (c_am u) i + a_pP (c_am u) j) % 2 = P
  --> ⊢ a_GG a (c_am u) i j * ip KK G (gm (pB u i) (pB (14 - u) j)) = 0
  · rw [z u hu _ (by omega) _ _ (by rw [lm, am_c hu]; omega), mul_zero]
  --> hu : u < 15;  h✝ : ¬(a_pP (c_am u) i + a_pP (c_am u) j) % 2 = P
  --> ⊢ 0 * ip KK G (gm (pB u i) (pB (14 - u) j)) = 0
  simp⟩
lemma rg_eq (h : Base4.Facts) {p q P} (hp : p<a_M) (hq : q<a_M) (hP : P<2) (a) : a_rg P a p q = ip KK (gg P a) (gp p q) := by
  unfold a_rg; split_ifs with e
  --> e : a_lam p q = 28 + P
  --> ⊢ ∑ i ∈ range (a_on p), a_T p i * ∑ j ∈ range (a_on q), a_T q j * a_Rgs P a (a_om p) (a_lo p + i) (a_lo q + j) = ip KK (gg P a) (gp p q)
  · rw [ip_gp (gg_r _ _), show a_om q = 14-a_om p by unfold a_lam at e; omega]; /-> ⊢ … = ∑ i ∈ range (a_on p), a_T p i * ∑ j ∈ range (a_on q), a_T q j * ip KK (gg P a) (gm (pB (a_om p) (a_lo p + i)) (pB (14 - a_om p) (a_lo q + j))) -/ simp only [Rgs_eq (om_lt p)]
  --> e : ¬a_lam p q = 28 + P  ⊢ 0 = ip KK (gg P a) (gp p q)
  exact ((sel_gg P a).zero (sel_gp h hp hq) (Ne.symm e)).symm
lemma Re_eq (h : Base4.Facts) (p q r s : Fin a_M) : a_Re p q r s = ip KK (gp p q) (gp r s) - ∑ P ∈ range 2, ∑ k ∈ range 3, a_yg P k p q * a_yg P k r s := by
  unfold a_Re; split_ifs with e
  --> e : a_lam ↑p ↑q = a_lam ↑r ↑s
  --> ⊢ a_R4 ↑p ↑q ↑r ↑s - … = ip KK (gp ↑p ↑q) (gp ↑r ↑s) - ∑ P ∈ range 2, ∑ k ∈ range 3, a_yg P k ↑p ↑q * a_yg P k ↑r ↑s
  · rw [R4_eq]
  --> e : ¬a_lam ↑p ↑q = a_lam ↑r ↑s
  --> ⊢ 0 = ip KK (gp ↑p ↑q) (gp ↑r ↑s) - ∑ P ∈ range 2, ∑ k ∈ range 3, a_yg P k ↑p ↑q * a_yg P k ↑r ↑s
  rw [(sel_gp h p.2 q.2).zero (sel_gp h r.2 s.2) e, sum_eq_zero, sub_zero]
  --> ⊢ ∀ x ∈ range 2, ∑ k ∈ range 3, a_yg x k ↑p ↑q * a_yg x k ↑r ↑s = 0
  intro P _; obtain n | n : a_lam p q ≠ 28+P ∨ a_lam r s ≠ 28+P := by omega
  --> P : ℕ;  a✝ : P ∈ range 2  ⊢ ∑ k ∈ range 3, a_yg P k ↑p ↑q * a_yg P k ↑r ↑s = 0
  all_goals simp [a_yg, a_rg, n]
lemma Re_baz (h : Base4.Facts) (hC : Cm.Facts) (hI : Itg4.Facts) {f : Gem} (hf : Rapid f) (c : Fin a_M × Fin a_M → ℝ) :
    2 * ∑ i, c i * (∫ y, gp i.1 i.2 y * f y) - ∑ i, ∑ j, c i * a_Re i.1 i.2 j.1 j.2 * c j ≤ (∫ y, ww y * f y^2) + ∑ P ∈ range 2, ∑ a ∈ range 3, (∫ y, gg P a y * f y)^2 := by
  obtain ⟨r, hr⟩ : ∃ r : ℕ → ℕ → ℝ, ∀ P a, ∑ i, c i * a_rg P a i.1 i.2 = r P a := ⟨_, fun _ _ => rfl⟩
  obtain ⟨Y, hY⟩ : ∃ Y : ℕ → ℕ → ℝ, ∀ P k, ∑ i, c i * a_yg P k i.1 i.2 = Y P k := ⟨_, fun _ _ => rfl⟩
  obtain ⟨d, hd⟩ : ∃ d : ℕ → ℕ → ℝ, ∀ P a, ∑ k ∈ range 3, Y P k * a_NN P k a = d P a := ⟨_, fun _ _ => rfl⟩
  have b := baz (ι := (Fin a_M × Fin a_M) ⊕ (Fin 2 × Fin 3)) KK_slow (KK_ge hC) hf (G := Sum.elim (fun i => gp i.1 i.2) fun k => gg k.1 k.2) (by rintro (i|k); exacts [gp_r _ _, gg_r _ _]) (Sum.elim c fun k => -d k.1 k.2)
  --> b : (2 * ∑ i, Sum.elim c (fun k => -d ↑k.1 ↑k.2) i * ∫ (y : Config 2), Sum.elim (fun i => gp ↑i.1 ↑i.2) (fun k => gg ↑k.1 ↑k.2) i y * f y) - ∑ i, ∑ j, Sum.elim c (fun k => -d ↑k.1 ↑k.2) i * ip KK (Sum.elim (fun i => gp ↑i.1 ↑i.2) (fun k => gg ↑k.1 ↑k.2) i) (Sum.elim (fun i => gp ↑i.1 ↑i.2) (fun k => gg ↑k.1 ↑k.2) j) * Sum.elim c (fun k => -d ↑k.1 ↑k.2) j ≤ ∫ (y : Config 2), ww y * f y ^ 2
  simp only [Fintype.sum_sum_type, Sum.elim_inl, Sum.elim_inr, sum_add_distrib] at b
  have e1 : ∑ k : Fin 2 × Fin 3, ∑ i, -d k.1 k.2 * ip KK (gg k.1 k.2) (gp i.1 i.2) * c i = ∑ k : Fin 2 × Fin 3, -d k.1 k.2 * r k.1 k.2 := by
    refine sum_congr rfl fun k _ => ?_; rw [← hr, mul_sum]; congr! 1 with i; rw [rg_eq h i.1.2 i.2.2 k.1.2]; /-> k : Fin 2 × Fin 3;  x✝ : k ∈ univ;  i : Fin a_M × Fin a_M;  a✝ : i ∈ univ  ⊢ … = -d ↑k.1 ↑k.2 * (c i * ip KK (gg ↑k.1 ↑k.2) (gp ↑i.1 ↑i.2)) -/ ring
  have e2 : ∑ i, ∑ k : Fin 2 × Fin 3, c i * ip KK (gp i.1 i.2) (gg k.1 k.2) * -d k.1 k.2 = ∑ k : Fin 2 × Fin 3, -d k.1 k.2 * r k.1 k.2 := by
    rw [← e1, sum_comm]; congr! 2; rw [ip_comm]; /-> x✝¹ : Fin 2 × Fin 3;  a✝¹ : x✝¹ ∈ univ;  x✝ : Fin a_M × Fin a_M;  a✝ : x✝ ∈ univ  ⊢ c x✝ * ip KK (gg ↑x✝¹.1 ↑x✝¹.2) (gp ↑x✝.1 ↑x✝.2) * -d ↑x✝¹.1 ↑x✝¹.2 = -d ↑x✝¹.1 ↑x✝¹.2 * ip KK (gg ↑x✝¹.1 ↑x✝¹.2) (gp ↑x✝.1 ↑x✝.2) * c x✝ -/ ring
  have e3 : ∑ i, ∑ j, c i * (∑ P ∈ range 2, ∑ k ∈ range 3, a_yg P k i.1 i.2 * a_yg P k j.1 j.2) * c j = ∑ P ∈ range 2, ∑ k ∈ range 3, Y P k^2 := by
    simp only [← sum_product' (range 2) (range 3), ← hY, sq, sum_mul_sum]; simp only [mul_sum, sum_mul]; rw [sum_comm_cycle]; congr! 3; /-> x✝² : ℕ × ℕ;  a✝² : x✝² ∈ range 2 ×ˢ range 3;  x✝¹ : Fin a_M × Fin a_M;  a✝¹ : x✝¹ ∈ univ;  x✝ : Fin a_M × Fin a_M;  a✝ : x✝ ∈ univ  ⊢ c x✝¹ * (a_yg x✝².1 x✝².2 ↑x✝¹.1 ↑x✝¹.2 * a_yg x✝².1 x✝².2 ↑x✝.1 ↑x✝.2) * c x✝ = c x✝¹ * a_yg x✝².1 x✝².2 ↑x✝¹.1 ↑x✝¹.2 * (c x✝ * a_yg x✝².1 x✝².2 ↑x✝.1 ↑x✝.2) -/ ring
  have e4 (P) : ∑ a ∈ range 3, d P a * r P a = ∑ k ∈ range 3, Y P k^2 := by
    simp only [← hd]; rw [mvec]; congr! 1; rw [sq]; congr 1; simp only [← hY, ← hr, a_yg, mul_sum]; rw [sum_comm]; congr! 2; /-> a✝² : x✝² ∈ range 3;  x✝¹ : Fin a_M × Fin a_M;  a✝¹ : x✝¹ ∈ univ;  a✝ : x✝ ∈ range 3  ⊢ a_NN P x✝² x✝ * (c x✝¹ * a_rg P x✝ ↑x✝¹.1 ↑x✝¹.2) = c x✝¹ * (a_NN P x✝² x✝ * a_rg P x✝ ↑x✝¹.1 ↑x✝¹.2) -/ ring
  have e5 (P) (hP : P<2) := quad_le (hI.1 P hP) (Y P)
  --> e5 : ∀ P < 2, quad 3 (fun i j => ∑ a ∈ range 3, ∑ b ∈ range 3, a_NN P i a * (a_gg P a b + if a = b then 1 else 0) * a_NN P j b) (Y P) ≤ quad 3 (fun i j => if i = j then 1 else 0) (Y P)
  simp only [quad_diagonal] at e5
  --> e5 : ∀ P < 2, … ≤ ∑ i ∈ range 3, 1 * Y P i ^ 2
  have e6 (P) (hP : P<2) := (quad_conj ..).trans_le (e5 P hP)
  --> e6 : ∀ P < 2, (quad 3 (fun i j => a_gg P i j + if i = j then 1 else 0) fun i => ∑ a ∈ range 3, Y P a * a_NN P a i) ≤ ∑ i ∈ range 3, 1 * Y P i ^ 2
  simp only [hd, quad, gg_eq] at e6
  --> e6 : ∀ P < 2, ∑ x ∈ range 3, ∑ x_1 ∈ range 3, d P x * (ip KK (gg P x) (gg P x_1) + if x = x_1 then 1 else 0) * d P x_1 ≤ ∑ i ∈ range 3, 1 * Y P i ^ 2
  have e7 : 0 ≤ ∑ P ∈ range 2, ∑ a ∈ range 3, (d P a - ∫ y, gg P a y * f y)^2 := by positivity
  have z1 (a b) := (sel_gg 0 a).zero (sel_gg 1 b) (by omega)
  --> z1 : ∀ (a b : ℕ), ip KK (gg 0 a) (gg 1 b) = 0
  have z2 (a b) := (sel_gg 1 a).zero (sel_gg 0 b) (by omega)
  --> z2 : ∀ (a b : ℕ), ip KK (gg 1 a) (gg 0 b) = 0
  rw [e1, e2] at b
  --> b : 2 * ((∑ a₁, c a₁ * ∫ (y : Config 2), gp (↑a₁.1) (↑a₁.2) y * f y) + ∑ a₂, -d ↑a₂.1 ↑a₂.2 * ∫ (y : Config 2), gg (↑a₂.1) (↑a₂.2) y * f y) - (∑ a₁, ∑ a₁_1, c a₁ * ip KK (gp ↑a₁.1 ↑a₁.2) (gp ↑a₁_1.1 ↑a₁_1.2) * c a₁_1 + ∑ k, -d ↑k.1 ↑k.2 * r ↑k.1 ↑k.2 + (∑ k, -d ↑k.1 ↑k.2 * r ↑k.1 ↑k.2 + ∑ a₂, ∑ a₂_1, -d ↑a₂.1 ↑a₂.2 * ip KK (gg ↑a₂.1 ↑a₂.2) (gg ↑a₂_1.1 ↑a₂_1.2) * -d ↑a₂_1.1 ↑a₂_1.2)) ≤ ∫ (y : Config 2), ww y * f y ^ 2
  simp only [Re_eq h, mul_sub, sub_mul, sum_sub_distrib, e3]
  --> ⊢ … - (∑ x, ∑ x_1, c x * ip KK (gp ↑x.1 ↑x.2) (gp ↑x_1.1 ↑x_1.2) * c x_1 - ∑ P ∈ range 2, ∑ k ∈ range 3, Y P k ^ 2) ≤ …
  generalize ∑ i, c i * (∫ y, gp i.1 i.2 y * f y) = A at *
  --> A : ℝ;  b : 2 * (A + …) - … ≤ ∫ (y : Config 2), ww y * f y ^ 2
  --> ⊢ 2 * A - (∑ x, ∑ x_1, c x * ip KK (gp ↑x.1 ↑x.2) (gp ↑x_1.1 ↑x_1.2) * c x_1 - ∑ P ∈ range 2, ∑ k ∈ range 3, Y P k ^ 2) ≤ (∫ (y : Config 2), ww y * f y ^ 2) + ∑ P ∈ range 2, ∑ a ∈ range 3, (∫ (y : Config 2), gg P a y * f y) ^ 2
  generalize ∑ i, ∑ j, c i * ip KK (gp i.1 i.2) (gp j.1 j.2) * c j = B at *
  --> B : ℝ;  b : … - (B + ∑ k, -d ↑k.1 ↑k.2 * r ↑k.1 ↑k.2 + …) ≤ ∫ (y : Config 2), ww y * f y ^ 2
  --> ⊢ 2 * A - (B - …) ≤ …
  simp [Fintype.sum_prod_type, Fin.sum_univ_three, sum_range_succ, z1, z2] at b e4 e6 e7 ⊢
  --> e4 : ∀ (P : ℕ), d P 0 * r P 0 + d P 1 * r P 1 + d P 2 * r P 2 = Y P 0 ^ 2 + Y P 1 ^ 2 + Y P 2 ^ 2
  --> e7 : 0 ≤ (d 0 0 - ∫ (y : Config 2), gg 0 0 y * f y) ^ 2 + (d 0 1 - ∫ (y : Config 2), gg 0 1 y * f y) ^ 2 + (d 0 2 - ∫ (y : Config 2), gg 0 2 y * f y) ^ 2 + ((d 1 0 - ∫ (y : Config 2), gg 1 0 y * f y) ^ 2 + (d 1 1 - ∫ (y : Config 2), gg 1 1 y * f y) ^ 2 + (d 1 2 - ∫ (y : Config 2), gg 1 2 y * f y) ^ 2)
  --> ⊢ 2 * A ≤ (∫ (y : Config 2), ww y * f y ^ 2) + ((∫ (y : Config 2), gg 0 0 y * f y) ^ 2 + (∫ (y : Config 2), gg 0 1 y * f y) ^ 2 + (∫ (y : Config 2), gg 0 2 y * f y) ^ 2 + ((∫ (y : Config 2), gg 1 0 y * f y) ^ 2 + (∫ (y : Config 2), gg 1 1 y * f y) ^ 2 + (∫ (y : Config 2), gg 1 2 y * f y) ^ 2)) + (B - (Y 0 0 ^ 2 + Y 0 1 ^ 2 + Y 0 2 ^ 2 + (Y 1 0 ^ 2 + Y 1 1 ^ 2 + Y 1 2 ^ 2)))
  linarith [e4 0, e4 1, e6 0 (by omega), e6 1 (by omega)]
end BH.S4
end
end

-- Module Sos
section
noncomputable section
namespace BH
open Finset QM QM.SpinOrbitals
variable {X : Type} [Fintype X]
def PK (K : X → X → ℝ) := ∀ Y : X → X → ℝ, PosKernel Y → 0 ≤ ∑ x, ∑ y, Y x y * K x y
lemma pk_of {K : X → X → ℝ} (h : ∀ c : X → ℝ, 0 ≤ ∑ x, ∑ y, c x * K x y * c y) : PK K := fun Y hY => by
  --> ⊢ 0 ≤ ∑ x, ∑ y, Y x y * K x y
  classical
  have : (Matrix.of Y).PosSemidef := .of_dotProduct_mulVec_nonneg (Matrix.ext fun _ _ => hY.symm _ _) fun c => by
    --> c : X → ℝ  ⊢ 0 ≤ star c ⬝ᵥ (Matrix.of Y).mulVec c
    simpa [dotProduct, Matrix.mulVec, mul_sum, mul_assoc] using hY.sum_nonneg univ c id
  obtain ⟨n, v, e⟩ := Matrix.posSemidef_iff_eq_sum_vecMulVec.1 this
  --> n : ℕ;  v : Fin n → X → ℝ;  e : Matrix.of Y = ∑ i, Matrix.vecMulVec (v i) (star (v i))
  have e (x y) : Y x y = ∑ k, v k x * v k y := by simpa [Matrix.sum_apply, Matrix.vecMulVec_apply] using congrFun₂ e x y
  simp only [e, sum_mul]; rw [sum_comm_cycle]
  --> ⊢ 0 ≤ ∑ z, ∑ x, ∑ y, v z x * v z y * K x y
  exact sum_nonneg fun k _ => (h (v k)).trans_eq (by congr! 2; /-> k : Fin n;  x✝² : k ∈ univ;  x✝¹ : X;  a✝¹ : x✝¹ ∈ univ;  x✝ : X;  a✝ : x✝ ∈ univ  ⊢ v k x✝¹ * K x✝¹ x✝ * v k x✝ = v k x✝¹ * v k x✝ * K x✝¹ x✝ -/ ring)
lemma pk_gram (v : X → Fock) : PK fun x y => inner ℝ (v x) (v y) := pk_of fun c => by
  --> ⊢ 0 ≤ ∑ x, ∑ y, c x * inner ℝ (v x) (v y) * c y
  refine (real_inner_self_nonneg (x := ∑ x, c x • v x)).trans_eq ?_
  --> ⊢ inner ℝ (∑ x, c x • v x) (∑ x, c x • v x) = ∑ x, ∑ y, c x * inner ℝ (v x) (v y) * c y
  rw [sum_inner]; simp only [inner_sum, real_inner_smul_left, real_inner_smul_right]; congr! 2; /-> x✝¹ : X;  a✝¹ : x✝¹ ∈ univ;  x✝ : X;  a✝ : x✝ ∈ univ  ⊢ c x✝ * (c x✝¹ * inner ℝ (v x✝¹) (v x✝)) = c x✝¹ * inner ℝ (v x✝¹) (v x✝) * c x✝ -/ ring
lemma PK.add {K L : X → X → ℝ} (h : PK K) (l : PK L) : PK fun x y => K x y + L x y := fun Y hY => by
  --> ⊢ 0 ≤ ∑ x, ∑ y, Y x y * (fun x y => K x y + L x y) x y
  simpa only [mul_add, sum_add_distrib] using add_nonneg (h Y hY) (l Y hY)
lemma PK.of {K L : X → X → ℝ} (h : PK K) (c : ℝ) (e : ∀ x y, L x y = K x y / c) (hc : 0≤c := by norm_num) : PK L := fun Y hY => by
  --> ⊢ 0 ≤ ∑ x, ∑ y, Y x y * L x y
  simpa only [e, ← mul_div_assoc, ← sum_div] using div_nonneg (h Y hY) hc
lemma PK.two {K : ℕ → X → X → ℝ} (h : ∀ s<2, PK (K s)) : PK fun x y => K 0 x y + K 1 x y := (h 0 (by omega)).add (h 1 (by omega))
lemma mask {X : Type} {Y : X → X → ℝ} (h : PosKernel Y) (k : X → ℕ) : PosKernel fun x y => if k x = k y then Y x y else 0 := by
  refine ⟨fun x y => by simp only [eq_comm (a := k x), h.symm x], fun n c x => ?_⟩
  --> n : ℕ;  c : Fin n → ℝ;  x : Fin n → X
  --> ⊢ 0 ≤ ∑ i, ∑ j, (c i * if k (x i) = k (x j) then Y (x i) (x j) else 0) * c j
  refine (sum_nonneg (s := univ.image fun i => k (x i)) fun b _ => h.nonneg n (fun i => if k (x i) = b then c i else 0) x).trans_eq ?_
  --> ⊢ (∑ i ∈ image (fun i => k (x i)) univ, ∑ i_1, ∑ j, (if k (x i_1) = i then c i_1 else 0) * Y (x i_1) (x j) * if k (x j) = i then c j else 0) = …
  rw [← sum_comm_cycle]; congr! 2; /-> x✝¹ : Fin n;  a✝¹ : x✝¹ ∈ univ;  x✝ : Fin n;  a✝ : x✝ ∈ univ  ⊢ (∑ z ∈ image (fun i => k (x i)) univ, (if k (x x✝¹) = z then c x✝¹ else 0) * Y (x x✝¹) (x x✝) * if k (x x✝) = z then c x✝ else 0) = (c x✝¹ * if k (x x✝¹) = k (x x✝) then Y (x x✝¹) (x x✝) else 0) * c x✝ -/ simp
variable [DecidableEq X]
def dl (p q : X) : ℝ := if p = q then 1 else 0
structure Rdm (N : ℝ) (γ : X → X → ℝ) (D : X → X → X → X → ℝ) : Prop where
  G : PK fun x y : Option (X × X) => x.elim (y.elim 1 fun y => γ y.1 y.2) fun x => y.elim (γ x.1 x.2) fun y => dl x.2 y.2 * γ x.1 y.1 + D x.1 y.2 x.2 y.1
  T : PK fun x y : X × X => dl x.2 y.2 * γ x.1 y.1 - 1/3 * D x.1 y.2 x.2 y.1 - 2/3 * D x.1 y.2 y.1 x.2
  Q : PK fun x y : X × X => dl x.1 y.1 * (dl x.2 y.2 * 4) - dl x.1 y.2 * (dl x.2 y.1 * 2) - dl x.1 y.1 * (2 * γ x.2 y.2) - dl x.2 y.2 * (2 * γ x.1 y.1) + dl x.1 y.2 * γ x.2 y.1 + dl x.2 y.1 * γ x.1 y.2 + D x.1 x.2 y.1 y.2
  C : PK fun p q => (N-1) * γ p q - ∑ r, D p r q r
  H : PK fun p q => 2 * dl p q - γ p q
  K : PK fun p q => 2 * dl p q * (N - ∑ r, γ r r) - (N-1) * γ p q + ∑ r, D p r q r
  n : 0 ≤ N - ∑ r, γ r r
  I : 0 ≤ N*(N-1) + (2-2*N) * ∑ r, γ r r + ∑ p, ∑ q, D p q p q
def tg (c : X → X) (γ : X → X → ℝ) (p q) := (γ p q + γ (c p) (c q))/2
def tD (c : X → X) (D : X → X → X → X → ℝ) (p q r s) := (D p (c q) r (c s) + D p (c q) (c r) s + D (c p) q r (c s) + D (c p) q (c r) s + D p q r s - D p q (c r) (c s) - D (c p) (c q) r s + D (c p) (c q) (c r) (c s))/4
section
variable {σ cnt : ℕ → ℕ} (m : SpinOrbitals σ cnt)
lemma adj (p u w) : inner ℝ u (m.c p w) = inner ℝ (m.a p u) w := by rw [real_inner_comm, m.adjoint, real_inner_comm]
lemma integer (I : Finset ℕ) (k : ℤ) (v : Fock) : 0 ≤ k*(k-1) * inner ℝ v v + (2-2*k) * ∑ p ∈ I, inner ℝ (m.a p v) (m.a p v) + ∑ p ∈ I, ∑ q ∈ I, inner ℝ (m.a q (m.a p v)) (m.a q (m.a p v)) := by
  induction I using Finset.cons_induction generalizing k v with
  | empty =>
    --> ⊢ 0 ≤ ↑k * (↑k - 1) * inner ℝ v v + (2 - 2 * ↑k) * ∑ p ∈ ∅, inner ℝ ((m.a p) v) ((m.a p) v) + ∑ p ∈ ∅, ∑ q ∈ ∅, …
    simp only [sum_empty, mul_zero, add_zero]
    --> ⊢ 0 ≤ ↑k * (↑k - 1) * inner ℝ v v
    exact mul_nonneg (by norm_cast; by_cases h : k ≤ 0 <;> nlinarith) real_inner_self_nonneg
  | cons e I he ih =>
    --> e : ℕ;  he : e ∉ I
    --> ih : ∀ (k : ℤ) (v : Fock), 0 ≤ ↑k * (↑k - 1) * inner ℝ v v + (2 - 2 * ↑k) * ∑ p ∈ I, inner ℝ ((m.a p) v) ((m.a p) v) + ∑ p ∈ I, ∑ q ∈ I, inner ℝ ((m.a q) ((m.a p) v)) ((m.a q) ((m.a p) v))
    --> ⊢ 0 ≤ ↑k * (↑k - 1) * inner ℝ v v + (2 - 2 * ↑k) * ∑ p ∈ cons e I he, inner ℝ ((m.a p) v) ((m.a p) v) + ∑ p ∈ cons e I he, ∑ q ∈ cons e I he, …
    have a (p) (hp : p ∈ I) (u) : m.a p (m.c e u) = - m.c e (m.a p u) := by rw [m.ac]; /-> ⊢ δ p e • u - (m.c e) ((m.a p) u) = -(m.c e) ((m.a p) u) -/ simp [δ, ne_of_mem_of_not_mem hp he]
    have z : inner ℝ (m.a e (m.a e v)) (m.a e (m.a e v)) = 0 := by
      have := congrArg (inner ℝ (m.a e (m.a e v))) (m.aa e e v); rw [inner_neg_right] at this; /-> this : inner ℝ ((m.a e) ((m.a e) v)) ((m.a e) ((m.a e) v)) = -inner ℝ ((m.a e) ((m.a e) v)) ((m.a e) ((m.a e) v)) -/ linarith
    have h1 := ih (k-1) (m.a e v)
    --> h1 : 0 ≤ ↑(k - 1) * (↑(k - 1) - 1) * inner ℝ ((m.a e) v) ((m.a e) v) + (2 - 2 * ↑(k - 1)) * ∑ p ∈ I, inner ℝ ((m.a p) ((m.a e) v)) ((m.a p) ((m.a e) v)) + ∑ p ∈ I, ∑ q ∈ I, inner ℝ ((m.a q) ((m.a p) ((m.a e) v))) ((m.a q) ((m.a p) ((m.a e) v)))
    have h2 := ih k (m.c e v)
    --> h2 : 0 ≤ ↑k * (↑k - 1) * inner ℝ ((m.c e) v) ((m.c e) v) + (2 - 2 * ↑k) * ∑ p ∈ I, inner ℝ ((m.a p) ((m.c e) v)) ((m.a p) ((m.c e) v)) + ∑ p ∈ I, ∑ q ∈ I, inner ℝ ((m.a q) ((m.a p) ((m.c e) v))) ((m.a q) ((m.a p) ((m.c e) v)))
    simp +contextual only [a, map_neg, neg_neg, inner_neg_neg, m.inner_c, δ, if_true, one_mul, m.aa e, sum_sub_distrib] at h2
    --> h2 : 0 ≤ ↑k * (↑k - 1) * (inner ℝ v v - inner ℝ ((m.a e) v) ((m.a e) v)) + (2 - 2 * ↑k) * (∑ x ∈ I, inner ℝ ((m.a x) v) ((m.a x) v) - ∑ x ∈ I, inner ℝ ((m.a x) ((m.a e) v)) ((m.a x) ((m.a e) v))) + (∑ x ∈ I, ∑ x_1 ∈ I, inner ℝ ((m.a x_1) ((m.a x) v)) ((m.a x_1) ((m.a x) v)) - ∑ x ∈ I, ∑ x_1 ∈ I, inner ℝ ((m.a x_1) ((m.a x) ((m.a e) v))) ((m.a x_1) ((m.a x) ((m.a e) v))))
    have s (p) : inner ℝ (m.a e (m.a p v)) (m.a e (m.a p v)) = inner ℝ (m.a p (m.a e v)) (m.a p (m.a e v)) := by rw [m.aa, inner_neg_neg]
    simp only [sum_cons, sum_add_distrib, z]; simp only [s]; push_cast at h1; linarith
variable {M : ℕ}
def md (p : Fin M) (s : ℕ) := 2*p.1+s
def g1 (p q : Fin M) := m.γ (md p 0) (md q 0) + m.γ (md p 1) (md q 1)
def g2 (p q r s : Fin M) := ∑ a ∈ range 2, ∑ b ∈ range 2, m.Γ (md p a) (md q b) (md r a) (md s b)
lemma g1s (p q : Fin M) : g1 m p q = g1 m q p := by simp only [g1, m.γ_comm]
lemma g2s (p q r s : Fin M) : g2 m p q r s = g2 m r s p q := by simp only [g2, m.Γ_comm]
end
lemma sum2 (f : ℕ → ℝ) : ∑ s ∈ range 2, f s = f 0 + f 1 := by simp [sum_range_succ]
set_option maxHeartbeats 1600000 in
theorem rdm {M cnt} (m : SpinOrbitals (·%2) cnt) (c : Fin M → Fin M) (hc : ∀ p, c (c p) = p) : Rdm ((cnt 0+cnt 1 : ℕ) : ℝ) (tg c (g1 m)) (tD c (g2 m)) := by
  have d0 (p q : Fin M) : δ (md p 0) (md q 0) = dl p q ∧ δ (md p 1) (md q 1) = dl p q ∧ δ (md p 0) (md q 1) = 0 ∧ δ (md p 1) (md q 0) = 0 := by
    simp only [δ, md, dl, Fin.ext_iff]; /-> ⊢ ((if 2 * ↑p + 0 = 2 * ↑q + 0 then 1 else 0) = if ↑p = ↑q then 1 else 0) ∧ ((if 2 * ↑p + 1 = 2 * ↑q + 1 then 1 else 0) = if ↑p = ↑q then 1 else 0) ∧ (if 2 * ↑p + 0 = 2 * ↑q + 1 then 1 else 0) = 0 ∧ (if 2 * ↑p + 1 = 2 * ↑q + 0 then 1 else 0) = 0 -/ grind
  have d1 (p q) : dl (c p) q = dl p (c q) := by unfold dl; /-> ⊢ (if c p = q then 1 else 0) = if p = c q then 1 else 0 -/ grind
  have sc (f : Fin M → ℝ) : ∑ r, f (c r) = ∑ r, f r := (Function.Involutive.bijective hc).sum_comp f
  have tr : ∑ r, tg c (g1 m) r r = ∑ r : Fin M, g1 m r r := by simp only [tg, ← sum_div, sum_add_distrib, sc fun r => g1 m r r]; /-> ⊢ (∑ x, g1 m x x + ∑ x, g1 m x x) / 2 = ∑ x, g1 m x x -/ ring
  have ct (p q) : ∑ r, tD c (g2 m) p r q r = (∑ r, g2 m p r q r + ∑ r, g2 m (c p) r (c q) r)/2 := by
    have a (p q) := sc fun r => g2 m p r q r
    --> a : ∀ (p q : Fin M), ∑ r, g2 m p (c r) q (c r) = ∑ r, g2 m p r q r
    have b (p q) := sc fun r => g2 m p r q (c r)
    --> b : ∀ (p q : Fin M), ∑ r, g2 m p (c r) q (c (c r)) = ∑ r, g2 m p r q (c r)
    simp only [hc] at b
    --> b : ∀ (p q : Fin M), ∑ x, g2 m p (c x) q x = ∑ r, g2 m p r q (c r)
    simp only [tD, ← sum_div, sum_add_distrib, sum_sub_distrib, a, b]; /-> ⊢ (∑ r, g2 m p r q r + ∑ r, g2 m p r (c q) (c r) + ∑ x, g2 m (c p) x q (c x) + ∑ x, g2 m (c p) x (c q) x + ∑ r, g2 m p r q r - ∑ r, g2 m p r (c q) (c r) - ∑ x, g2 m (c p) x q (c x) + ∑ x, g2 m (c p) x (c q) x) / 4 = (∑ r, g2 m p r q r + ∑ x, g2 m (c p) x (c q) x) / 2 -/ ring
  have inj (s) : Function.Injective fun p : Fin M => md p s := fun p q => by simp [md, Fin.ext_iff]
  let I (s) := univ.map ⟨_, inj s⟩
  have hI (s) (hs : s<2) : ∀ r ∈ I s, r%2 = s := by simp [I, md]; /-> ⊢ ∀ (a : Fin M), s ≤ 1 -/ omega
  have sI (s) (f : ℕ → ℝ) : ∑ r ∈ I s, f r = ∑ r : Fin M, f (md r s) := sum_map ..
  have out (v : Fin M → Fock) := PK.two (K := fun s p q => inner ℝ (v p) (m.total s (v q)) - ∑ r : Fin M, inner ℝ (m.a (md r s) (v p)) (m.a (md r s) (v q))) fun s hs => pk_of fun c => by
    --> hc : ∀ (p : Fin M), c✝ (c✝ p) = p;  d1 : ∀ (p q : Fin M), dl (c✝ p) q = dl p (c✝ q)
    --> sc : ∀ (f : Fin M → ℝ), ∑ r, f (c✝ r) = ∑ r, f r;  tr : ∑ r, tg c✝ (g1 m) r r = ∑ r, g1 m r r
    --> ct : ∀ (p q : Fin M), ∑ r, tD c✝ (g2 m) p r q r = (∑ r, g2 m p r q r + ∑ r, g2 m (c✝ p) r (c✝ q) r) / 2
    --> v : Fin M → Fock;  s : ℕ;  hs : s < 2;  c : Fin M → ℝ
    --> ⊢ 0 ≤ ∑ x, ∑ y, c x * (inner ℝ (v x) ((m.total s) (v y)) - ∑ r, inner ℝ ((m.a (md r s)) (v x)) ((m.a (md r s)) (v y))) * c y
    simpa [sI, sum_range, dite_eq_ite] using m.psd_outside s (hI s hs) M (fun i => if h : i<M then v ⟨i,h⟩ else 0) (fun i => if h : i<M then c ⟨i,h⟩ else 0)
  --> out : ∀ (v : Fin M → Fock), PK fun x y => inner ℝ (v x) ((m.total 0) (v y)) - ∑ r, inner ℝ ((m.a (md r 0)) (v x)) ((m.a (md r 0)) (v y)) + (inner ℝ (v x) ((m.total 1) (v y)) - ∑ r, inner ℝ ((m.a (md r 1)) (v x)) ((m.a (md r 1)) (v y)))
  have sp (p : Fin M) : δ (md p 0%2) 0 = 1 ∧ δ (md p 0%2) 1 = 0 ∧ δ (md p 1%2) 0 = 0 ∧ δ (md p 1%2) 1 = 1 := by simp [δ, md]
  have gd (p q) : inner ℝ (m.a p m.Ψ) (m.a q m.Ψ) = m.γ p q := rfl
  let E (s t) (p q : Fin M) := m.c (md q t) (m.a (md p s) m.Ψ)
  let P (s t) (p q : Fin M) := m.c (md p s) (m.c (md q t) m.Ψ)
  have tw (v : Fin M → Fin M → Fock) := (pk_gram fun x : Fin M × Fin M => v x.1 x.2 + v (c x.1) (c x.2)).add (pk_gram fun x => v x.1 (c x.2) - v (c x.1) x.2)
  --> tw : ∀ (v : Fin M → Fin M → Fock), PK fun x y => inner ℝ (v x.1 x.2 + v (c x.1) (c x.2)) (v y.1 y.2 + v (c y.1) (c y.2)) + inner ℝ (v x.1 (c x.2) - v (c x.1) x.2) (v y.1 (c y.2) - v (c y.1) y.2)
  constructor
  --> ⊢ PK fun x y => x.elim (y.elim 1 fun y => tg c (g1 m) y.1 y.2) fun x => y.elim (tg c (g1 m) x.1 x.2) fun y => dl x.2 y.2 * tg c (g1 m) x.1 y.1 + tD c (g2 m) x.1 y.2 x.2 y.1
  · let v p q := E 0 0 p q + E 1 1 p q
    have a (p q r s) : inner ℝ (v p q) (v r s) = dl q s * g1 m p r + g2 m p s q r := by
      simp only [v, E, inner_add_left, inner_add_right, m.G, d0, g1, g2, sum2]; simp only [fun a b x y => m.Γ_swap_right a b (md r x) (md q y)]; ring
    have b (p q) : inner ℝ (v p q) m.Ψ = g1 m p q := by simp only [v, E, inner_add_left, m.adjoint]; /-> ⊢ inner ℝ ((m.a (md p 0)) m.Ψ) ((m.a (md q 0)) m.Ψ) + inner ℝ ((m.a (md p 1)) m.Ψ) ((m.a (md q 1)) m.Ψ) = g1 m p q -/ rfl
    have b' (p q) := (real_inner_comm _ _).trans (b p q)
    --> b' : ∀ (p q : Fin M), inner ℝ m.Ψ (v p q) = g1 m p q
    clear_value v
    refine ((pk_gram fun x : Option (Fin M × Fin M) => x.elim (m.Ψ+m.Ψ) fun x => v x.1 x.2 + v (c x.1) (c x.2)).add (pk_gram fun x => x.elim 0 fun x => v x.1 (c x.2) - v (c x.1) x.2)).of 4 ?_
    --> ⊢ ∀ (x y : Option (Fin M × Fin M)), (x.elim … …) = (inner ℝ (x.elim (m.Ψ + m.Ψ) fun x => v x.1 x.2 + v (c x.1) (c x.2)) (y.elim (m.Ψ + m.Ψ) fun x => v x.1 x.2 + v (c x.1) (c x.2)) + inner ℝ (x.elim 0 fun x => v x.1 (c x.2) - v (c x.1) x.2) (y.elim 0 fun x => v x.1 (c x.2) - v (c x.1) x.2)) / 4
    rintro (_|x) (_|y) <;> simp only [Option.elim, inner_add_left, inner_add_right, inner_sub_left, inner_sub_right, inner_zero_left, inner_zero_right, m.normal, a, b, b', tg, tD, d1, hc] <;> ring
  --> ⊢ PK fun x y => dl x.2 y.2 * tg c (g1 m) x.1 y.1 - 1 / 3 * tD c (g2 m) x.1 y.2 x.2 y.1 - 2 / 3 * tD c (g2 m) x.1 y.2 y.1 x.2
  · let v p q := E 0 0 p q - E 1 1 p q
    have a (p q r s) : inner ℝ (v p q) (v r s) = 3 * dl q s * g1 m p r - g2 m p s q r - 2 * g2 m p s r q - 2 * inner ℝ (E 0 1 p q) (E 0 1 r s) - 2 * inner ℝ (E 1 0 p q) (E 1 0 r s) := by
      simp only [v, E, inner_sub_left, inner_sub_right, m.G, d0, g1, g2, sum2]; simp only [fun a b x y => m.Γ_swap_right a b (md r x) (md q y)]; ring
    clear_value v E
    have e := (tw (E 0 1)).add (tw (E 1 0))
    --> e : PK fun x y => inner ℝ (E 0 1 x.1 x.2 + E 0 1 (c x.1) (c x.2)) (E 0 1 y.1 y.2 + E 0 1 (c y.1) (c y.2)) + inner ℝ (E 0 1 x.1 (c x.2) - E 0 1 (c x.1) x.2) (E 0 1 y.1 (c y.2) - E 0 1 (c y.1) y.2) + (inner ℝ (E 1 0 x.1 x.2 + E 1 0 (c x.1) (c x.2)) (E 1 0 y.1 y.2 + E 1 0 (c y.1) (c y.2)) + inner ℝ (E 1 0 x.1 (c x.2) - E 1 0 (c x.1) x.2) (E 1 0 y.1 (c y.2) - E 1 0 (c y.1) y.2))
    refine ((tw v).add (e.add e)).of 12 fun x y => ?_
    --> x y : Fin M × Fin M  ⊢ (long)
    simp only [inner_add_left, inner_add_right, inner_sub_left, inner_sub_right, a, tg, tD, d1, hc]; ring
  --> ⊢ PK fun x y => dl x.1 y.1 * (dl x.2 y.2 * 4) - dl x.1 y.2 * (dl x.2 y.1 * 2) - dl x.1 y.1 * (2 * tg c (g1 m) x.2 y.2) - dl x.2 y.2 * (2 * tg c (g1 m) x.1 y.1) + dl x.1 y.2 * tg c (g1 m) x.2 y.1 + dl x.2 y.1 * tg c (g1 m) x.1 y.2 + tD c (g2 m) x.1 x.2 y.1 y.2
  · have a (p q r s) : inner ℝ (P 0 0 p q) (P 0 0 r s) = 4*dl p r*dl q s - 2*dl p s*dl q r - 2*dl p r*g1 m q s - 2*dl q s*g1 m p r + dl p s*g1 m q r + dl q r*g1 m p s + g2 m p q r s - inner ℝ (P 0 1 p q) (P 0 1 r s) - inner ℝ (P 1 0 p q) (P 1 0 r s) - inner ℝ (P 1 1 p q) (P 1 1 r s) := by
      simp only [g1s m q, g1s m p]; rw [g2s]
      --> ⊢ inner ℝ (P 0 0 p q) (P 0 0 r s) = … - 2 * dl p r * g1 m s q - 2 * dl q s * g1 m r p + dl p s * g1 m r q + dl q r * g1 m s p + g2 m r s p q - inner ℝ (P 0 1 p q) (P 0 1 r s) - inner ℝ (P 1 0 p q) (P 1 0 r s) - inner ℝ (P 1 1 p q) (P 1 1 r s)
      simp only [P, m.Q, d0, g1, g2, sum2, m.γ_comm]; ring
    clear_value P
    refine (PK.two fun s _ => PK.two fun t _ => tw fun p q => P s t p (c q)).of 4 fun x y => ?_
    --> x y : Fin M × Fin M  ⊢ (long)
    simp only [inner_add_left, inner_add_right, inner_sub_left, inner_sub_right, a, tg, tD, d1, hc]; ring
  --> ⊢ PK fun p q => (↑(cnt 0 + cnt 1) - 1) * tg c (g1 m) p q - ∑ r, tD c (g2 m) p r q r
  · have h (f : Fin M → Fin M) := PK.two fun s _ => out fun p => m.a (md (f p) s) m.Ψ
    refine ((h id).add (h c)).of 2 fun p q => ?_
    --> p q : Fin M  ⊢ (long)
    rw [ct]; simp only [id, m.total_a, m.total_Ψ, sp, map_smul, inner_sub_right, real_inner_smul_right, gd, tg, g1, g2, sum2, sum_add_distrib, Γ]; push_cast; ring
  --> ⊢ PK fun p q => 2 * dl p q - tg c (g1 m) p q
  · have h (f : Fin M → Fin M) := PK.two fun s _ => pk_gram fun p => m.c (md (f p) s) m.Ψ
    --> h : ∀ (f : Fin M → Fin M), PK fun x y => inner ℝ ((m.c (md (f x) 0)) m.Ψ) ((m.c (md (f y) 0)) m.Ψ) + inner ℝ ((m.c (md (f x) 1)) m.Ψ) ((m.c (md (f y) 1)) m.Ψ)
    refine ((h id).add (h c)).of 2 fun p q => ?_
    --> p q : Fin M
    --> ⊢ 2 * dl p q - tg c (g1 m) p q = (inner ℝ ((m.c (md (id p) 0)) m.Ψ) ((m.c (md (id q) 0)) m.Ψ) + inner ℝ ((m.c (md (id p) 1)) m.Ψ) ((m.c (md (id q) 1)) m.Ψ) + (inner ℝ ((m.c (md (c p) 0)) m.Ψ) ((m.c (md (c q) 0)) m.Ψ) + inner ℝ ((m.c (md (c p) 1)) m.Ψ) ((m.c (md (c q) 1)) m.Ψ))) / 2
    simp only [id, m.inner_c, m.normal, gd, d0, d1, hc, tg, g1, m.γ_comm]; /-> ⊢ 2 * dl p q - (m.γ (md p 0) (md q 0) + m.γ (md p 1) (md q 1) + (m.γ (md (c p) 0) (md (c q) 0) + m.γ (md (c p) 1) (md (c q) 1))) / 2 = (dl p q * 1 - m.γ (md p 0) (md q 0) + (dl p q * 1 - m.γ (md p 1) (md q 1)) + (dl p q * 1 - m.γ (md (c p) 0) (md (c q) 0) + (dl p q * 1 - m.γ (md (c p) 1) (md (c q) 1)))) / 2 -/ ring
  --> ⊢ PK fun p q => 2 * dl p q * (↑(cnt 0 + cnt 1) - ∑ r, tg c (g1 m) r r) - (↑(cnt 0 + cnt 1) - 1) * tg c (g1 m) p q + ∑ r, tD c (g2 m) p r q r
  · have h (f : Fin M → Fin M) := PK.two fun s _ => out fun p => m.c (md (f p) s) m.Ψ
    have a (p q r) : inner ℝ (m.a r (m.c p m.Ψ)) (m.a r (m.c q m.Ψ)) = δ r p * (δ r q - m.γ q r) - δ r q * m.γ r p + δ p q * m.γ r r - m.Γ p r q r := by
      simp only [m.ac, inner_sub_left, inner_sub_right, real_inner_smul_left, real_inner_smul_right, m.normal, m.G]
      --> ⊢ δ r q * (δ r p * 1) - δ r q * inner ℝ ((m.c p) ((m.a r) m.Ψ)) m.Ψ - (δ r p * inner ℝ m.Ψ ((m.c q) ((m.a r) m.Ψ)) - (δ p q * m.γ r r - m.Γ r q r p)) = …
      rw [adj, m.adjoint, gd, gd, m.Γ_swap_left, m.Γ_swap_right, m.Γ_comm]; /-> ⊢ δ r q * (δ r p * 1) - δ r q * m.γ r p - (δ r p * m.γ q r - (δ p q * m.γ r r - - -m.Γ p r q r)) = … -/ ring
    have ds (p : Fin M) (f : Fin M → ℝ) : ∑ r, dl r p * f r = f p := by simp [dl]
    refine ((h id).add (h c)).of 2 fun p q => ?_
    --> p q : Fin M  ⊢ (long)
    rw [ct, tr]; simp only [id, a, d0, zero_mul, sum_const_zero, sum_sub_distrib, m.total_c, m.total_Ψ, sp, map_smul, inner_add_right, real_inner_smul_right, m.inner_c, m.normal, gd, tg, g1, g2, sum2, sum_add_distrib, ds]
    simp only [← mul_sum, d1, hc, m.γ_comm]; push_cast; ring
  --> ⊢ 0 ≤ ↑(cnt 0 + cnt 1) - ∑ r, tg c (g1 m) r r
  · have a := m.trace_le 0 (hI 0 (by omega)); have b := m.trace_le 1 (hI 1 (by omega))
    --> a : ∑ r ∈ I 0, m.γ r r ≤ ↑(cnt 0);  b : ∑ r ∈ I 1, m.γ r r ≤ ↑(cnt 1)
    rw [sI] at a b; rw [tr]; simp only [g1, sum_add_distrib]; push_cast; /-> a : ∑ r, m.γ (md r 0) (md r 0) ≤ ↑(cnt 0);  b : ∑ r, m.γ (md r 1) (md r 1) ≤ ↑(cnt 1)  ⊢ 0 ≤ ↑(cnt 0) + ↑(cnt 1) - (∑ x, m.γ (md x 0) (md x 0) + ∑ x, m.γ (md x 1) (md x 1)) -/ linarith
  --> ⊢ 0 ≤ ↑(cnt 0 + cnt 1) * (↑(cnt 0 + cnt 1) - 1) + (2 - 2 * ↑(cnt 0 + cnt 1)) * ∑ r, tg c (g1 m) r r + ∑ p, ∑ q, tD c (g2 m) p q p q
  · have := integer m (I 0 ∪ I 1) (cnt 0+cnt 1) m.Ψ
    --> this : 0 ≤ ↑(↑(cnt 0) + ↑(cnt 1)) * (↑(↑(cnt 0) + ↑(cnt 1)) - 1) * inner ℝ m.Ψ m.Ψ + (2 - 2 * ↑(↑(cnt 0) + ↑(cnt 1))) * ∑ p ∈ I 0 ∪ I 1, inner ℝ ((m.a p) m.Ψ) ((m.a p) m.Ψ) + ∑ p ∈ I 0 ∪ I 1, ∑ q ∈ I 0 ∪ I 1, inner ℝ ((m.a q) ((m.a p) m.Ψ)) ((m.a q) ((m.a p) m.Ψ))
    have dj : Disjoint (I 0) (I 1) := disjoint_left.2 fun r a b => by have := hI 0 (by omega) r a; have := hI 1 (by omega) r b; /-> r : ℕ;  a : r ∈ I 0;  b : r ∈ I 1;  this✝ : r % 2 = 0;  this : r % 2 = 1  ⊢ False -/ omega
    simp only [sum_union dj, sI, sum_add_distrib, m.normal, gd] at this
    simp only [tr, ct, ← sum_div, sum_add_distrib, sc fun p => ∑ r, g2 m p r p r]
    --> ⊢ 0 ≤ … + (2 - 2 * ↑(cnt 0 + cnt 1)) * ∑ r, g1 m r r + (∑ x, ∑ r, g2 m x r x r + ∑ x, ∑ r, g2 m x r x r) / 2
    simp only [g1, g2, sum2, sum_add_distrib, Γ]; push_cast at *; linarith
def S4 (F : X → X → X → X → ℝ) := ∑ a, ∑ b, ∑ c, ∑ d, F a b c d
theorem Rdm.cert {N γ D} (R : Rdm (X := X) N γ D) {G : Option (X × X) → _ → ℝ} {T Q : X × X → _ → ℝ} {C H K : X → X → ℝ} {n i : ℝ}
    (hG : PosKernel G) (hT : PosKernel T) (hQ : PosKernel Q) (hC : PosKernel C) (hH : PosKernel H) (hK : PosKernel K) (hn : 0≤n) (hi : 0 ≤ i) :
    0 ≤ (G none none + ∑ p, ∑ q, (Q (p,q) (p,q) * 4 - Q (p,q) (q,p) * 2) + (∑ p, H p p) * 2 + (∑ p, K p p) * 2 * N + n*N + i*(N*(N-1))) +
      ∑ p, ∑ q, (G none (some (p,q)) * 2 + ∑ t, (G (some (p,t)) (some (q,t)) + T (p,t) (q,t) - Q (t,p) (t,q) * 2 - Q (p,t) (q,t) * 2 + Q (t,p) (q,t) + Q (p,t) (t,q)) + (C p q - K p q) * (N-1) - H p q + if p = q then i*(2-2*N) - n - (∑ p, K p p) * 2 else 0) * γ p q +
      S4 fun a b c d => (G (some (a,c)) (some (d,b)) - T (a,c) (d,b) * (1/3) - T (a,d) (c,b) * (2/3) + Q (a,b) (c,d) + if b = d then K a c - C a c + (if a = c then i else 0) else 0) * D a b c d := by
  have h := add_nonneg (add_nonneg (add_nonneg (add_nonneg (add_nonneg (add_nonneg (add_nonneg (R.G _ hG) (R.T _ hT)) (R.Q _ hQ)) (R.C _ hC)) (R.H _ hH)) (R.K _ hK)) (mul_nonneg hn R.n)) (mul_nonneg hi R.I)
  have p1 (F : X → X → X → X → ℝ) : ∑ a, ∑ c, ∑ d, ∑ b, F a b c d = S4 F := sum_congr rfl fun _ _ => sum_comm_cycle
  have p2 (F : X → X → X → X → ℝ) : ∑ a, ∑ d, ∑ c, ∑ b, F a b c d = S4 F := (sum_congr rfl fun _ _ => sum_comm).trans (p1 F)
  have p3 (F : X → X → X → ℝ) : ∑ a, ∑ c, ∑ b, F a b c = ∑ a, ∑ b, ∑ c, F a b c := sum_congr rfl fun _ _ => sum_comm
  have p4 (F : X → X → X → ℝ) : ∑ c, ∑ a, ∑ b, F a b c = ∑ a, ∑ b, ∑ c, F a b c := sum_comm_cycle.symm
  have a1 := p1 fun a b c d => G (some (a,c)) (some (d,b)) * D a b c d - T (a,c) (d,b) * (1/3 * D a b c d)
  --> a1 : ∑ a, ∑ c, ∑ d, ∑ b, (G (some (a, c)) (some (d, b)) * D a b c d - T (a, c) (d, b) * (1 / 3 * D a b c d)) = S4 fun a b c d => G (some (a, c)) (some (d, b)) * D a b c d - T (a, c) (d, b) * (1 / 3 * D a b c d)
  have a2 := p2 fun a b c d => T (a,d) (c,b) * (2/3 * D a b c d)
  --> a2 : ∑ a, ∑ d, ∑ c, ∑ b, T (a, d) (c, b) * (2 / 3 * D a b c d) = S4 fun a b c d => T (a, d) (c, b) * (2 / 3 * D a b c d)
  have a3 := p3 fun p q t => (G (some (p,t)) (some (q,t)) + T (p,t) (q,t) - Q (p,t) (q,t) * 2 + Q (p,t) (t,q)) * γ p q + (C p q - K p q) * D p t q t
  --> a3 : ∑ a, ∑ c, ∑ b, ((G (some (a, c)) (some (b, c)) + T (a, c) (b, c) - Q (a, c) (b, c) * 2 + Q (a, c) (c, b)) * γ a b + (C a b - K a b) * D a c b c) = ∑ a, ∑ b, ∑ c, ((G (some (a, c)) (some (b, c)) + T (a, c) (b, c) - Q (a, c) (b, c) * 2 + Q (a, c) (c, b)) * γ a b + (C a b - K a b) * D a c b c)
  have a4 := p4 fun p q t => (Q (t,p) (q,t) - Q (t,p) (t,q) * 2) * γ p q
  --> a4 : ∑ c, ∑ a, ∑ b, (Q (c, a) (b, c) - Q (c, a) (c, b) * 2) * γ a b = ∑ a, ∑ b, ∑ c, (Q (c, a) (b, c) - Q (c, a) (c, b) * 2) * γ a b
  simp only [S4] at a1 a2 ⊢
  --> a1 : … = ∑ x, ∑ x_1, ∑ x_2, ∑ x_3, (G (some (x, x_2)) (some (x_3, x_1)) * D x x_1 x_2 x_3 - T (x, x_2) (x_3, x_1) * (1 / 3 * D x x_1 x_2 x_3))
  --> a2 : … = ∑ x, ∑ x_1, ∑ x_2, ∑ x_3, T (x, x_3) (x_2, x_1) * (2 / 3 * D x x_1 x_2 x_3)
  --> ⊢ 0 ≤ … + ∑ x, ∑ x_1, ∑ x_2, ∑ x_3, (G (some (x, x_2)) (some (x_3, x_1)) - T (x, x_2) (x_3, x_1) * (1 / 3) - T (x, x_3) (x_2, x_1) * (2 / 3) + Q (x, x_1) (x_2, x_3) + if x_1 = x_3 then K x x_2 - C x x_2 + if x = x_2 then i else 0 else 0) * D x x_1 x_2 x_3
  have e1 (r : ℝ) : ∑ p, ∑ q, (if p = q then r else 0) * γ p q = r * ∑ p, γ p p := by simp [mul_sum]
  simp only [add_mul _ (ite _ _ _), sum_add_distrib, e1]
  generalize ∑ p, γ p p = tr at *
  --> tr : ℝ;  e1 : ∀ (r : ℝ), ∑ p, ∑ q, (if p = q then r else 0) * γ p q = r * tr  ⊢ (long)
  have e2 (r : ℝ) : ∑ p, ∑ q, K p q * (2 * dl p q * r) = (∑ p, K p p) * (2*r) := by simp [dl, sum_mul]
  simp only [mul_add (K _ _), mul_sub (K _ _), sum_add_distrib, sum_sub_distrib, e2] at h
  generalize ∑ p, K p p = tk at *
  --> tk : ℝ;  e2 : ∀ (r : ℝ), ∑ p, ∑ q, K p q * (2 * dl p q * r) = tk * (2 * r)  ⊢ (long)
  generalize N-1 = N1 at *
  --> N1 : ℝ  ⊢ (long)
  simp only [Fintype.sum_option, Fintype.sum_prod_type, Option.elim, hG.symm (some _) none, dl, mul_add, mul_sub, add_mul, sub_mul, mul_sum, sum_mul, mul_ite, ite_mul, mul_zero, zero_mul, one_mul, mul_one, sum_add_distrib, sum_sub_distrib, sum_ite_irrel, sum_const_zero, sum_ite_eq, mem_univ, if_true, mul_assoc, two_mul, ite_add_zero] at h a1 a2 a3 a4 ⊢
  --> a1 : ∑ x, ∑ x_1, ∑ x_2, ∑ x_3, G (some (x, x_1)) (some (x_2, x_3)) * D x x_3 x_1 x_2 - ∑ x, ∑ x_1, ∑ x_2, ∑ x_3, T (x, x_1) (x_2, x_3) * (1 / 3 * D x x_3 x_1 x_2) = ∑ x, ∑ x_1, ∑ x_2, ∑ x_3, … - ∑ x, ∑ x_1, ∑ x_2, ∑ x_3, …
  --> a4 : ∑ x, ∑ x_1, ∑ x_2, Q (x, x_1) (x_2, x) * γ x_1 x_2 - (∑ x, ∑ x_1, ∑ x_2, Q (x, x_1) (x, x_2) * γ x_1 x_2 + ∑ x, ∑ x_1, ∑ x_2, Q (x, x_1) (x, x_2) * γ x_1 x_2) = ∑ x, ∑ x_1, ∑ x_2, Q (x_2, x) (x_1, x_2) * γ x x_1 - (∑ x, ∑ x_1, ∑ x_2, Q (x_2, x) (x_2, x_1) * γ x x_1 + ∑ x, ∑ x_1, ∑ x_2, Q (x_2, x) (x_2, x_1) * γ x x_1)
  --> ⊢ (long)
  linarith
end BH
end
end

-- Module Lift
section
noncomputable section
namespace BH
open Finset QM QM.Fock ComplexConjugate
variable {N up : ℕ} {ψ : Config N → ℝ}
inductive Rep (Ψ : Fock) : Gem → (ℕ → ℕ → Fock) → Prop
  | pr {f g : Space → ℝ} : Rapid f → Rapid g → Rep Ψ (fun y => f (y 0) * g (y 1)) fun s t => destroy t g (destroy s f Ψ)
  | sm {ι : Type} (I : Finset ι) (c : ι → ℝ) {F : ι → Gem} {v : ι → ℕ → ℕ → Fock} : (∀ i, Rep Ψ (F i) (v i)) → Rep Ψ (fun y => ∑ i ∈ I, c i * F i y) fun s t => ∑ i ∈ I, c i • v i s t
lemma Rep.rapid {Ψ F v} (h : Rep Ψ F v) : Rapid F := by
  induction h with
  --> f✝ g✝ : Space → ℝ;  a : Rapid f✝;  b : Rapid g✝  ⊢ Rapid fun y => f✝ (y 0) * g✝ (y 1)
  | pr a b => exact a.pair b
  --> ι✝ : Type;  I : Finset ι✝;  c : ι✝ → ℝ;  F✝ : ι✝ → Config 2 → ℝ;  v✝ : ι✝ → ℕ → ℕ → Fock
  --> a✝ : ∀ (i : ι✝), Rep Ψ (F✝ i) (v✝ i);  h : ∀ (i : ι✝), Rapid (F✝ i)
  --> ⊢ Rapid fun y => ∑ i ∈ I, c i * F✝ i y
  | sm I c _ h => fun_prop
lemma Rep.lin {Ψ F v G w} (h : Rep Ψ F v) (k : Rep Ψ G w) (a b : ℝ) : Rep Ψ (fun y => a*F y+b*G y) fun s t => a • v s t + b • w s t := by
  simpa using Rep.sm (Ψ := Ψ) univ ![a,b] (F := ![F,G]) (v := ![v,w]) (Fin.forall_fin_two.2 ⟨h,k⟩)
def PS (up : ℕ) (F : Fin N → Fin N → ℝ) := ∑ s ∈ range 2, ∑ t ∈ range 2, ∑ i with spin up i = s, ∑ j with spin up j = t ∧ j ≠ i, F i j
lemma PS_le {F G : Fin N → Fin N → ℝ} (h : ∀ i j, i ≠ j → F i j ≤ G i j) : PS up F ≤ PS up G := by
  unfold PS; gcongr with s _ t _ i _ j hj; /-> s : ℕ;  a✝² : s ∈ range 2;  t : ℕ;  a✝¹ : t ∈ range 2;  i : Fin N;  a✝ : i ∈ {i | spin up i = s};  j : Fin N;  hj : j ∈ {j | spin up j = t ∧ j ≠ i}  ⊢ F i j ≤ G i j -/ exact h _ _ (mem_filter.1 hj).2.2.symm
lemma PS_eq {F G : Fin N → Fin N → ℝ} (h : ∀ i j, i ≠ j → F i j = G i j) : PS up F = PS up G :=
  le_antisymm (PS_le fun i j n => (h i j n).le) (PS_le fun i j n => (h i j n).ge)
lemma PS_sum {ι} (I : Finset ι) (F : ι → Fin N → Fin N → ℝ) : PS up (fun i j => ∑ a ∈ I, F a i j) = ∑ a ∈ I, PS up (F a) := by
  induction I using Finset.cons_induction with
  --> ⊢ (PS up fun i j => ∑ a ∈ ∅, F a i j) = ∑ a ∈ ∅, PS up (F a)
  | empty => simp [PS]
  --> a : ι;  h✝ : a ∉ I;  h : (PS up fun i j => ∑ a ∈ I, F a i j) = ∑ a ∈ I, PS up (F a)
  --> ⊢ (PS up fun i j => ∑ a ∈ cons a I h✝, F a i j) = ∑ a ∈ cons a I h✝, PS up (F a)
  | cons a I _ h => simp only [sum_cons, ← h]; /-> ⊢ (PS up fun i j => F a i j + ∑ a ∈ I, F a i j) = PS up (F a) + PS up fun i j => ∑ a ∈ I, F a i j -/ simp only [PS, sum_add_distrib]
lemma PS_mul (c : ℝ) (F : Fin N → Fin N → ℝ) : PS up (fun i j => c * F i j) = c * PS up F := by simp only [PS, mul_sum]
def vv (v w : ℕ → ℕ → Fock) := ∑ s ∈ range 2, ∑ t ∈ range 2, inner ℝ (v s t) (w s t)
lemma Rep.val (hP : Pauli up ψ) (hψ : Rapid ψ) {F v G w} (h : Rep (embed up ψ) F v) (k : Rep (embed up ψ) G w) : PS up (fun i j => rdm₂ ψ i j F G) = vv v w := by
  have sl (i j : Fin N) (n : i ≠ j) : ∃ s : Slice (Config 2) (Config N), ∀ F G, rdm₂ ψ i j F G = s.rdm ψ F G := by
    refine ⟨.several ![i,j] (by simpa using n), fun F G => ?_⟩
    --> h : Rep (embed up ψ) F✝ v;  k : Rep (embed up ψ) G✝ w
    --> ⊢ rdm₂ ψ i j F G = (Slice.several ![i, j] ⋯).rdm ψ F G
    have a (x : Config N) (h) : (Slice.several ![i,j] h).get x = ![x i, x j] := by ext1 a; /-> a : Fin (Nat.succ 0).succ  ⊢ (Slice.several ![i, j] h).get x a = ![x i, x j] a -/ fin_cases a <;> rfl
    have b (x : Config N) (y h) : (Slice.several ![i,j] h).put x y = Function.update (Function.update x i (y 0)) j (y 1) := by
      ext1 k; /-> k : Fin N  ⊢ (Slice.several ![i, j] h).put x y k = Function.update (Function.update x i (y 0)) j (y 1) k -/ by_cases h1 : k = j <;> by_cases h2 : k = i <;> simp_all [Slice.put, Slice.several, Slice.one] <;> rfl
    simp only [rdm₂, Slice.rdm, a, b]
  have key {G w} (hG : Rapid G) (H : ∀ f g, Rapid f → Rapid g → PS up (fun i j => rdm₂ ψ i j G fun y => f (y 0) * g (y 1)) = vv w fun s t => destroy t g (destroy s f (embed up ψ))) {F v} (h : Rep (embed up ψ) F v) : PS up (fun i j => rdm₂ ψ i j F G) = vv v w := by
    induction h with
    | pr a b =>
      --> h : Rep (embed up ψ) F✝ v✝;  f✝ g✝ : Space → ℝ;  a : Rapid f✝;  b : Rapid g✝
      --> ⊢ (PS up fun i j => rdm₂ ψ i j (fun y => f✝ (y 0) * g✝ (y 1)) G) = vv (fun s t => (destroy t g✝) ((destroy s f✝) (embed up ψ))) w
      refine ((PS_eq fun i j n => ?_).trans (H _ _ a b)).trans (by simp only [vv, real_inner_comm])
      --> i j : Fin N;  n : i ≠ j
      --> ⊢ rdm₂ ψ i j (fun y => f✝ (y 0) * g✝ (y 1)) G = rdm₂ ψ i j G fun y => f✝ (y 0) * g✝ (y 1)
      obtain ⟨s,e⟩ := sl i j n; /-> s : Slice (Config 2) (Config N);  e : ∀ (F G : Config 2 → ℝ), rdm₂ ψ i j F G = s.rdm ψ F G -/ rw [e, e, s.rdm_comm hψ (a.pair b).weight hG.weight]
    | sm I c r h =>
      --> h✝ : Rep (embed up ψ) F✝¹ v✝¹;  ι✝ : Type;  I : Finset ι✝;  c : ι✝ → ℝ;  F✝ : ι✝ → Config 2 → ℝ
      --> v✝ : ι✝ → ℕ → ℕ → Fock;  r : ∀ (i : ι✝), Rep (embed up ψ) (F✝ i) (v✝ i)
      --> h : ∀ (i : ι✝), (PS up fun i_1 j => rdm₂ ψ i_1 j (F✝ i) G) = vv (v✝ i) w
      --> ⊢ (PS up fun i j => rdm₂ ψ i j (fun y => ∑ i ∈ I, c i * F✝ i y) G) = vv (fun s t => ∑ i ∈ I, c i • v✝ i s t) w
      rw [show vv _ w = _ from by simp only [vv, sum_inner, real_inner_smul_left]; /-> ⊢ ∑ x ∈ range 2, ∑ x_1 ∈ range 2, ∑ x_2 ∈ I, c x_2 * inner ℝ (v✝ x_2 x x_1) (w x x_1) = ?m.571 -/ rw [sum_comm_cycle]]
      --> ⊢ … = ∑ z ∈ I, ∑ x ∈ range 2, ∑ y ∈ range 2, c z * inner ℝ (v✝ z x y) (w x y)
      simp only [← mul_sum]; simp only [vv] at h; simp only [← h, ← PS_mul, ← PS_sum]
      --> h : ∀ (i : ι✝), … = ∑ s ∈ range 2, ∑ t ∈ range 2, inner ℝ (v✝ i s t) (w s t)
      --> ⊢ … = PS up fun i j => ∑ a ∈ I, c a * rdm₂ ψ i j (F✝ a) G
      refine PS_eq fun i j n => ?_
      --> i j : Fin N;  n : i ≠ j
      --> ⊢ rdm₂ ψ i j (fun y => ∑ i ∈ I, c i * F✝ i y) G = ∑ a ∈ I, c a * rdm₂ ψ i j (F✝ a) G
      obtain ⟨s,e⟩ := sl i j n
      --> s : Slice (Config 2) (Config N);  e : ∀ (F G : Config 2 → ℝ), rdm₂ ψ i j F G = s.rdm ψ F G
      simp only [e, Slice.rdm, sum_mul, mul_assoc (c _)]
      --> ⊢ ∫ (x : Config N), ∑ x_1 ∈ I, c x_1 * (F✝ x_1 (s.get x) * ψ x * ∫ (y : Config 2), G y * ψ (s.put x y)) = ∑ x ∈ I, c x * ∫ (x_1 : Config N), F✝ x (s.get x_1) * ψ x_1 * ∫ (y : Config 2), G y * ψ (s.put x_1 y)
      rw [integral_finsetSum _ fun a _ => (s.integrable_rdm hψ (r a).rapid.weight hG.weight).const_mul _]; /-> ⊢ ∑ i ∈ I, ∫ (a : Config N), c i * (F✝ i (s.get a) * ψ a * ∫ (y : Config 2), G y * ψ (s.put a y)) = … -/ simp only [integral_const_mul]
  exact key k.rapid (fun f g a b => key (a.pair b) (fun f' g' c d => by simp only [vv, inner_destroy₂ _ _ hP hψ a b c d]; rfl) k) h
lemma lift2 {ι : Type} [Fintype ι] (hP : Pauli up ψ) (hψ : Test ψ) {F : ι → Gem} {v : ι → ℕ → ℕ → Fock} (r : ∀ i, Rep (embed up ψ) (F i) (v i)) (U : ι → ι → ℝ)
    (h : ∀ u, Test u → ∑ a, ∑ b, U a b * ((∫ y, F a y * u y) * ∫ y, F b y * u y) ≤ ∫ y, ww y * u y^2) : ∑ a, ∑ b, U a b * vv (v a) (v b) ≤ PS up fun i j => ∫ x, ww ![x i, x j] * ψ x^2 := by
  simp only [← (r _).val hP hψ.trial.rapid (r _), ← PS_mul, ← PS_sum]
  --> ⊢ (PS up fun i j => ∑ a, ∑ a_1, U a a_1 * rdm₂ ψ i j (F a) (F a_1)) ≤ …
  exact PS_le fun i j n => by simpa using lift₂ (t := univ) (c := 0) (e := 0) (M := fun a b => -U a b) hψ n ww_weight (fun a _ => (r a).rapid.weight) fun u hu _ => by simpa using h u hu
lemma des_le (Φ : Fock) (t) {g : Space → ℝ} (hg : Rapid g) : ‖destroy t g Φ‖^2 ≤ (∫ y, g y * g y) * ‖Φ‖^2 := by
  have := real_inner_self_nonneg (x := create t g Φ)
  --> this : 0 ≤ inner ℝ ((create t g) Φ) ((create t g) Φ)
  rw [inner_create, destroy_create _ _ _ hg hg, inner_sub_right, real_inner_comm (create _ _ _), inner_create] at this
  --> this : 0 ≤ inner ℝ Φ ((if t = t then ∫ (y : Space), g y * g y else 0) • Φ) - inner ℝ ((destroy t g) Φ) ((destroy t g) Φ)
  simpa [real_inner_smul_right] using this
def tgem {ι : Type} [Fintype ι] (u v : ι → Space → ℝ) : Gem := fun y => ∑ n, (u n (y 0) * v n (y 1) + v n (y 0) * u n (y 1))
lemma tier {ι : Type} [Fintype ι] (Ψ : Fock) {u v : ι → Space → ℝ} (hu : ∀ n, Rapid (u n)) (hv : ∀ n, Rapid (v n)) (h : ∑ n, ∫ y, v n y * v n y ≤ 1/2) :
    ∃ w, Rep Ψ (tgem u v) w ∧ vv w w ≤ 2 * ∑ s ∈ range 2, ∑ n, ‖destroy s (u n) Ψ‖^2 := by
  let w (s t) := ∑ n, destroy t (v n) (destroy s (u n) Ψ)
  refine ⟨fun s t => w s t - w t s, ?_, ?_⟩
  --> ⊢ Rep Ψ (tgem u v) fun s t => w s t - w t s
  · convert Rep.sm univ (fun _ => 1) fun n => (Rep.pr (Ψ := Ψ) (hu n) (hv n)).lin (.pr (hv n) (hu n)) 1 1 using 1
    --> ⊢ tgem u v = fun y => ∑ i, 1 * (1 * (u i (y 0) * v i (y 1)) + 1 * (v i (y 0) * u i (y 1)))
    · ext; /-> x✝ : Config 2  ⊢ tgem u v x✝ = ∑ i, 1 * (1 * (u i (x✝ 0) * v i (x✝ 1)) + 1 * (v i (x✝ 0) * u i (x✝ 1))) -/ simp [tgem]
    --> ⊢ (fun s t => w s t - w t s) = fun s t => ∑ i, 1 • (1 • (destroy t (v i)) ((destroy s (u i)) Ψ) + 1 • (destroy t (u i)) ((destroy s (v i)) Ψ))
    funext s t; simp only [w, one_smul, ← sum_sub_distrib]; congr! 1; /-> s t : ℕ;  x✝ : ι;  a✝ : x✝ ∈ univ  ⊢ (destroy t (v x✝)) ((destroy s (u x✝)) Ψ) - (destroy s (v x✝)) ((destroy t (u x✝)) Ψ) = (destroy t (v x✝)) ((destroy s (u x✝)) Ψ) + (destroy t (u x✝)) ((destroy s (v x✝)) Ψ) -/ rw [destroy_destroy s t, sub_neg_eq_add]
  --> ⊢ (vv (fun s t => w s t - w t s) fun s t => w s t - w t s) ≤ 2 * ∑ s ∈ range 2, ∑ n, ‖(destroy s (u n)) Ψ‖ ^ 2
  have b (s t) : ‖w s t‖^2 ≤ 1/2 * ∑ n, ‖destroy s (u n) Ψ‖^2 :=
    ((pow_le_pow_left₀ (norm_nonneg _) (norm_sum_le _ _) 2).trans (sum_sq_le_sum_mul_sum_of_sq_le_mul univ (fun n _ => integral_nonneg fun _ => mul_self_nonneg _) (fun _ _ => sq_nonneg _) fun n _ => des_le _ t (hv n))).trans (mul_le_mul_of_nonneg_right h (by positivity))
  simp only [vv, sum2, sub_self, real_inner_self_eq_norm_sq, norm_zero, norm_sub_rev (w 1 0)]
  --> ⊢ 0 ^ 2 + ‖w 0 1 - w 1 0‖ ^ 2 + (‖w 0 1 - w 1 0‖ ^ 2 + 0 ^ 2) ≤ 2 * (∑ n, ‖(destroy 0 (u n)) Ψ‖ ^ 2 + ∑ n, ‖(destroy 1 (u n)) Ψ‖ ^ 2)
  linarith [b 0 1, b 1 0, norm_sub_sq_real (w 0 1) (w 1 0), norm_add_sq_real (w 0 1) (w 1 0), sq_nonneg ‖w 0 1+w 1 0‖]
def vn (nuc : List (ℝ × Space)) (y : Space) := -(nuc.map fun n => n.1/‖y-n.2‖).sum
theorem lower {M : ℕ} {κ ι : Type} [Fintype κ] [Fintype ι] (hup : up ≤ N) (nuc) (hV : Weight (vn nuc)) (φ : ℕ → Orb) (hφ : ∀ p, CT (φ p)) (c : Fin M → Fin M) (hc : ∀ p, c (c p) = p) (hj : ∀ p x, φ (c p) x = conj (φ p x))
    (hS : Numerics.psd (2*M) fun p q => SpinOrbitals.δ p q - SpinOrbitals.δ (p%2) (q%2) * ∫ y, cas (φ (p/2) y) * cas (φ (q/2) y))
    (u v : κ → ι → Space → ℝ) (hu : ∀ k n, Rapid (u k n)) (hv : ∀ k n, Rapid (v k n)) (hn : ∀ k, ∑ n, ∫ y, v k n y * v k n y ≤ 1/2)
    (μ c0 : ℝ) (h : Fin M → Fin M → ℝ) (U : Fin M → Fin M → Fin M → Fin M → ℝ)
    (H0 : ∀ γ D, Rdm N γ D → 0 ≤ c0 + ∑ p, ∑ q, h p q * γ p q + S4 fun a b c d => U a b c d * D a b c d)
    (H1 : ∀ f, Test f → μ * (∫ y, f y^2) + ∑ p, ∑ q, tg c h p q * ((∫ y, cas (φ p y) * f y) * ∫ y, cas (φ q y) * f y) + ∑ k, ∑ n, 1/2 * (∫ y, u k n y * f y)^2 ≤ form₁ (vn nuc) f f)
    (H2 : ∀ f, Test f → ∑ a : Fin M × Fin M, ∑ b : Fin M × Fin M, (U a.1 a.2 b.1 b.2 + U a.2 a.1 b.2 b.1 + U (c a.1) (c a.2) (c b.1) (c b.2) + U (c a.2) (c a.1) (c b.2) (c b.1))/2 * ((∫ y, gm (φ a.1) (φ a.2) y * f y) * ∫ y, gm (φ b.1) (φ b.2) y * f y) ≤ (∫ y, ww y * f y^2) + ∑ k, 1/2 * (∫ y, tgem (u k) (v k) y * f y)^2) :
    N*μ - c0 + nuclearRepulsion nuc - ∑ i : Fin N, ∑ j ∈ Iio i, 0.001 ≤ (molecule N up nuc).groundEnergy := by
  classical
  refine (regular_molecule ..).le_groundEnergy_iff_states.2 fun ψ ⟨a, b, (hP : Pauli up ψ), n1⟩ => ?_
  --> ψ : (Fin N → Space) → ℝ;  x✝ : (molecule N up nuc).IsState ψ;  a : ContDiff ℝ (↑⊤) ψ
  --> b : HasCompactSupport ψ;  hP : Pauli up ψ;  n1 : ∫ (x : Fin N → Space), ψ x ^ 2 = 1
  --> ⊢ ↑N * μ - c0 + nuclearRepulsion nuc - ∑ i, ∑ j < i, 1e-3 ≤ (molecule N up nuc).energy ψ
  have hψ : Test ψ := ⟨a,b⟩
  have rψ := hψ.trial.rapid
  --> rψ : Rapid ψ
  let f (p : Fin M) (y) := cas (φ p y)
  have hf (p) : Rapid (f p) := (hφ p).cas.rapid
  obtain ⟨m, m1, m2⟩ := exists_spinOrbitals (·%2) (f := fun p y => cas (φ (p/2) y)) hup hP rψ n1 (fun p _ => (hφ _).cas.rapid) hS
  --> m : SpinOrbitals (fun x => x % 2) (spinCount N up)
  --> m1 : ∀ p < 2 * M, ∀ q < 2 * M, p % 2 = q % 2 → m.γ p q = spinRdm₁ up ψ (p % 2) (fun y => cas (φ (p / 2) y)) fun y => cas (φ (q / 2) y)
  --> m2 : ∀ p < 2 * M, ∀ q < 2 * M, ∀ r < 2 * M, ∀ s < 2 * M, p % 2 = r % 2 → q % 2 = s % 2 → m.Γ p q r s = spinRdm₂ up ψ (p % 2) (q % 2) (fun y => cas (φ (p / 2) y)) (fun y => cas (φ (q / 2) y)) (fun y => cas (φ (r / 2) y)) fun y => cas (φ (s / 2) y)
  have R := rdm m c hc
  --> R : Rdm (↑(spinCount N up 0 + spinCount N up 1)) (tg c (g1 m)) (tD c (g2 m))
  rw [show spinCount N up 0 + spinCount N up 1 = N by simp [spinCount]; omega] at R
  --> R : Rdm (↑N) (tg c (g1 m)) (tD c (g2 m))
  have h0 := H0 _ _ R
  --> h0 : 0 ≤ c0 + ∑ p, ∑ q, h p q * tg c (g1 m) p q + S4 fun a b c_1 d => U a b c_1 d * tD c (g2 m) a b c_1 d
  have l (p : Fin M) (s) (h : s<2) : md p s < 2*M ∧ md p s%2 = s ∧ md p s/2 = p := by unfold md; /-> ⊢ 2 * ↑p + s < 2 * M ∧ (2 * ↑p + s) % 2 = s ∧ (2 * ↑p + s) / 2 = ↑p -/ omega
  have e1 (p q) : g1 m p q = spinRdm₁ up ψ 0 (f p) (f q) + spinRdm₁ up ψ 1 (f p) (f q) := by simp [g1, m1, l, f]
  let P (p q s t) := destroy t (f q) (destroy s (f p) (embed up ψ))
  have e2 (p q r s) : g2 m p q r s = vv (P p q) (P r s) := by
    simp only [g2, vv, P, inner_destroy₂ _ _ hP rψ (hf _) (hf _) (hf _) (hf _), sum2]; /-> ⊢ m.Γ (md p 0) (md q 0) (md r 0) (md s 0) + m.Γ (md p 0) (md q 1) (md r 0) (md s 1) + (m.Γ (md p 1) (md q 0) (md r 1) (md s 0) + m.Γ (md p 1) (md q 1) (md r 1) (md s 1)) = spinRdm₂ up ψ 0 0 (f p) (f q) (f r) (f s) + spinRdm₂ up ψ 0 1 (f p) (f q) (f r) (f s) + (spinRdm₂ up ψ 1 0 (f p) (f q) (f r) (f s) + spinRdm₂ up ψ 1 1 (f p) (f q) (f r) (f s)) -/ simp [m2, l, f]
  have sw (p q r s : Fin M) : g2 m q p s r = g2 m p q r s := by
    rw [g2, sum_comm, g2]; congr! 2; /-> a✝¹ : x✝¹ ∈ range 2;  a✝ : x✝ ∈ range 2  ⊢ m.Γ (md q x✝) (md p x✝¹) (md s x✝) (md r x✝¹) = m.Γ (md p x✝¹) (md q x✝) (md r x✝¹) (md s x✝) -/ rw [m.Γ_swap_left, m.Γ_swap_right, neg_neg]
  have pr (p q) : Rep (embed up ψ) _ (P p q) := .pr (hf p) (hf q)
  --> pr : ∀ (p q : Fin M), Rep (embed up ψ) (fun y => f p (y 0) * f q (y 1)) (P p q)
  let W (p q s t) := (1/2:ℝ) • ((1:ℝ) • P p (c q) s t + (1:ℝ) • P (c p) q s t) + (1/2:ℝ) • ((1:ℝ) • P p q s t + (-1:ℝ) • P (c p) (c q) s t)
  have rW (p q : Fin M) : Rep (embed up ψ) (gm (φ p) (φ q)) (W p q) := by
    convert ((pr p (c q)).lin (pr (c p) q) 1 1).lin ((pr p q).lin (pr (c p) (c q)) 1 (-1)) (1/2) (1/2) using 1
    --> ⊢ gm (φ ↑p) (φ ↑q) = fun y => 1 / 2 * (1 * (f p (y 0) * f (c q) (y 1)) + 1 * (f (c p) (y 0) * f q (y 1))) + 1 / 2 * (1 * (f p (y 0) * f q (y 1)) + -1 * (f (c p) (y 0) * f (c q) (y 1)))
    ext y; simp [gm, f, hj, cas]; /-> y : Config 2  ⊢ (long) -/ ring
  have eW (p q r s) : vv (W p q) (W r s) + vv (W (c p) (c q)) (W (c r) (c s)) = 2 * tD c (g2 m) p q r s := by
    clear_value P
    simp only [W, tD, e2, vv, hc, mul_sum, ← sum_add_distrib, ← sum_sub_distrib, sum_div]; congr! 2
    --> a✝¹ : x✝¹ ∈ range 2;  a✝ : x✝ ∈ range 2  ⊢ (long)
    simp only [inner_add_left, inner_add_right, real_inner_smul_left, real_inner_smul_right]; ring
  clear_value W
  choose w rw' bw using fun k => tier (embed up ψ) (hu k) (hv k) (hn k)
  --> w : κ → ℕ → ℕ → Fock;  rw' : ∀ (k : κ), Rep (embed up ψ) (tgem (u k) (v k)) (w k)
  --> bw : ∀ (k : κ), vv (w k) (w k) ≤ 2 * ∑ s ∈ range 2, ∑ n, ‖(destroy s (u k n)) (embed up ψ)‖ ^ 2
  have h2 := lift2 (ι := (Fin M × Fin M) ⊕ κ) hP hψ (F := Sum.elim (fun a => gm (φ a.1) (φ a.2)) fun k => tgem (u k) (v k)) (v := Sum.elim (fun a => W a.1 a.2) w) (by rintro (a|k); /-> a : Fin M × Fin M  ⊢ Rep (embed up ψ) (Sum.elim (fun a => gm (φ ↑a.1) (φ ↑a.2)) (fun k => tgem (u k) (v k)) (Sum.inl a)) (Sum.elim (fun a => W a.1 a.2) w (Sum.inl a)) -/ exacts [rW _ _, rw' k])
    (Sum.elim (fun a => Sum.elim (fun b => (U a.1 a.2 b.1 b.2 + U a.2 a.1 b.2 b.1 + U (c a.1) (c a.2) (c b.1) (c b.2) + U (c a.2) (c a.1) (c b.2) (c b.1))/2) fun _ => 0) fun k => Sum.elim (fun _ => 0) fun l => if k = l then -(1/2) else 0) fun g hg => by
      --> g : Config 2 → ℝ;  hg : Test g  ⊢ (long)
      simpa [← sq] using H2 g hg
  --> h2 : ∑ a, ∑ b, Sum.elim (fun a => Sum.elim (fun b => (U a.1 a.2 b.1 b.2 + U a.2 a.1 b.2 b.1 + U (c a.1) (c a.2) (c b.1) (c b.2) + U (c a.2) (c a.1) (c b.2) (c b.1)) / 2) fun x => 0) (fun k => Sum.elim (fun x => 0) fun l => if k = l then -(1 / 2) else 0) a b * vv (Sum.elim (fun a => W a.1 a.2) w a) (Sum.elim (fun a => W a.1 a.2) w b) ≤ PS up fun i j => ∫ (x : Config N), ww ![x i, x j] * ψ x ^ 2
  have h1 (s) := lift_spin (t := univ) (e := μ) (f := Sum.elim f fun k : κ × ι => u k.1 k.2) (M := Sum.elim (fun p => Sum.elim (fun q => -tg c h p q) fun _ => 0) fun k => Sum.elim (fun _ => 0) fun l => if k = l then -(1/2) else 0) s hup hψ hV (by rintro (a|k) _; exacts [hf _, hu _ _]) fun g hg => by
    --> s : ℕ;  g : Space → ℝ;  hg : Test g
    --> ⊢ μ * ∫ (y : Space), g y ^ 2 ≤ form₁ (vn nuc) g g + ∑ a, ∑ b, Sum.elim (fun p => Sum.elim (fun q => -tg c h p q) fun x => 0) (fun k => Sum.elim (fun x => 0) fun l => if k = l then -(1 / 2) else 0) a b * ((∫ (y : Space), Sum.elim f (fun k => u k.1 k.2) a y * g y) * ∫ (y : Space), Sum.elim f (fun k => u k.1 k.2) b y * g y)
    simp only [Fintype.sum_sum_type, Sum.elim_inl, Sum.elim_inr, zero_mul, sum_const_zero, ite_mul, sum_ite_eq, mem_univ, if_true, add_zero, zero_add, neg_mul, sum_neg_distrib, ← sq]
    --> ⊢ μ * ∫ (y : Space), g y ^ 2 ≤ form₁ (vn nuc) g g + (-∑ x, ∑ x_1, tg c h x x_1 * ((∫ (y : Space), f x y * g y) * ∫ (y : Space), f x_1 y * g y) + -∑ x, 1 / 2 * (∫ (y : Space), u x.1 x.2 y * g y) ^ 2)
    rw [Fintype.sum_prod_type]; /-> ⊢ μ * ∫ (y : Space), g y ^ 2 ≤ form₁ (vn nuc) g g + (… + -∑ x, ∑ y, 1 / 2 * (∫ (y_1 : Space), u (x, y).1 (x, y).2 y_1 * g y_1) ^ 2) -/ linarith [H1 g hg]
  --> h1 : ∀ (s : ℕ), (↑(spinCount N up s) * μ * ∫ (x : Config N), ψ x ^ 2) - ∑ a, ∑ b, Sum.elim (fun p => Sum.elim (fun q => -tg c h p q) fun x => 0) (fun k => Sum.elim (fun x => 0) fun l => if k = l then -(1 / 2) else 0) a b * spinRdm₁ up ψ s (Sum.elim f (fun k => u k.1 k.2) a) (Sum.elim f (fun k => u k.1 k.2) b) ≤ ∑ i with spin up i = s, ((∫ (x : Config N), gradSqOf i ψ x) / 2 + ∫ (x : Config N), vn nuc (x i) * ψ x ^ 2)
  simp only [Fintype.sum_sum_type, Sum.elim_inl, Sum.elim_inr, zero_mul, sum_const_zero, ite_mul, sum_ite_eq, mem_univ, if_true, add_zero, zero_add, neg_mul, sum_neg_distrib, n1] at h1 h2
  --> h1 : ∀ (s : ℕ), ↑(spinCount N up s) * μ * 1 - (-∑ x, ∑ x_1, tg c h x x_1 * spinRdm₁ up ψ s (f x) (f x_1) + -∑ x, 1 / 2 * spinRdm₁ up ψ s (u x.1 x.2) (u x.1 x.2)) ≤ …
  --> h2 : ∑ a₁, ∑ a₁_1, (U a₁.1 a₁.2 a₁_1.1 a₁_1.2 + U a₁.2 a₁.1 a₁_1.2 a₁_1.1 + U (c a₁.1) (c a₁.2) (c a₁_1.1) (c a₁_1.2) + U (c a₁.2) (c a₁.1) (c a₁_1.2) (c a₁_1.1)) / 2 * vv (W a₁.1 a₁.2) (W a₁_1.1 a₁_1.2) + -∑ x, 1 / 2 * vv (w x) (w x) ≤ …
  have re {X : Type} [Fintype X] (c : X → X) (hc : ∀ x, c (c x) = x) (A B : X → X → ℝ) : ∑ a, ∑ b, A (c a) (c b) * B a b = ∑ a, ∑ b, A a b * B (c a) (c b) := by
    have b := Function.Involutive.bijective hc
    --> b : Function.Bijective c
    exact Fintype.sum_bijective c b _ _ fun _ => Fintype.sum_bijective c b _ _ fun _ => by simp only [hc]
  have t1 := re c hc h (g1 m)
  --> t1 : ∑ a, ∑ b, h (c a) (c b) * g1 m a b = ∑ a, ∑ b, h a b * g1 m (c a) (c b)
  have t2 := re (fun a : Fin M × Fin M => (c a.1, c a.2)) (by simp [hc]) (fun a b => U a.1 a.2 b.1 b.2 + U a.2 a.1 b.2 b.1) fun a b => vv (W a.1 a.2) (W b.1 b.2)
  --> t2 : ∑ a, ∑ b, (U (c a.1, c a.2).1 (c a.1, c a.2).2 (c b.1, c b.2).1 (c b.1, c b.2).2 + U (c a.1, c a.2).2 (c a.1, c a.2).1 (c b.1, c b.2).2 (c b.1, c b.2).1) * vv (W a.1 a.2) (W b.1 b.2) = ∑ a, ∑ b, (U a.1 a.2 b.1 b.2 + U a.2 a.1 b.2 b.1) * vv (W (c a.1, c a.2).1 (c a.1, c a.2).2) (W (c b.1, c b.2).1 (c b.1, c b.2).2)
  have t3 := re (Prod.swap) (by simp) (fun a b : Fin M × Fin M => U a.1 a.2 b.1 b.2) fun a b => tD c (g2 m) a.1 a.2 b.1 b.2
  --> t3 : ∑ a, ∑ b, U a.swap.1 a.swap.2 b.swap.1 b.swap.2 * tD c (g2 m) a.1 a.2 b.1 b.2 = ∑ a, ∑ b, U a.1 a.2 b.1 b.2 * tD c (g2 m) a.swap.1 a.swap.2 b.swap.1 b.swap.2
  have sw' (p q r s) : tD c (g2 m) q p s r = tD c (g2 m) p q r s := by simp only [tD, sw p, sw (c p)]; /-> ⊢ (g2 m (c p) q (c r) s + g2 m (c p) q r (c s) + g2 m p (c q) (c r) s + g2 m p (c q) r (c s) + g2 m p q r s - g2 m p q (c r) (c s) - g2 m (c p) (c q) r s + g2 m (c p) (c q) (c r) (c s)) / 4 = (g2 m p (c q) r (c s) + g2 m p (c q) (c r) s + g2 m (c p) q r (c s) + g2 m (c p) q (c r) s + g2 m p q r s - g2 m p q (c r) (c s) - g2 m (c p) (c q) r s + g2 m (c p) (c q) (c r) (c s)) / 4 -/ ring
  simp only [Prod.fst_swap, Prod.snd_swap, fun a : Fin M × Fin M => sw' a.1 a.2] at t3
  --> t3 : ∑ x, ∑ x_1, U x.2 x.1 x_1.2 x_1.1 * tD c (g2 m) x.1 x.2 x_1.1 x_1.2 = ∑ x, ∑ x_1, U x.1 x.2 x_1.1 x_1.2 * tD c (g2 m) x.1 x.2 x_1.1 x_1.2
  simp only [fun p q r s => eq_sub_of_add_eq' (eW p q r s)] at t2
  --> t2 : ∑ x, ∑ x_1, (U (c x.1) (c x.2) (c x_1.1) (c x_1.2) + U (c x.2) (c x.1) (c x_1.2) (c x_1.1)) * vv (W x.1 x.2) (W x_1.1 x_1.2) = ∑ x, ∑ x_1, (U x.1 x.2 x_1.1 x_1.2 + U x.2 x.1 x_1.2 x_1.1) * (2 * tD c (g2 m) x.1 x.2 x_1.1 x_1.2 - vv (W x.1 x.2) (W x_1.1 x_1.2))
  have t4 := sum_le_sum (s := univ) fun k _ => bw k
  --> t4 : ∑ i, vv (w i) (w i) ≤ ∑ i, 2 * ∑ s ∈ range 2, ∑ n, ‖(destroy s (u i n)) (embed up ψ)‖ ^ 2
  simp only [← real_inner_self_eq_norm_sq, inner_destroy₁ _ hP rψ (hu _ _) (hu _ _), sum2, ← mul_sum, sum_add_distrib] at t4
  --> t4 : ∑ i, vv (w i) (w i) ≤ 2 * (∑ x, ∑ x_1, spinRdm₁ up ψ 0 (u x x_1) (u x x_1) + ∑ x, ∑ x_1, spinRdm₁ up ψ 1 (u x x_1) (u x x_1))
  have t5 : (spinCount N up 0 : ℝ) + spinCount N up 1 = N := by simp [spinCount, hup]
  have t6 := add_spins (h1 0) (h1 1)
  --> t6 : ↑(spinCount N up 0) * μ * 1 - (-∑ x, ∑ x_1, tg c h x x_1 * spinRdm₁ up ψ 0 (f x) (f x_1) + -∑ x, 1 / 2 * spinRdm₁ up ψ 0 (u x.1 x.2) (u x.1 x.2)) + (↑(spinCount N up 1) * μ * 1 - (-∑ x, ∑ x_1, tg c h x x_1 * spinRdm₁ up ψ 1 (f x) (f x_1) + -∑ x, 1 / 2 * spinRdm₁ up ψ 1 (u x.1 x.2) (u x.1 x.2))) ≤ ∑ i, ((∫ (x : Config N), gradSqOf i ψ x) / 2 + ∫ (x : Config N), vn nuc (x i) * ψ x ^ 2)
  have E : (molecule N up nuc).energy ψ = ∑ i, ((∫ x, gradSqOf i ψ x)/2 + ∫ x, vn nuc (x i) * ψ x^2) + PS up (fun i j => ∫ x, ww ![x i, x j] * ψ x^2)/2 + nuclearRepulsion nuc - ∑ i : Fin N, ∑ j ∈ Iio i, 0.001 := by
    have i0 : Integrable fun x => ψ x^2 := by fun_prop (disch := norm_num)
    have i1 (i) : Integrable fun x => vn nuc (x i) * ψ x^2 := by fun_prop (disch := norm_num)
    have i2 (i j) (h : j ∈ Iio i) : Integrable fun x : Config N => 1/‖x i-x j‖ * ψ x^2 := by
      have := (mem_Iio.1 h).ne'; /-> this : i ≠ j -/ fun_prop (disch := first | assumption | norm_num)
    have i3 (i) := integrable_finsetSum _ (i2 i)
    --> i3 : ∀ (i : Fin N), Integrable (fun a => ∑ i_1 < i, 1 / ‖a i - a i_1‖ * ψ a ^ 2) volume
    rw [energy_eq (regular_molecule ..).weight hψ.trial, PS, ← sum_pairs_by_spin]
    --> ⊢ ∑ i, (∫ (x : Config N), gradSqOf i ψ x) / (2 * (molecule N up nuc).mass i) + ∫ (x : Fin N → Space), (molecule N up nuc).potential x * ψ x ^ 2 = … + (∑ i, ∑ j < i, ((∫ (x : Fin N → Space), ww ![x i, x j] * ψ x ^ 2) + ∫ (x : Fin N → Space), ww ![x j, x i] * ψ x ^ 2)) / 2 + nuclearRepulsion nuc - ∑ i, ∑ j < i, 1e-3
    simp only [molecule, coulomb, sub_eq_add_neg _ (List.sum _), ← vn.eq_1, add_mul, sum_mul]
    --> ⊢ ∑ x, (∫ (x_1 : Config N), gradSqOf x ψ x_1) / (2 * 1) + ∫ (x : Fin N → Space), ∑ x_1, (∑ i < x_1, 1 / ‖x x_1 - x i‖ * ψ x ^ 2 + vn nuc (x x_1) * ψ x ^ 2) + nuclearRepulsion nuc * ψ x ^ 2 = …
    rw [integral_add (integrable_finsetSum _ fun i _ => (i3 i).fun_add (i1 i)) (i0.const_mul _), integral_finsetSum _ fun i _ => (i3 i).fun_add (i1 i), integral_const_mul, n1]
    --> ⊢ … + ((∑ i, ∫ (a : Config N), ∑ i_1 < i, 1 / ‖a i - a i_1‖ * ψ a ^ 2 + vn nuc (a i) * ψ a ^ 2) + nuclearRepulsion nuc * 1) = …
    have e (i) : ∑ j ∈ Iio i, ((∫ x : Config N, ww ![x i, x j] * ψ x^2) + ∫ x : Config N, ww ![x j, x i] * ψ x^2) = 2 * ((∫ x : Config N, ∑ j ∈ Iio i, 1/‖x i-x j‖ * ψ x^2) + ∑ j ∈ Iio i, 0.001) := by
      rw [integral_finsetSum _ (i2 i), ← sum_add_distrib, mul_sum]; refine sum_congr rfl fun j hj => ?_
      --> j : Fin N;  hj : j ∈ Iio i  ⊢ … + … = 2 * ((∫ (a : Config N), 1 / ‖a i - a j‖ * ψ a ^ 2) + 1e-3)
      simp only [ww, Matrix.cons_val_zero, Matrix.cons_val_one, fun x : Config N => norm_sub_rev (x j) (x i), add_mul]
      --> ⊢ (∫ (x : Config N), 1 / ‖x i - x j‖ * ψ x ^ 2 + 1e-3 * ψ x ^ 2) + ∫ (x : Config N), 1 / ‖x i - x j‖ * ψ x ^ 2 + 1e-3 * ψ x ^ 2 = …
      rw [integral_add (i2 i j hj) (i0.const_mul _), integral_const_mul, n1]; /-> ⊢ … + 1e-3 * 1 + ((∫ (a : Config N), 1 / ‖a i - a j‖ * ψ a ^ 2) + 1e-3 * 1) = 2 * ((∫ (a : Config N), 1 / ‖a i - a j‖ * ψ a ^ 2) + 1e-3) -/ ring
    simp only [e]; simp only [fun i => integral_add (i3 i) (i1 i), sum_add_distrib, ← mul_sum, mul_one]; /-> ⊢ ∑ x, … / 2 + (((∑ x, ∫ (a : Config N), ∑ i < x, 1 / ‖a x - a i‖ * ψ a ^ 2) + ∑ x, ∫ (a : Config N), vn nuc (a x) * ψ a ^ 2) + nuclearRepulsion nuc) = (∑ x, (∫ (x_1 : Config N), gradSqOf x ψ x_1) / 2 + ∑ x, ∫ (x_1 : Fin N → Space), vn nuc (x_1 x) * ψ x_1 ^ 2) + 2 * ((∑ x, ∫ (x_1 : Config N), ∑ j < x, 1 / ‖x_1 x - x_1 j‖ * ψ x_1 ^ 2) + ∑ x, ∑ j < x, 1e-3) / 2 + nuclearRepulsion nuc - ∑ x, ∑ j < x, 1e-3 -/ ring
  rw [E, ← t5]
  --> ⊢ (↑(spinCount N up 0) + ↑(spinCount N up 1)) * μ - c0 + nuclearRepulsion nuc - ∑ i, ∑ j < i, 1e-3 ≤ ∑ i, ((∫ (x : Config N), gradSqOf i ψ x) / 2 + ∫ (x : Fin N → Space), vn nuc (x i) * ψ x ^ 2) + (PS up fun i j => ∫ (x : Fin N → Space), ww ![x i, x j] * ψ x ^ 2) / 2 + nuclearRepulsion nuc - ∑ i, ∑ j < i, 1e-3
  simp only [← mul_sum] at h2 t6
  --> h2 : … + -(1 / 2 * ∑ i, vv (w i) (w i)) ≤ …
  --> t6 : ↑(spinCount N up 0) * μ * 1 - (… + -(1 / 2 * ∑ i, spinRdm₁ up ψ 0 (u i.1 i.2) (u i.1 i.2))) + (↑(spinCount N up 1) * μ * 1 - (… + -(1 / 2 * ∑ i, spinRdm₁ up ψ 1 (u i.1 i.2) (u i.1 i.2)))) ≤ …
  simp only [S4, Fintype.sum_prod_type, tg, e1, div_mul_eq_mul_div _ 2 (vv _ _), div_mul_eq_mul_div _ 2 (spinRdm₁ _ _ _ _ _), ← mul_div_assoc, ← sum_div, mul_add, add_mul, mul_sub, two_mul, sum_add_distrib, sum_sub_distrib] at h0 h2 t1 t2 t3 t6 ⊢
  --> h0 : 0 ≤ c0 + (∑ x, ∑ x_1, h x x_1 * spinRdm₁ up ψ 0 (f x) (f x_1) + ∑ x, ∑ x_1, h x x_1 * spinRdm₁ up ψ 1 (f x) (f x_1) + (∑ x, ∑ x_1, h x x_1 * spinRdm₁ up ψ 0 (f (c x)) (f (c x_1)) + ∑ x, ∑ x_1, h x x_1 * spinRdm₁ up ψ 1 (f (c x)) (f (c x_1)))) / 2 + ∑ x, ∑ x_1, ∑ x_2, ∑ x_3, U x x_1 x_2 x_3 * tD c (g2 m) x x_1 x_2 x_3
  --> h2 : (∑ x, ∑ x_1, ∑ x_2, ∑ x_3, U x x_1 x_2 x_3 * vv (W x x_1) (W x_2 x_3) + ∑ x, ∑ x_1, ∑ x_2, ∑ x_3, U x_1 x x_3 x_2 * vv (W x x_1) (W x_2 x_3) + ∑ x, ∑ x_1, ∑ x_2, ∑ x_3, U (c x) (c x_1) (c x_2) (c x_3) * vv (W x x_1) (W x_2 x_3) + ∑ x, ∑ x_1, ∑ x_2, ∑ x_3, U (c x_1) (c x) (c x_3) (c x_2) * vv (W x x_1) (W x_2 x_3)) / 2 + -(1 / 2 * ∑ i, vv (w i) (w i)) ≤ …
  --> t1 : ∑ x, ∑ x_1, h (c x) (c x_1) * spinRdm₁ up ψ 0 (f x) (f x_1) + ∑ x, ∑ x_1, h (c x) (c x_1) * spinRdm₁ up ψ 1 (f x) (f x_1) = ∑ x, ∑ x_1, h x x_1 * spinRdm₁ up ψ 0 (f (c x)) (f (c x_1)) + ∑ x, ∑ x_1, h x x_1 * spinRdm₁ up ψ 1 (f (c x)) (f (c x_1))
  --> t3 : ∑ x, ∑ x_1, ∑ x_2, ∑ x_3, U x_1 x x_3 x_2 * tD c (g2 m) x x_1 x_2 x_3 = ∑ x, ∑ x_1, ∑ x_2, ∑ x_3, U x x_1 x_2 x_3 * tD c (g2 m) x x_1 x_2 x_3
  --> ⊢ ↑(spinCount N up 0) * μ + ↑(spinCount N up 1) * μ - c0 + nuclearRepulsion nuc - ∑ i, ∑ j < i, 1e-3 ≤ ((∑ i, ∫ (x : Config N), gradSqOf i ψ x) / 2 + ∑ x, ∫ (x_1 : Fin N → Space), vn nuc (x_1 x) * ψ x_1 ^ 2) + … + nuclearRepulsion nuc - ∑ i, ∑ j < i, 1e-3
  linarith
end BH
end
end

-- Module Blk
section
noncomputable section
namespace BH
open Finset Matrix
def chi (t g : ℕ) : ℝ := if (t%2*(g%2) + t/2%2*(g/2%2))%2 = 0 then 1 else -1
structure K4 (X : Type) where
  (s c : X → X)
  ss : ∀ x, s (s x) = x
  cc : ∀ x, c (c x) = x
  cs : ∀ x, c (s x) = s (c x)
  κ : X → ℕ
  ks : ∀ x, κ (s x) = κ x
  kc : ∀ x, κ (c x) = κ x
namespace K4
variable {X : Type} (G : K4 X)
def act (g : ℕ) (x : X) := if g%2 = 0 then (if g/2 = 0 then x else G.c x) else G.s (if g/2 = 0 then x else G.c x)
def hat (t : ℕ) (f : X → ℝ) (x : X) := ∑ g ∈ range 4, chi t g * f (G.act g x)
def Eqv (t : ℕ) (f : X → ℝ) := ∀ g < 4, ∀ x, f (G.act g x) = chi t g * f x
structure Inv (K : Matrix X X ℝ) : Prop where
  s : ∀ x y, K (G.s x) (G.s y) = K x y
  c : ∀ x y, K (G.c x) (G.c y) = K x y
  z : ∀ x y, G.κ x ≠ G.κ y → K x y = 0
lemma aa (g x) : G.act g (G.act g x) = x := by unfold act; split_ifs <;> simp [G.ss, G.cc, G.cs]
lemma ka (g x) : G.κ (G.act g x) = G.κ x := by unfold act; /-> ⊢ G.κ (if g % 2 = 0 then if g / 2 = 0 then x else G.c x else G.s (if g / 2 = 0 then x else G.c x)) = G.κ x -/ split_ifs <;> simp [G.ks, G.kc]
lemma chi2 (t g) : chi t g * chi t g = 1 := by unfold chi; /-> ⊢ ((if (t % 2 * (g % 2) + t / 2 % 2 * (g / 2 % 2)) % 2 = 0 then 1 else -1) * if (t % 2 * (g % 2) + t / 2 % 2 * (g / 2 % 2)) % 2 = 0 then 1 else -1) = 1 -/ split_ifs <;> simp
lemma hat_eqv {t} (ht : t<4) (f) : G.Eqv t (G.hat t f) := fun g hg x => by
  --> ⊢ G.hat t f (G.act g x) = chi t g * G.hat t f x
  interval_cases t <;> interval_cases g <;> simp [hat, sum_range_succ, chi, act, G.ss, G.cc, G.cs] <;> ring
lemma hat_sum (f x) : f x = ∑ t ∈ range 4, G.hat t f x / 4 := by simp [hat, sum_range_succ, chi, act]; /-> ⊢ f x = (f x + f (G.s x) + f (G.c x) + f (G.s (G.c x))) / 4 + (f x + -f (G.s x) + f (G.c x) + -f (G.s (G.c x))) / 4 + (f x + f (G.s x) + -f (G.c x) + -f (G.s (G.c x))) / 4 + (f x + -f (G.s x) + -f (G.c x) + f (G.s (G.c x))) / 4 -/ ring
variable {G} in
lemma Inv.a {K} (h : G.Inv K) (g x y) : K (G.act g x) (G.act g y) = K x y := by unfold act; /-> ⊢ K (if g % 2 = 0 then if g / 2 = 0 then x else G.c x else G.s (if g / 2 = 0 then x else G.c x)) (if g % 2 = 0 then if g / 2 = 0 then y else G.c y else G.s (if g / 2 = 0 then y else G.c y)) = K x y -/ split_ifs <;> simp [h.s, h.c]
variable [Fintype X] [DecidableEq X]
lemma sum_act (g) (f : X → ℝ) : ∑ x, f x = ∑ x, f (G.act g x) := (Function.Involutive.bijective (G.aa g)).sum_comp f |>.symm
lemma dot_hat {t f} (hf : G.Eqv t f) (h : X → ℝ) : ∑ x, h x * f x = (∑ x, G.hat t h x * f x)/4 := by
  simp only [hat, sum_mul]; rw [sum_comm, sum_congr rfl (s₁ := range 4) (g := fun _ => ∑ x, h x * f x)]
  --> ⊢ ∑ x, h x * f x = (∑ x ∈ range 4, ∑ x, h x * f x) / 4
  · simp
  --> ⊢ ∀ x ∈ range 4, ∑ x_1, chi t x * h (G.act x x_1) * f x_1 = ∑ x, h x * f x
  intro g hg; symm; rw [G.sum_act g]; congr! 1; rw [hf g (mem_range.1 hg)]; /-> g : ℕ;  hg : g ∈ range 4;  x✝ : X;  a✝ : x✝ ∈ univ  ⊢ h (G.act g x✝) * (chi t g * f x✝) = chi t g * h (G.act g x✝) * f x✝ -/ ring
variable {G}
lemma Inv.mul {K L} (h : G.Inv K) (l : G.Inv L) : G.Inv (K*L) := by
  have a (g x y) : (K*L) (G.act g x) (G.act g y) = (K*L) x y := by rw [Matrix.mul_apply, G.sum_act g]; simp only [h.a, l.a]; /-> ⊢ ∑ x_1, K x x_1 * L x_1 y = (K * L) x y -/ rfl
  refine ⟨a 1, a 2, fun x y n => sum_eq_zero fun z _ => ?_⟩
  --> x y : X;  n : G.κ x ≠ G.κ y;  z : X;  x✝ : z ∈ univ  ⊢ (fun j => K x j) z * (fun j => L j y) z = 0
  by_cases e : G.κ x = G.κ z
  --> e : G.κ x = G.κ z
  · simp [l.z z y (by omega)]
  --> e : ¬G.κ x = G.κ z
  · simp [h.z x z e]
lemma Inv.vec {K t f} (h : G.Inv K) (hf : G.Eqv t f) : G.Eqv t (K *ᵥ f) := fun g hg x => by
  --> ⊢ (K *ᵥ f) (G.act g x) = chi t g * (K *ᵥ f) x
  simp only [mulVec, dotProduct]; rw [G.sum_act g]; /-> ⊢ ∑ x_1, K (G.act g x) (G.act g x_1) * f (G.act g x_1) = chi t g * ∑ x_1, K x x_1 * f x_1 -/ simp only [h.a, hf g hg, mul_sum, mul_left_comm]
def Cover (G : K4 X) (β t n : ℕ) (e : ℕ → X) (w : ℕ → ℕ) := (∀ i<n, G.κ (e i) = β) ∧ ∀ z, G.κ z = β → (∑ i ∈ range n, ∑ g ∈ range 4, if G.act g (e i) = z then w i else 0) = 4 ∨ ∃ g<4, G.act g z = z ∧ chi t g = -1
lemma Cover.sum {β t n e w f h} (H : G.Cover β t n e w) (hf : G.Eqv t f) (hh : G.Eqv t h) : ∑ z with G.κ z = β, f z * h z = ∑ i ∈ range n, w i * (f (e i) * h (e i)) := by
  trans ∑ z with G.κ z = β, (∑ i ∈ range n, ∑ g ∈ range 4, if G.act g (e i) = z then w i else 0 : ℕ) * (f z * h z/4)
  --> ⊢ ∑ z with G.κ z = β, f z * h z = ∑ z with G.κ z = β, ↑(∑ i ∈ range n, ∑ g ∈ range 4, if G.act g (e i) = z then w i else 0) * (f z * h z / 4)
  · refine sum_congr rfl fun z hz => ?_
    --> z : X;  hz : z ∈ {z | G.κ z = β}
    --> ⊢ f z * h z = ↑(∑ i ∈ range n, ∑ g ∈ range 4, if G.act g (e i) = z then w i else 0) * (f z * h z / 4)
    rcases H.2 z (mem_filter.1 hz).2 with k | ⟨g,a,b,c⟩
    --> k : (∑ i ∈ range n, ∑ g ∈ range 4, if G.act g (e i) = z then w i else 0) = 4
    · rw [k]; push_cast; /-> ⊢ f z * h z = 4 * (f z * h z / 4) -/ ring
    --> g : ℕ;  a : g < 4;  b : G.act g z = z;  c : chi t g = -1
    have := hf g a z; rw [b, c] at this; /-> this : f z = -1 * f z -/ simp [show f z = 0 by linarith]
  --> ⊢ ∑ z with G.κ z = β, ↑(∑ i ∈ range n, ∑ g ∈ range 4, if G.act g (e i) = z then w i else 0) * (f z * h z / 4) = …
  push_cast; simp only [sum_mul]; rw [← sum_comm_cycle]; refine sum_congr rfl fun i hi => ?_
  --> i : ℕ;  hi : i ∈ range n
  --> ⊢ ∑ y ∈ range 4, ∑ z with G.κ z = β, (if G.act y (e i) = z then ↑(w i) else 0) * (f z * h z / 4) = ↑(w i) * (f (e i) * h (e i))
  rw [sum_congr rfl (g := fun _ => w i * (f (e i) * h (e i)/4))]
  --> ⊢ ∑ x ∈ range 4, ↑(w i) * (f (e i) * h (e i) / 4) = ↑(w i) * (f (e i) * h (e i))
  · simp; /-> ⊢ 4 * (↑(w i) * (f (e i) * h (e i) / 4)) = ↑(w i) * (f (e i) * h (e i)) -/ ring
  --> ⊢ ∀ x ∈ range 4, ∑ z with G.κ z = β, (if G.act x (e i) = z then ↑(w i) else 0) * (f z * h z / 4) = ↑(w i) * (f (e i) * h (e i) / 4)
  intro g hg; rw [mem_range] at hi hg
  --> hi : i < n;  g : ℕ;  hg : g < 4
  --> ⊢ ∑ z with G.κ z = β, (if G.act g (e i) = z then ↑(w i) else 0) * (f z * h z / 4) = ↑(w i) * (f (e i) * h (e i) / 4)
  simp [G.ka, H.1 i hi, hf g hg, hh g hg]
  --> ⊢ chi t g * f (e i) * (chi t g * h (e i)) = f (e i) * h (e i) ∨ w i = 0
  left; /-> ⊢ chi t g * f (e i) * (chi t g * h (e i)) = f (e i) * h (e i) -/ rw [mul_mul_mul_comm, chi2, one_mul]
lemma Cover.vec {β t n e w f K x} (H : G.Cover β t n e w) (ht : t<4) (hK : G.Inv K) (hf : G.Eqv t f) (hx : G.κ x = β) : (K *ᵥ f) x = ∑ i ∈ range n, w i/4 * G.hat t (K x) (e i) * f (e i) := by
  simp only [mulVec, dotProduct]; rw [G.dot_hat hf, ← sum_filter_of_ne (p := fun z => G.κ z = β), H.sum (G.hat_eqv ht _) hf, sum_div]
  --> ⊢ ∑ i ∈ range n, ↑(w i) * (G.hat t (K x) (e i) * f (e i)) / 4 = …
  · congr! 1; /-> a✝ : x✝ ∈ range n  ⊢ ↑(w x✝) * (G.hat t (K x) (e x✝) * f (e x✝)) / 4 = ↑(w x✝) / 4 * G.hat t (K x) (e x✝) * f (e x✝) -/ ring
  --> ⊢ ∀ x_1 ∈ univ, G.hat t (K x) x_1 * f x_1 ≠ 0 → G.κ x_1 = β
  intro z _ h; contrapose! h; /-> z : X;  a✝ : z ∈ univ;  h : G.κ z ≠ β  ⊢ G.hat t (K x) z * f z = 0 -/ simp [hat, fun g => hK.z x (G.act g z) (by rw [G.ka]; /-> g : ℕ  ⊢ G.κ x ≠ G.κ z -/ omega)]
lemma Inv.flip {K} (h : G.Inv K) (t x y) : G.hat t (K x) y = G.hat t (fun x => K x y) x := by
  unfold hat; congr! 2 with g; /-> g : ℕ;  a✝ : g ∈ range 4  ⊢ K x (G.act g y) = (fun x => K x y) (G.act g x) -/ rw [← h.a g, G.aa]
lemma Cover.mul {β t n e w K L x} (H : G.Cover β t n e w) (ht : t<4) (hK : G.Inv K) (hL : G.Inv L) (hx : G.κ x = β) (y) : G.hat t ((K*L) x) y = ∑ i ∈ range n, w i/4 * G.hat t (K x) (e i) * G.hat t (L (e i)) y := by
  rw [← H.vec (f := fun x => G.hat t (L x) y) ht hK (by simp only [hL.flip]; exact G.hat_eqv ht _) hx]
  --> ⊢ G.hat t ((K * L) x) y = (K *ᵥ fun x => G.hat t (L x) y) x
  simp only [hat, Matrix.mul_apply, mulVec, dotProduct, mul_sum]; rw [sum_comm]; congr! 2; /-> a✝¹ : x✝¹ ∈ univ;  a✝ : x✝ ∈ range 4  ⊢ chi t x✝ * (K x x✝¹ * L x✝¹ (G.act x✝ y)) = K x x✝¹ * (chi t x✝ * L x✝¹ (G.act x✝ y)) -/ ring
lemma pos {K} (hK : G.Inv K) (ε : ℝ) (H : ∀ x, ∀ t<4, ∃ n e w, G.Cover (G.κ x) t n e w ∧ Numerics.psd n fun i j => w i * (w j/4 * G.hat t (K (e i)) (e j) - if i = j then ε else 0)) (c : X → ℝ) : 0 ≤ c ⬝ᵥ (K *ᵥ c - ε • c) := by
  have e : c = ∑ t ∈ range 4, (4⁻¹:ℝ) • G.hat t c := by ext x; rw [G.hat_sum c x]; /-> x : X  ⊢ ∑ t ∈ range 4, G.hat t c x / 4 = (∑ t ∈ range 4, 4⁻¹ • G.hat t c) x -/ simp [div_eq_inv_mul]
  conv_rhs => arg 2; rw [e]
  --> ⊢ 0 ≤ c ⬝ᵥ (K *ᵥ ∑ t ∈ range 4, 4⁻¹ • G.hat t c - ε • ∑ t ∈ range 4, 4⁻¹ • G.hat t c)
  rw [mulVec_sum, smul_sum, ← sum_sub_distrib, dotProduct_sum]
  --> ⊢ 0 ≤ ∑ i ∈ range 4, c ⬝ᵥ (K *ᵥ 4⁻¹ • G.hat i c - ε • 4⁻¹ • G.hat i c)
  refine sum_nonneg fun t ht => ?_
  --> t : ℕ;  ht : t ∈ range 4  ⊢ 0 ≤ c ⬝ᵥ (K *ᵥ 4⁻¹ • G.hat t c - ε • 4⁻¹ • G.hat t c)
  rw [mem_range] at ht
  --> ht : t < 4
  rw [mulVec_smul, smul_comm ε, ← smul_sub, dotProduct_smul]; refine smul_nonneg (by norm_num) ?_
  --> ⊢ 0 ≤ c ⬝ᵥ (K *ᵥ G.hat t c - ε • G.hat t c)
  have h1 := G.hat_eqv ht c
  --> h1 : G.Eqv t (G.hat t c)
  have h2 : G.Eqv t (K *ᵥ G.hat t c - ε • G.hat t c) := fun g hg x => by simp [hK.vec h1 g hg, h1 g hg]; /-> g : ℕ;  hg : g < 4;  x : X  ⊢ chi t g * (K *ᵥ G.hat t c) x - ε * (chi t g * G.hat t c x) = chi t g * ((K *ᵥ G.hat t c) x - ε * G.hat t c x) -/ ring
  rw [dotProduct, G.dot_hat h2, ← sum_fiberwise_of_maps_to (g := G.κ) fun _ => mem_image_of_mem _]
  --> ⊢ 0 ≤ (∑ j ∈ image G.κ univ, ∑ i with G.κ i = j, G.hat t c i * (K *ᵥ G.hat t c - ε • G.hat t c) i) / 4
  refine div_nonneg (sum_nonneg fun β hβ => ?_) (by norm_num)
  --> β : ℕ;  hβ : β ∈ image G.κ univ
  --> ⊢ 0 ≤ ∑ i with G.κ i = β, G.hat t c i * (K *ᵥ G.hat t c - ε • G.hat t c) i
  obtain ⟨x, -, rfl⟩ := mem_image.1 hβ
  --> x : X;  hβ : G.κ x ∈ image G.κ univ
  --> ⊢ 0 ≤ ∑ i with G.κ i = G.κ x, G.hat t c i * (K *ᵥ G.hat t c - ε • G.hat t c) i
  obtain ⟨n, e, w, C, P⟩ := H x t ht
  --> n : ℕ;  e : ℕ → X;  w : ℕ → ℕ;  C : G.Cover (G.κ x) t n e w
  --> P : Numerics.psd n fun i j => ↑(w i) * (↑(w j) / 4 * G.hat t (K (e i)) (e j) - if i = j then ε else 0)
  rw [C.sum h1 h2]; refine (P fun i => G.hat t c (e i)).trans_eq (sum_congr rfl fun i hi => ?_)
  --> i : ℕ;  hi : i ∈ range n
  --> ⊢ ∑ j ∈ range n, G.hat t c (e i) * (fun i j => ↑(w i) * (↑(w j) / 4 * G.hat t (K (e i)) (e j) - if i = j then ε else 0)) i j * G.hat t c (e j) = ↑(w i) * (G.hat t c (e i) * (K *ᵥ G.hat t c - ε • G.hat t c) (e i))
  simp only [Pi.sub_apply, C.vec ht hK h1 (C.1 i (mem_range.1 hi)), mul_sub, sub_mul, sum_sub_distrib, mul_ite, ite_mul, mul_zero, zero_mul, sum_ite_eq, hi, if_true, mul_sum, Pi.smul_apply, smul_eq_mul]
  --> ⊢ ∑ x ∈ range n, G.hat t c (e i) * (↑(w i) * (↑(w x) / 4 * G.hat t (K (e i)) (e x))) * G.hat t c (e x) - G.hat t c (e i) * (↑(w i) * ε) * G.hat t c (e i) = ∑ i_1 ∈ range n, ↑(w i) * (G.hat t c (e i) * (↑(w i_1) / 4 * G.hat t (K (e i)) (e i_1) * G.hat t c (e i_1))) - ↑(w i) * (G.hat t c (e i) * (ε * G.hat t c (e i)))
  congr 1
  --> ⊢ ∑ x ∈ range n, G.hat t c (e i) * (↑(w i) * (↑(w x) / 4 * G.hat t (K (e i)) (e x))) * G.hat t c (e x) = ∑ i_1 ∈ range n, ↑(w i) * (G.hat t c (e i) * (↑(w i_1) / 4 * G.hat t (K (e i)) (e i_1) * G.hat t c (e i_1)))
  · congr! 1; /-> a✝ : x✝ ∈ range n  ⊢ G.hat t c (e i) * (↑(w i) * (↑(w x✝) / 4 * G.hat t (K (e i)) (e x✝))) * G.hat t c (e x✝) = ↑(w i) * (G.hat t c (e i) * (↑(w x✝) / 4 * G.hat t (K (e i)) (e x✝) * G.hat t c (e x✝))) -/ ring
  --> ⊢ G.hat t c (e i) * (↑(w i) * ε) * G.hat t c (e i) = ↑(w i) * (G.hat t c (e i) * (ε * G.hat t c (e i)))
  ring
lemma inv_ge {R U : Matrix X X ℝ} {ε : ℝ} (hε : 0<ε) (hR : ∀ x y, R x y = R y x) (h : ∀ c, 0 ≤ c ⬝ᵥ ((R-R*U*R) *ᵥ c - ε • c)) (x : X → ℝ) : ∃ c : X → ℝ, ∑ i, ∑ j, U i j * (x i * x j) ≤ 2 * ∑ i, c i * x i - ∑ i, ∑ j, c i * R i j * c j := by
  simp only [sub_mulVec, ← mulVec_mulVec, dotProduct_sub, dotProduct_smul, smul_eq_mul] at h
  --> h : ∀ (c : X → ℝ), 0 ≤ c ⬝ᵥ R *ᵥ c - c ⬝ᵥ R *ᵥ U *ᵥ R *ᵥ c - ε * c ⬝ᵥ c
  have n (c : X → ℝ) : 0 ≤ c ⬝ᵥ c := sum_nonneg fun _ _ => mul_self_nonneg _
  obtain ⟨c, e⟩ := LinearMap.surjective_of_injective (f := R.mulVecLin) ((injective_iff_map_eq_zero _).2 fun c (hc : R *ᵥ c = 0) => by
    --> c : X → ℝ;  hc : R *ᵥ c = 0  ⊢ c = 0
    have := h c; simp [hc] at this; exact dotProduct_self_eq_zero.1 (by nlinarith [n c])) x
  --> c : X → ℝ;  e : R.mulVecLin c = x
  change R *ᵥ c = x at e
  have := h c
  --> this : 0 ≤ c ⬝ᵥ R *ᵥ c - c ⬝ᵥ R *ᵥ U *ᵥ R *ᵥ c - ε * c ⬝ᵥ c
  rw [e, dotProduct_mulVec c, ← mulVec_transpose, show Rᵀ = R from Matrix.ext fun _ _ => hR _ _, e] at this
  --> this : 0 ≤ c ⬝ᵥ x - x ⬝ᵥ U *ᵥ x - ε * c ⬝ᵥ c
  refine ⟨c, ?_⟩
  --> ⊢ ∑ i, ∑ j, U i j * (x i * x j) ≤ 2 * ∑ i, c i * x i - ∑ i, ∑ j, c i * R i j * c j
  simp only [mul_assoc, mul_left_comm (U _ _), ← mul_sum]
  --> ⊢ ∑ x_1, x x_1 * ∑ i, U x_1 i * x i ≤ 2 * ∑ i, c i * x i - ∑ x, c x * ∑ i, R x i * c i
  change x ⬝ᵥ U *ᵥ x ≤ 2 * c ⬝ᵥ x - c ⬝ᵥ R *ᵥ c
  rw [e]; /-> ⊢ x ⬝ᵥ U *ᵥ x ≤ 2 * c ⬝ᵥ x - c ⬝ᵥ x -/ nlinarith [n c]
end K4
end BH
end
end

-- Module Cert4
def Cert4.Facts : Prop :=
  (∀ «p» : ℕ, «p» < (Numerics.«a_M») → (∀ «q» : ℕ, «q» < (Numerics.«a_M») → (((Numerics.«a_om» «p») = (Numerics.«a_om» «q»)) ∨ ((Numerics.«a_hs» «p» «q») = (0 : ℝ))))) ∧
  (∀ «u» : ℕ, «u» < (15 : ℕ) → (Numerics.psd (Numerics.«a_nb» (Numerics.«c_am» «u»)) fun «i» «j» : ℕ => … (the rest restates the numerics in Lean)
section
noncomputable section
namespace BH.S4
open QM Real Finset Numerics QM.Gaussian QM.HermiteGaussian ComplexConjugate
lemma Y_pos {X : Type} (o n) (f c : X → ℕ) : PosKernel fun x y => a_Y o n (f x) (f y) (c x) (c y) := by
  refine mask (Y := fun x y => ∑ k ∈ range n, a_Y1 (o+k) (f x) (f y)) (PosKernel.sum fun k _ => ?_) c
  --> k : ℕ;  x✝ : k ∈ range n  ⊢ PosKernel fun x y => a_Y1 (o + k) (f x) (f y)
  generalize o+k = d
  --> d : ℕ  ⊢ PosKernel fun x y => a_Y1 d (f x) (f y)
  convert PosKernel.sum (s := range 4096) fun k _ => posKernel_rank_one fun x : X => if k < a_Ll0 d (f x) then a_Ld d (f x) * ((a_Li (a_Lo d (f x)+k):ℝ)-16777216) else 0 using 3 with x y
  --> x y : X
  --> ⊢ a_Y1 d (f x) (f y) = ∑ a ∈ range 4096, (if a < a_Ll0 d (f x) then a_Ld d (f x) * (↑(a_Li (a_Lo d (f x) + a)) - 16777216) else 0) * if a < a_Ll0 d (f y) then a_Ld d (f y) * (↑(a_Li (a_Lo d (f y) + a)) - 16777216) else 0
  simp only [ite_zero_mul_ite_zero, ← sum_filter, a_Y1]
  rw [show (range 4096).filter (fun k => k < a_Ll0 d (f x) ∧ k < a_Ll0 d (f y)) = range (min (min (a_Ll0 d (f x)) (a_Ll0 d (f y))) 4096) by ext; simp only [mem_filter, mem_range]; /-> ⊢ a✝ < 4096 ∧ a✝ < a_Ll0 d (f x) ∧ a✝ < a_Ll0 d (f y) ↔ a✝ < min (min (a_Ll0 d (f x)) (a_Ll0 d (f y))) 4096 -/ omega]
  split_ifs with h
  --> h : min (min (a_Ll0 d (f x)) (a_Ll0 d (f y))) 4096 = 0
  --> ⊢ 0 = ∑ a ∈ range (min (min (a_Ll0 d (f x)) (a_Ll0 d (f y))) 4096), … * (a_Ld d (f y) * …)
  · rw [h]; /-> ⊢ 0 = ∑ a ∈ range 0, … -/ rfl
  --> h : ¬min (min (a_Ll0 d (f x)) (a_Ll0 d (f y))) 4096 = 0
  --> ⊢ a_Ld d (f x) * a_Ld d (f y) * (↑(∑ k ∈ range (min (min (a_Ll0 d (f x)) (a_Ll0 d (f y))) 4096), (a_Li (a_Lo d (f x) + k) * a_Li (a_Lo d (f y) + k) + 281474976710656)) - ↑(∑ k ∈ range (min (min (a_Ll0 d (f x)) (a_Ll0 d (f y))) 4096), 16777216 * (a_Li (a_Lo d (f x) + k) + a_Li (a_Lo d (f y) + k)))) = ∑ a ∈ range (min (min (a_Ll0 d (f x)) (a_Ll0 d (f y))) 4096), … * (a_Ld d (f y) * …)
  push_cast; rw [← sum_sub_distrib, mul_sum]; congr! 1; /-> a✝ : x✝ ∈ range (min (min (a_Ll0 d (f x)) (a_Ll0 d (f y))) 4096)  ⊢ a_Ld d (f x) * a_Ld d (f y) * (↑(a_Li (a_Lo d (f x) + x✝)) * ↑(a_Li (a_Lo d (f y) + x✝)) + 281474976710656 - 16777216 * (↑(a_Li (a_Lo d (f x) + x✝)) + ↑(a_Li (a_Lo d (f y) + x✝)))) = a_Ld d (f x) * (↑(a_Li (a_Lo d (f x) + x✝)) - 16777216) * (a_Ld d (f y) * (↑(a_Li (a_Lo d (f y) + x✝)) - 16777216)) -/ ring
lemma Y_symm (o n x y c d) : a_Y o n x y c d = a_Y o n y x d c := (Y_pos o n Prod.fst Prod.snd).symm (x,c) (y,d)
abbrev O := Fin a_M
lemma sos (γ D) (R : Rdm (X := O) (4:ℕ) γ D) : 0 ≤ a_c0 + ∑ p : O, ∑ q : O, a_h p q * γ p q + S4 fun a b c d : O => a_UU a b c d * D a b c d := by
  have c (o) := Y_pos o 1 (fun p : O => p) fun p => a_om p*2+a_oP p%2
  --> c : ∀ (o : ℕ), PosKernel fun x y => a_Y o 1 (↑x) (↑y) (a_om ↑x * 2 + a_oP ↑x % 2) (a_om ↑y * 2 + a_oP ↑y % 2)
  refine (R.cert (Y_pos 0 2 (fun x => x.elim 0 fun x => a_cd x.1 x.2) fun x => x.elim 28 fun x => a_cg x.1 x.2) (Y_pos 2 2 (fun x => a_cd x.1 x.2) fun x => a_cg x.1 x.2) (Y_pos 4 4 (fun x => a_cd x.1 x.2) fun x => a_lam x.1 x.2) (c 8) (c 9) (c 10) (abs_nonneg (a_sc 0)) (abs_nonneg (a_sc 1))).trans_eq ?_
  simp only [a_c0, a_h, a_UU, a_tK, a_YG, a_YQ, a_YC, a_t1, a_t2, sum_range, Option.elim, Fin.val_inj, Nat.cast_ofNat, Nat.cast_one]
lemma UU_zero {a b c d} (h : a_lam a b ≠ a_lam c d) : a_UU a b c d = 0 := by
  have := om_lt a; have := om_lt b; have := om_lt c; have := om_lt d
  --> this✝² : a_om a < 15;  this✝¹ : a_om b < 15;  this✝ : a_om c < 15;  this : a_om d < 15
  have k : a_cg a c ≠ a_cg d b ∧ a_cg a d ≠ a_cg c b := by unfold a_lam at h; unfold a_cg; /-> h : (a_om a + a_om b) * 2 + (a_oP a + a_oP b) % 2 ≠ (a_om c + a_om d) * 2 + (a_oP c + a_oP d) % 2  ⊢ (a_om a + 14 - a_om c) * 2 + (a_oP a + a_oP c) % 2 ≠ (a_om d + 14 - a_om b) * 2 + (a_oP d + a_oP b) % 2 ∧ (a_om a + 14 - a_om d) * 2 + (a_oP a + a_oP d) % 2 ≠ (a_om c + 14 - a_om b) * 2 + (a_oP c + a_oP b) % 2 -/ omega
  simp only [a_UU, a_YG, a_YQ, a_YC, a_Y, if_neg h, if_neg k.1, if_neg k.2]
  --> ⊢ (0 - 0 * a_t1 - 0 * a_t2 + 0 + if b = d then ((if a_om a * 2 + a_oP a % 2 = a_om c * 2 + a_oP c % 2 then ∑ k ∈ range 1, a_Y1 (10 + k) a c else 0) - if a_om a * 2 + a_oP a % 2 = a_om c * 2 + a_oP c % 2 then ∑ k ∈ range 1, a_Y1 (8 + k) a c else 0) + if a = c then |a_sc 1| else 0 else 0) = 0
  by_cases e : b = d
  --> e : b = d
  · subst e
    --> h : a_lam a b ≠ a_lam c b;  this : a_om b < 15;  k : a_cg a c ≠ a_cg b b ∧ a_cg a b ≠ a_cg c b
    --> ⊢ (0 - 0 * a_t1 - 0 * a_t2 + 0 + if b = b then … else 0) = 0
    have k : a_om a*2+a_oP a%2 ≠ a_om c*2+a_oP c%2 := by unfold a_lam at h; /-> h : (a_om a + a_om b) * 2 + (a_oP a + a_oP b) % 2 ≠ (a_om c + a_om b) * 2 + (a_oP c + a_oP b) % 2 -/ omega
    simp [k, show a ≠ c from fun e => h (by rw [e])]
  --> e : ¬b = d
  simp [e]
lemma lam_sw (a b) : a_lam a b = a_lam b a := by simp only [a_lam, add_comm]
section
variable (h : Base4.Facts)
def cj (p : O) : O := ⟨a_cj p, (h.1 p p.2).1⟩
lemma cj2 (p) : cj h (cj h p) = p := Fin.ext (h.1 p p.2).2.1
def GG : K4 (O × O) where
  s := Prod.swap
  c x := (cj h x.1, cj h x.2)
  ss _ := rfl
  cc x := by simp [cj2]
  cs _ := rfl
  κ x := a_kap x.1 x.2
  ks x := by simp only [a_kap, Prod.swap, add_comm]
  kc x := by have := om_lt x.1; have := om_lt x.2; simp only [a_kap, cj, h.1 _ x.1.2, h.1 _ x.2.2]; /-> this✝ : a_om ↑x.1 < 15;  this : a_om ↑x.2 < 15  ⊢ (14 - a_om ↑x.1 + (14 - a_om ↑x.2) - 14 + (14 - (14 - a_om ↑x.1 + (14 - a_om ↑x.2)))) * 2 + (a_oP ↑x.1 + a_oP ↑x.2) % 2 = (a_om ↑x.1 + a_om ↑x.2 - 14 + (14 - (a_om ↑x.1 + a_om ↑x.2))) * 2 + (a_oP ↑x.1 + a_oP ↑x.2) % 2 -/ omega
lemma act_eq (g) (x : O × O) : (((GG h).act g x).1 : ℕ) = a_ac1 g x.1 x.2 ∧ (((GG h).act g x).2 : ℕ) = a_ac1 g x.2 x.1 := by
  unfold K4.act a_ac1; split_ifs <;> exact ⟨rfl,rfl⟩
def RM : Matrix (O × O) (O × O) ℝ := fun x y => a_Re x.1 x.2 y.1 y.2
def UM : Matrix (O × O) (O × O) ℝ := fun x y => a_UA x.1 x.2 y.1 y.2
lemma UM_eq (x y) : UM x y = (a_UU x.1 x.2 y.1 y.2 + a_UU x.2 x.1 y.2 y.1 + a_UU (cj h x.1) (cj h x.2) (cj h y.1) (cj h y.2) + a_UU (cj h x.2) (cj h x.1) (cj h y.2) (cj h y.1))/2 := by
  unfold UM a_UA; split_ifs with e
  --> e : a_lam ↑x.1 ↑x.2 = a_lam ↑y.1 ↑y.2
  --> ⊢ (… + a_UU (a_cj ↑x.1) (a_cj ↑x.2) (a_cj ↑y.1) (a_cj ↑y.2) + a_UU (a_cj ↑x.2) (a_cj ↑x.1) (a_cj ↑y.2) (a_cj ↑y.1)) / 2 = (a_UU ↑x.1 ↑x.2 ↑y.1 ↑y.2 + a_UU ↑x.2 ↑x.1 ↑y.2 ↑y.1 + … + …) / 2
  · rfl
  --> e : ¬a_lam ↑x.1 ↑x.2 = a_lam ↑y.1 ↑y.2
  --> ⊢ 0 = (a_UU ↑x.1 ↑x.2 ↑y.1 ↑y.2 + a_UU ↑x.2 ↑x.1 ↑y.2 ↑y.1 + a_UU ↑(cj h x.1) ↑(cj h x.2) ↑(cj h y.1) ↑(cj h y.2) + a_UU ↑(cj h x.2) ↑(cj h x.1) ↑(cj h y.2) ↑(cj h y.1)) / 2
  have := om_lt x.1; have := om_lt x.2; have := om_lt y.1; have := om_lt y.2
  --> this✝² : a_om ↑x.1 < 15;  this✝¹ : a_om ↑x.2 < 15;  this✝ : a_om ↑y.1 < 15;  this : a_om ↑y.2 < 15
  rw [UU_zero e, UU_zero, UU_zero, UU_zero]; /-> ⊢ 0 = (0 + 0 + 0 + 0) / 2 -/ simp
  --> ⊢ a_lam ↑(cj h x.2) ↑(cj h x.1) ≠ a_lam ↑(cj h y.2) ↑(cj h y.1)
  all_goals simp only [a_lam, cj, fun p : O => h.1 p p.2] at e ⊢; omega
lemma kap_ne {x y} (n : (GG h).κ x ≠ (GG h).κ y) : a_lam x.1 x.2 ≠ a_lam y.1 y.2 := by simp only [GG, a_kap, a_lam] at *; /-> n : (a_om ↑x.1 + a_om ↑x.2 - 14 + (14 - (a_om ↑x.1 + a_om ↑x.2))) * 2 + (a_oP ↑x.1 + a_oP ↑x.2) % 2 ≠ (a_om ↑y.1 + a_om ↑y.2 - 14 + (14 - (a_om ↑y.1 + a_om ↑y.2))) * 2 + (a_oP ↑y.1 + a_oP ↑y.2) % 2  ⊢ (a_om ↑x.1 + a_om ↑x.2) * 2 + (a_oP ↑x.1 + a_oP ↑x.2) % 2 ≠ (a_om ↑y.1 + a_om ↑y.2) * 2 + (a_oP ↑y.1 + a_oP ↑y.2) % 2 -/ omega
lemma UM_inv : (GG h).Inv UM := ⟨fun x y => by simp only [UM_eq h, GG, Prod.swap]; ring, fun x y => by simp only [UM_eq h, GG, cj2]; ring, fun x y n => if_neg (kap_ne h n)⟩
lemma RM_inv : (GG h).Inv RM := by
  have e (x y) : RM x y = _ := Re_eq h _ _ _ _
  --> e : ∀ (x y : O × O), RM x y = ip KK (gp ↑x.1 ↑x.2) (gp ↑y.1 ↑y.2) - ∑ P ∈ range 2, ∑ k ∈ range 3, a_yg P k ↑x.1 ↑x.2 * a_yg P k ↑y.1 ↑y.2
  simp only [sum_range (n := 2), a_yg, fun (P : Fin 2) (p q : O) => rg_eq h p.2 q.2 P.2] at e
  --> e : ∀ (x y : O × O), RM x y = ip KK (gp ↑x.1 ↑x.2) (gp ↑y.1 ↑y.2) - ∑ x_1, ∑ x_2 ∈ range 3, (∑ x_3 ∈ range 3, a_NN (↑x_1) x_2 x_3 * ip KK (gg (↑x_1) x_3) (gp ↑x.1 ↑x.2)) * ∑ x ∈ range 3, a_NN (↑x_1) x_2 x * ip KK (gg (↑x_1) x) (gp ↑y.1 ↑y.2)
  have s (x) : gp ((GG h).s x).1 ((GG h).s x).2 = sw (gp x.1 x.2) := (sw_gm _ _).symm
  have c (x) : gp ((GG h).c x).1 ((GG h).c x).2 = mi (gp x.1 x.2) := by ext y; simp only [mi, gp, gm, φ_m h (Fin.is_lt _)]; /-> y : Config 2  ⊢ cas (φ (↑((GG h).c x).1) (y 0) * φ (↑((GG h).c x).2) (y 1)) = cas (φ (a_cj ↑x.1) (y 0) * φ (a_cj ↑x.2) (y 1)) -/ rfl
  have s' (P a) := Ksw (gg P a); have c' (P a) := Kmi (gg P a)
  --> s' : ∀ (P a : ℕ) (G : Config 2 → ℝ), ip KK (sw (gg P a)) (sw G) = ip KK (gg P a) G
  --> c' : ∀ (P a : ℕ) (G : Config 2 → ℝ), ip KK (mi (gg P a)) (mi G) = ip KK (gg P a) G
  simp only [gg_sw, gg_mi] at s' c'
  --> s' : ∀ (P a : ℕ) (G : Config 2 → ℝ), ip KK (gg P a) (sw G) = ip KK (gg P a) G
  --> c' : ∀ (P a : ℕ) (G : Config 2 → ℝ), ip KK (gg P a) (mi G) = ip KK (gg P a) G
  exact ⟨fun x y => by simp only [e, s, Ksw, s'], fun x y => by simp only [e, c, Kmi, c'], fun x y n => if_neg (kap_ne h n)⟩
include h
lemma RM_symm (x y) : RM x y = RM y x := by simp only [RM, Re_eq h, mul_comm, ip_comm _ (gp x.1 x.2)]
lemma UM_symm (x y) : UM x y = UM y x := by
  have e (a b c d) : a_UU a b c d + a_UU b a d c = a_UU c d a b + a_UU d c b a := by
    simp only [a_UU, a_YG, a_YQ, a_YC, eq_comm (a := c), eq_comm (a := d), fun o n x y => Y_symm o n (a_cd c x) y, fun o n x y => Y_symm o n (a_cd d x) y, fun o n => Y_symm o n c, fun o n => Y_symm o n d]; ring
  rw [UM_eq h, UM_eq h]; /-> ⊢ (a_UU ↑x.1 ↑x.2 ↑y.1 ↑y.2 + a_UU ↑x.2 ↑x.1 ↑y.2 ↑y.1 + a_UU ↑(cj h x.1) ↑(cj h x.2) ↑(cj h y.1) ↑(cj h y.2) + a_UU ↑(cj h x.2) ↑(cj h x.1) ↑(cj h y.2) ↑(cj h y.1)) / 2 = (a_UU ↑y.1 ↑y.2 ↑x.1 ↑x.2 + a_UU ↑y.2 ↑y.1 ↑x.2 ↑x.1 + a_UU ↑(cj h y.1) ↑(cj h y.2) ↑(cj h x.1) ↑(cj h x.2) + a_UU ↑(cj h y.2) ↑(cj h y.1) ↑(cj h x.2) ↑(cj h x.1)) / 2 -/ linarith [e x.1 x.2 y.1 y.2, e (cj h x.1) (cj h x.2) (cj h y.1) (cj h y.2)]
lemma Npos (H : Cert4.Facts) (c : O × O → ℝ) : 0 ≤ c ⬝ᵥ ((RM-RM*UM*RM).mulVec c - (0.000000000000001:ℝ) • c) := by
  obtain ⟨-,-,h0,h1,h2,h3,-⟩ := H
  --> h0 : 0 < a_M
  --> h1 : ∀ b < 120, ∀ i < a_bn0 b, a_rw (a_bo0 b + i) 3 = b ∧ a_lam (a_e1 b i) (a_e2 b i) = 28 + b / 4
  --> h2 : ∀ p < a_M, ∀ q < a_M, ∀ t < 4, a_cov (a_bb (a_kap p q) t) p q = 4 ∨ (∑ g ∈ range 4, if a_ac1 g p q = p ∧ a_ac1 g q p = q ∧ c_chi t g = -1 then 1 else 0) ≠ 0
  --> h3 : ∀ b < 120, psd (a_bn0 b) fun i j => if j < i then 2 * a_Nf b i j else if i = j then a_Nf b i j else 0
  have iR := RM_inv h; have iU := UM_inv h; have i3 := (iR.mul iU).mul iR
  --> iR : (GG h).Inv RM;  iU : (GG h).Inv UM;  i3 : (GG h).Inv (RM * UM * RM)
  have iN : (GG h).Inv (RM-RM*UM*RM) := ⟨by simp [iR.s, i3.s], by simp [iR.c, i3.c], fun x y n => by simp [iR.z x y n, i3.z x y n]⟩
  have sy {K} (i : (GG h).Inv K) (s : ∀ x y, K x y = K y x) (t x y) : (GG h).hat t (K x) y = (GG h).hat t (K y) x := by rw [i.flip]; /-> ⊢ (GG h).hat t (fun x => K x y) x = (GG h).hat t (K y) x -/ simp only [fun x => s x y]
  have sN (x y) : (RM-RM*UM*RM) x y = (RM-RM*UM*RM) y x := by
    rw [← Matrix.transpose_apply (RM-RM*UM*RM) x y]
    --> ⊢ (RM - RM * UM * RM) x y = (RM - RM * UM * RM).transpose x y
    simp only [Matrix.transpose_sub, Matrix.transpose_mul, show RM.transpose = RM from Matrix.ext fun _ _ => RM_symm h _ _, show UM.transpose = UM from Matrix.ext fun _ _ => UM_symm h _ _, Matrix.mul_assoc]
  refine K4.pos iN _ (fun x t ht => ?_) c
  --> x : O × O;  t : ℕ;  ht : t < 4
  --> ⊢ ∃ n e w, (GG h).Cover ((GG h).κ x) t n e w ∧ psd n fun i j => ↑(w i) * (↑(w j) / 4 * (GG h).hat t ((RM - RM * UM * RM) (e i)) (e j) - if i = j then 1e-15 else 0)
  have hβ : (GG h).κ x < 30 := by have := om_lt x.1; have := om_lt x.2; simp only [GG, a_kap]; /-> this✝ : a_om ↑x.1 < 15;  this : a_om ↑x.2 < 15  ⊢ (a_om ↑x.1 + a_om ↑x.2 - 14 + (14 - (a_om ↑x.1 + a_om ↑x.2))) * 2 + (a_oP ↑x.1 + a_oP ↑x.2) % 2 < 30 -/ omega
  generalize (GG h).κ x = β at *
  --> β : ℕ;  hβ : β < 30  ⊢ ∃ n e w, (GG h).Cover β t n e w ∧ …
  obtain ⟨b, hb⟩ : ∃ b, a_bb β t = b := ⟨_, rfl⟩
  have b1 : b<120 ∧ b/4 = β ∧ (b%4 = t ∨ 2 ≤ β ∧ b%4 = t%2) := by unfold a_bb at hb; /-> hb : (4 * β + if β < 2 then t else t % 2) = b -/ split_ifs at hb <;> omega
  let e (i) : O × O := (⟨a_e1 b i, Nat.mod_lt _ h0⟩, ⟨a_e2 b i, Nat.mod_lt _ h0⟩)
  have k := h1 b b1.1
  --> k : ∀ i < a_bn0 b, a_rw (a_bo0 b + i) 3 = b ∧ a_lam (a_e1 b i) (a_e2 b i) = 28 + b / 4
  have ce : c_chi = chi := by unfold c_chi chi; /-> ⊢ (fun t g => if (t % 2 * (g % 2) + t / 2 % 2 * (g / 2 % 2)) % 2 = 0 then 1 else -1) = fun t g => if (t % 2 * (g % 2) + t / 2 % 2 * (g / 2 % 2)) % 2 = 0 then 1 else -1 -/ simp
  have C : (GG h).Cover β t (a_bn0 b) e (a_w b) := by
    refine ⟨fun i hi => by have := (k i hi).2; simp only [GG, e, a_kap, a_lam] at this ⊢; omega, fun z (hz : a_kap _ _ = _) => ?_⟩
    --> z : O × O;  hz : a_kap ↑z.1 ↑z.2 = β
    --> ⊢ (∑ i ∈ range (a_bn0 b), ∑ g ∈ range 4, if (GG h).act g (e i) = z then a_w b i else 0) = 4 ∨ ∃ g < 4, (GG h).act g z = z ∧ chi t g = -1
    simp only [Prod.ext_iff, Fin.ext_iff, act_eq]
    --> ⊢ (∑ x ∈ range (a_bn0 b), ∑ x_1 ∈ range 4, if a_ac1 x_1 ↑(e x).1 ↑(e x).2 = ↑z.1 ∧ a_ac1 x_1 ↑(e x).2 ↑(e x).1 = ↑z.2 then a_w b x else 0) = 4 ∨ ∃ g < 4, (a_ac1 g ↑z.1 ↑z.2 = ↑z.1 ∧ a_ac1 g ↑z.2 ↑z.1 = ↑z.2) ∧ chi t g = -1
    refine (h2 _ z.1.2 _ z.2.2 t ht).imp (by rw [hz, hb]; exact id) fun n => ?_
    --> n : (∑ g ∈ range 4, if a_ac1 g ↑z.1 ↑z.2 = ↑z.1 ∧ a_ac1 g ↑z.2 ↑z.1 = ↑z.2 ∧ c_chi t g = -1 then 1 else 0) ≠ 0
    --> ⊢ ∃ g < 4, (a_ac1 g ↑z.1 ↑z.2 = ↑z.1 ∧ a_ac1 g ↑z.2 ↑z.1 = ↑z.2) ∧ chi t g = -1
    obtain ⟨g, a, b⟩ := exists_ne_zero_of_sum_ne_zero n
    --> hb : a_bb β t = b✝;  b1 : b✝ < 120 ∧ b✝ / 4 = β ∧ (b✝ % 4 = t ∨ 2 ≤ β ∧ b✝ % 4 = t % 2)
    --> k : ∀ i < a_bn0 b✝, a_rw (a_bo0 b✝ + i) 3 = b✝ ∧ a_lam (a_e1 b✝ i) (a_e2 b✝ i) = 28 + b✝ / 4;  g : ℕ
    --> a : g ∈ range 4
    --> b : (if a_ac1 g ↑z.1 ↑z.2 = ↑z.1 ∧ a_ac1 g ↑z.2 ↑z.1 = ↑z.2 ∧ c_chi t g = -1 then 1 else 0) ≠ 0
    exact ⟨g, mem_range.1 a, by simpa [ce, and_assoc] using b⟩
  have red (K : Matrix (O × O) (O × O) ℝ) (z : ∀ x y : O × O, a_lam x.1 x.2 ≠ a_lam y.1 y.2 → K x y = 0) {i j} (hi : i<a_bn0 b) (hj : j<a_bn0 b) : (GG h).hat (b%4) (K (e i)) (e j) = (GG h).hat t (K (e i)) (e j) := by
    rcases b1.2.2 with a | ⟨l,a⟩ <;> rw [a]
    --> l : 2 ≤ β;  a : b % 4 = t % 2  ⊢ (GG h).hat (t % 2) (K (e i)) (e j) = (GG h).hat t (K (e i)) (e j)
    refine sum_congr rfl fun g hg => ?_
    --> g : ℕ;  hg : g ∈ range 4
    --> ⊢ chi (t % 2) g * K (e i) ((GG h).act g (e j)) = chi t g * K (e i) ((GG h).act g (e j))
    by_cases n : g/2 = 0
    --> n : g / 2 = 0
    · simp [chi, n]
    --> n : ¬g / 2 = 0
    rw [z, mul_zero, mul_zero]
    --> ⊢ a_lam ↑(e i).1 ↑(e i).2 ≠ a_lam ↑((GG h).act g (e j)).1 ↑((GG h).act g (e j)).2
    have u := (k i hi).2; have v := (k j hj).2; have := om_lt (a_e1 b j); have := om_lt (a_e2 b j)
    --> u : a_lam (a_e1 b i) (a_e2 b i) = 28 + b / 4;  v : a_lam (a_e1 b j) (a_e2 b j) = 28 + b / 4
    --> this✝ : a_om (a_e1 b j) < 15;  this : a_om (a_e2 b j) < 15
    simp only [act_eq, a_ac1, if_neg n, e]; /-> ⊢ a_lam (a_e1 b i) (a_e2 b i) ≠ a_lam (if g % 2 = 0 then a_cj (a_e1 b j) else a_cj (a_e2 b j)) (if g % 2 = 0 then a_cj (a_e2 b j) else a_cj (a_e1 b j)) -/ split_ifs <;> simp only [a_lam, h.1 (a_e1 b j) (e j).1.2, h.1 (a_e2 b j) (e j).2.2] at u v ⊢ <;> omega
  have eR {i j} (hi : i<a_bn0 b) (hj : j<a_bn0 b) : a_Rh (a_bo0 b+i) j = (GG h).hat t (RM (e i)) (e j) := by
    rw [← red RM (fun _ _ n => if_neg n) hi hj]
    --> ⊢ a_Rh (a_bo0 b + i) j = (GG h).hat (b % 4) (RM (e i)) (e j)
    simp only [a_Rh, k i hi, if_pos hj, Nat.add_sub_cancel_left, K4.hat, fun y => RM_symm h (e i) y]; simp only [RM, act_eq, ← ce]; /-> ⊢ a_Rf b i j = ∑ x ∈ range 4, c_chi (b % 4) x * a_Re (a_ac1 x ↑(e j).1 ↑(e j).2) (a_ac1 x ↑(e j).2 ↑(e j).1) ↑(e i).1 ↑(e i).2 -/ rfl
  have eU {i j} (hi : i<a_bn0 b) (hj : j<a_bn0 b) : a_Uh (a_bo0 b+i) j = a_w b j/4 * (GG h).hat t (UM (e j)) (e i) := by
    rw [← red UM (fun _ _ n => if_neg n) hj hi]
    --> ⊢ a_Uh (a_bo0 b + i) j = ↑(a_w b j) / 4 * (GG h).hat (b % 4) (UM (e j)) (e i)
    simp only [a_Uh, k i hi, if_pos hj, Nat.add_sub_cancel_left, K4.hat, UM, act_eq, ← ce]; /-> ⊢ ↑(a_w b j) / 4 * a_Uf b j i = ↑(a_w b j) / 4 * ∑ x ∈ range 4, c_chi (b % 4) x * a_UA (↑(e j).1) (↑(e j).2) (a_ac1 x ↑(e i).1 ↑(e i).2) (a_ac1 x ↑(e i).2 ↑(e i).1) -/ rfl
  have eRU {i j} (hi : i<a_bn0 b) (hj : j<a_bn0 b) : a_RU (a_bo0 b+i) j = a_w b j/4 * (GG h).hat t ((RM*UM) (e i)) (e j) := by
    simp only [a_RU, k i hi, if_pos hj, C.mul ht iR iU (C.1 i hi)]; congr 1
    --> ⊢ ∑ x ∈ range (a_bn0 b), a_Rh (a_bo0 b + i) x * a_Uh (a_bo0 b + j) x = ∑ i_1 ∈ range (a_bn0 b), ↑(a_w b i_1) / 4 * (GG h).hat t (RM (e i)) (e i_1) * (GG h).hat t (UM (e i_1)) (e j)
    refine sum_congr rfl fun l hl => ?_; rw [eR hi (mem_range.1 hl), eU hj (mem_range.1 hl)]; /-> l : ℕ;  hl : l ∈ range (a_bn0 b)  ⊢ (GG h).hat t (RM (e i)) (e l) * (↑(a_w b l) / 4 * (GG h).hat t (UM (e l)) (e j)) = ↑(a_w b l) / 4 * (GG h).hat t (RM (e i)) (e l) * (GG h).hat t (UM (e l)) (e j) -/ ring
  have eN (i) (hi : i<a_bn0 b) (j) (hj : j<a_bn0 b) : a_Nf b i j = a_w b i * (a_w b j/4 * (GG h).hat t ((RM-RM*UM*RM) (e i)) (e j) - if i = j then 0.000000000000001 else 0) := by
    simp only [a_Nf]
    --> ⊢ ↑(a_w b i) * (↑(a_w b j) / 4 * (a_Rh (a_bo0 b + i) j - ∑ k ∈ range (a_bn0 b), a_RU (a_bo0 b + i) k * a_Rh (a_bo0 b + j) k) - if i = j then 1e-15 else 0) = …
    rw [sum_congr rfl fun l hl => by rw [eRU hi (mem_range.1 hl), eR hj (mem_range.1 hl), sy iR (RM_symm h)], ← C.mul ht (iR.mul iU) iR (C.1 i hi), eR hi hj]
    --> ⊢ ↑(a_w b i) * (↑(a_w b j) / 4 * ((GG h).hat t (RM (e i)) (e j) - (GG h).hat t ((RM * UM * RM) (e i)) (e j)) - if i = j then 1e-15 else 0) = …
    simp only [K4.hat, Matrix.sub_apply, mul_sub (chi _ _), sum_sub_distrib]
  refine ⟨_, e, _, C, psd_congr (psd_mul (t := 1/2) (by norm_num) (psd_add (h3 b b1.1) (psd_transpose (h3 b b1.1)))) fun i hi j hj => ?_⟩
  --> i : ℕ;  hi : i < a_bn0 b;  j : ℕ;  hj : j < a_bn0 b
  --> ⊢ 1 / 2 * ((if j < i then 2 * a_Nf b i j else if i = j then a_Nf b i j else 0) + if i < j then 2 * a_Nf b j i else if j = i then a_Nf b j i else 0) = ↑(a_w b i) * (↑(a_w b j) / 4 * … - if i = j then 1e-15 else 0)
  rw [eN i hi j hj, eN j hj i hi, sy iN sN t (e j)]
  split_ifs <;> first | omega | (subst_vars; ring1)
lemma oneb (hO : One4.Facts) (H : Cert4.Facts) {f} (hf : Trial f) : ∑ p : O, ∑ q : O, a_hs p q * ((∫ y, cas (φ p y) * f y) * ∫ y, cas (φ q y) * f y) + ∑ k, ∑ n, 1/2 * (∫ y, uu k n y * f y)^2 ≤ ∑ c : Fin 1, a_al c * Df (0.82^2/2) 4 (ax (c_cen c)) f := by
  refine le_trans ?_ (one_body hO hf)
  --> ⊢ … ≤ ∑ u, ∑ j ∈ range (a_nJ (c_am ↑u)), a_si (c_am ↑u) j * (∫ (x : Space), cB (a_xx (c_am ↑u) j) (↑u) x * f x) ^ 2
  have k := sum_le_sum (s := univ) fun (u : Fin 15) _ => quad_le (H.2.1 u u.2) fun i => ∫ y, fB u i y * f y
  have e (c u) : ∑ i ∈ range (a_nb (c_am u)), c i * ∫ y, fB u i y * f y = ∫ y, cB c u y * f y := (lsum hf.weight (fB_trial u) _ _).symm
  simp only [a_hT, mul_sum, mul_left_comm (a_TB _ _ _)] at k
  simp only [quad_add, quad_sum, quad_mul, quad_outer, e, ← sq, sum_add_distrib] at k
  --> k : ∑ x, ∑ x_1 ∈ range a_M, ∑ x_2 ∈ range a_M, a_hs x_1 x_2 * ((∫ (y : Space), cB (a_TB (↑x) x_1) (↑x) y * f y) * ∫ (y : Space), cB (a_TB (↑x) x_2) (↑x) y * f y) + ∑ x, ∑ x_1 ∈ range 3, ∑ x_2 ∈ range 2, ∑ x_3 ∈ range 110, 1 / 2 * (∫ (y : Space), cB (a_Us x_1 x_2 (c_am ↑x) x_3) (↑x) y * f y) ^ 2 ≤ ∑ x, ∑ x_1 ∈ range (a_nJ (c_am ↑x)), a_si (c_am ↑x) x_1 * (∫ (y : Space), cB (a_xx (c_am ↑x) x_1) (↑x) y * f y) ^ 2
  refine le_trans (le_of_eq (congrArg₂ _ ?_ ?_)) k
  --> ⊢ … = ∑ x, ∑ x_1 ∈ range a_M, ∑ x_2 ∈ range a_M, a_hs x_1 x_2 * ((∫ (y : Space), cB (a_TB (↑x) x_1) (↑x) y * f y) * ∫ (y : Space), cB (a_TB (↑x) x_2) (↑x) y * f y)
  · have t (u) (p : O) (y) : cB (a_TB u p) u y = if a_om p = u then cas (φ p y) else 0 := by
      simp only [cB, a_TB]; split_ifs with e
      --> e : a_om ↑p = u
      --> ⊢ ∑ x ∈ range (a_nb (c_am u)), (∑ l ∈ range (a_on ↑p), if a_lo ↑p + l = x then a_T (↑p) l else 0) * fB u x y = cas (φ (↑p) y)
      · subst e; /-> e : ∀ (c : ℕ → ℝ) (u : ℕ), ∑ i ∈ range (a_nb (c_am u)), c i * ∫ (y : Space), fB u i y * f y = ∫ (y : Space), cB c u y * f y  ⊢ ∑ x ∈ range (a_nb (c_am (a_om ↑p))), … * fB (a_om ↑p) x y = cas (φ (↑p) y) -/ rw [scat fun i hi => (h.2.1 p p.2 i hi).2.2, φ_cas]
      --> e : ¬a_om ↑p = u  ⊢ ∑ x ∈ range (a_nb (c_am u)), 0 * fB u x y = 0
      simp
    simp only [sum_range, t]; symm; rw [← sum_comm_cycle]; congr! 2 with p _ q
    --> p : Fin a_M;  a✝¹ : p ∈ univ;  q : Fin a_M;  a✝ : q ∈ univ
    --> ⊢ ∑ z, a_hs ↑p ↑q * ((∫ (y : Space), (if a_om ↑p = ↑z then cas (φ (↑p) y) else 0) * f y) * ∫ (y : Space), (if a_om ↑q = ↑z then cas (φ (↑q) y) else 0) * f y) = …
    rcases H.1 p p.2 q q.2 with e | e
    --> e : a_om ↑p = a_om ↑q
    · rw [Fintype.sum_eq_single ⟨_, om_lt q⟩ fun u n => by simp [show a_om q ≠ u from fun e => n (Fin.ext e.symm)]]; /-> ⊢ a_hs ↑p ↑q * ((∫ (y : Space), (if a_om ↑p = ↑⟨a_om ↑q, ⋯⟩ then cas (φ (↑p) y) else 0) * f y) * ∫ (y : Space), (if a_om ↑q = ↑⟨a_om ↑q, ⋯⟩ then cas (φ (↑q) y) else 0) * f y) = … -/ simp [e]
    --> e : a_hs ↑p ↑q = 0
    simp [e]
  --> ⊢ … = ∑ x, ∑ x_1 ∈ range 3, ∑ x_2 ∈ range 2, ∑ x_3 ∈ range 110, 1 / 2 * (∫ (y : Space), cB (a_Us x_1 x_2 (c_am ↑x) x_3) (↑x) y * f y) ^ 2
  · simp only [sum_range, Fintype.sum_prod_type, uu]; /-> ⊢ ∑ x, ∑ x_1, ∑ x_2, ∑ x_3, 1 / 2 * (∫ (y : Space), cB (a_Us (↑x) (↑x_1) (c_am ↑x_2) ↑x_3) (↑x_2) y * f y) ^ 2 = ∑ x, ∑ i, ∑ i_1, ∑ i_2, 1 / 2 * (∫ (y : Space), cB (a_Us (↑i) (↑i_1) (c_am ↑x) ↑i_2) (↑x) y * f y) ^ 2 -/ exact sum_comm_cycle
theorem low (hC : Cm.Facts) (hO : One4.Facts) (hI : Itg4.Facts) (H : Cert4.Facts) (nuc) (hn : ∀ y, vn nuc y = ∑ c : Fin 1, -(4 * a_al c) * (1/‖y-ax (c_cen c)‖)) :
    a_low + nuclearRepulsion nuc - 0.0005*(4*(4-1)) ≤ (molecule 4 2 nuc).groundEnergy := by
  have W : Weight (vn nuc) := by rw [funext hn]; /-> ⊢ Weight fun x => ∑ c, -(4 * a_al ↑c) * (1 / ‖x - ax (c_cen ↑c)‖) -/ fun_prop
  refine le_trans (le_of_eq ?_) (lower (by omega) nuc W φ φ_CT (cj h) (cj2 h) (fun p => φ_c h p.2) (by simpa [φ_ov, c_dl, SpinOrbitals.δ] using h.2.2.1) uu vv' (fun _ _ => (cB_trial ..).rapid) (fun _ _ => (cB_trial ..).rapid) (v_norm h) (-(0.82^2/2)) _ _ _ sos (fun f hf => ?_) fun f hf => ?_)
  --> ⊢ … = ↑4 * -(0.82 ^ 2 / 2) - a_c0 + nuclearRepulsion nuc - ∑ i, ∑ j < i, 1e-3
  · norm_num [a_low, Fin.sum_univ_succ]
  --> f : Space → ℝ;  hf : Test f
  --> ⊢ (-(0.82 ^ 2 / 2) * ∫ (y : Space), f y ^ 2) + ∑ p, ∑ q, tg (cj h) (fun p q => a_h ↑p ↑q) p q * ((∫ (y : Space), cas (φ (↑p) y) * f y) * ∫ (y : Space), cas (φ (↑q) y) * f y) + ∑ k, ∑ n, 1 / 2 * (∫ (y : Space), uu k n y * f y) ^ 2 ≤ form₁ (vn nuc) f f
  · have ht := hf.trial
    --> ht : Trial f
    rw [add_assoc]; refine (add_le_add le_rfl (oneb h hO H ht)).trans_eq ?_
    --> ⊢ … + ∑ c, a_al ↑c * Df (0.82 ^ 2 / 2) 4 (ax (c_cen ↑c)) f = form₁ (vn nuc) f f
    simp only [Df]; rw [form₁_self W ht, form₁_self (by fun_prop) ht]
    --> ⊢ … + ∑ c, a_al ↑c * (((∫ (x : Space), gradSq f x) / 2 + ∫ (x : Space), 0.82 ^ 2 / 2 * f x ^ 2) - 4 * ∫ (x : Space), 1 / ‖x - ax (c_cen ↑c)‖ * f x ^ 2) = (∫ (x : Space), gradSq f x) / 2 + ∫ (x : Space), vn nuc x * f x ^ 2
    simp only [hn, sum_mul, mul_assoc]; rw [integral_finsetSum _ (by fun_prop)]; simp only [integral_const_mul]
    --> ⊢ … + ∑ x, a_al ↑x * (((∫ (x : Space), gradSq f x) / 2 + 0.82 ^ 2 / 2 * ∫ (y : Space), f y ^ 2) - 4 * ∫ (x_1 : Space), 1 / ‖x_1 - ax (c_cen ↑x)‖ * f x_1 ^ 2) = (∫ (x : Space), gradSq f x) / 2 + ∑ x, -(4 * a_al ↑x) * ∫ (a : Space), 1 / ‖a - ax (c_cen ↑x)‖ * f a ^ 2
    simp [Fin.sum_univ_three, a_al]; /-> ⊢ -(0.82 ^ 2 / 2 * ∫ (y : Space), f y ^ 2) + (… - 4 * ∫ (x : Space), ‖x - ax (c_cen 0)‖⁻¹ * f x ^ 2) = (∫ (x : Space), gradSq f x) / 2 + -(4 * ∫ (a : Space), ‖a - ax (c_cen 0)‖⁻¹ * f a ^ 2) -/ ring
  --> f : Config 2 → ℝ;  hf : Test f
  --> ⊢ ∑ a, ∑ b, (a_UU ↑a.1 ↑a.2 ↑b.1 ↑b.2 + a_UU ↑a.2 ↑a.1 ↑b.2 ↑b.1 + a_UU ↑(cj h a.1) ↑(cj h a.2) ↑(cj h b.1) ↑(cj h b.2) + a_UU ↑(cj h a.2) ↑(cj h a.1) ↑(cj h b.2) ↑(cj h b.1)) / 2 * ((∫ (y : Config 2), gm (φ ↑a.1) (φ ↑a.2) y * f y) * ∫ (y : Config 2), gm (φ ↑b.1) (φ ↑b.2) y * f y) ≤ (∫ (y : Config 2), ww y * f y ^ 2) + ∑ k, 1 / 2 * (∫ (y : Config 2), tgem (uu k) (vv' k) y * f y) ^ 2
  · obtain ⟨c, k⟩ := K4.inv_ge (by norm_num) (RM_symm h) (Npos h H) fun i => ∫ y, gp i.1 i.2 y * f y
    --> c : O × O → ℝ
    --> k : ∑ i, ∑ j, UM i j * ((∫ (y : Config 2), gp (↑i.1) (↑i.2) y * f y) * ∫ (y : Config 2), gp (↑j.1) (↑j.2) y * f y) ≤ (2 * ∑ i, c i * ∫ (y : Config 2), gp (↑i.1) (↑i.2) y * f y) - ∑ i, ∑ j, c i * RM i j * c j
    simp only [UM_eq h] at k
    --> k : ∑ x, ∑ x_1, (a_UU ↑x.1 ↑x.2 ↑x_1.1 ↑x_1.2 + a_UU ↑x.2 ↑x.1 ↑x_1.2 ↑x_1.1 + a_UU ↑(cj h x.1) ↑(cj h x.2) ↑(cj h x_1.1) ↑(cj h x_1.2) + a_UU ↑(cj h x.2) ↑(cj h x.1) ↑(cj h x_1.2) ↑(cj h x_1.1)) / 2 * ((∫ (y : Config 2), gp (↑x.1) (↑x.2) y * f y) * ∫ (y : Config 2), gp (↑x_1.1) (↑x_1.2) y * f y) ≤ …
    refine (k.trans (Re_baz h hC hI hf.trial.rapid c)).trans_eq (congrArg _ ?_)
    --> ⊢ ∑ P ∈ range 2, ∑ a ∈ range 3, (∫ (y : Config 2), gg P a y * f y) ^ 2 = …
    have e (k y) : tgem (uu k) (vv' k) y = gg 0 k.1 y + (-1)^k.2.1 * gg 1 k.1 y := by
      simp only [gg_real, mul_sum, ← sum_add_distrib]; rw [tgem, Fintype.sum_prod_type, sum_range]; refine sum_congr rfl fun u _ => ?_
      --> u : Fin 15;  x✝ : u ∈ univ
      --> ⊢ ∑ y_1, (uu k (u, y_1) (y 0) * vv' k (u, y_1) (y 1) + vv' k (u, y_1) (y 0) * uu k (u, y_1) (y 1)) = ∑ x ∈ range (a_nb (c_am ↑u)), ∑ x_1 ∈ range (a_nb (c_am ↑u)), (Gm 0 (↑k.1) (c_am ↑u) x x_1 * (fB (↑u) x (y 0) * fB (↑u) x_1 (y 1)) + (-1) ^ ↑k.2 * (Gm 1 (↑k.1) (c_am ↑u) x x_1 * (fB (↑u) x (y 0) * fB (↑u) x_1 (y 1))))
      simp only [uu, vv', cB, sum_mul_sum, ← sum_add_distrib]; rw [← sum_comm_cycle]; refine sum_congr rfl fun i _ => sum_congr rfl fun j _ => ?_
      --> i : ℕ;  x✝¹ : i ∈ range (a_nb (c_am ↑u));  j : ℕ;  x✝ : j ∈ range (a_nb (c_am ↑u))
      --> ⊢ ∑ z, (a_Us (↑k.1) (↑k.2) (c_am ↑u) (↑z) i * fB (↑u) i (y 0) * (a_Vs (↑k.1) (↑k.2) (c_am ↑u) (↑z) j * fB (↑u) j (y 1)) + a_Vs (↑k.1) (↑k.2) (c_am ↑u) (↑z) i * fB (↑u) i (y 0) * (a_Us (↑k.1) (↑k.2) (c_am ↑u) (↑z) j * fB (↑u) j (y 1))) = Gm 0 (↑k.1) (c_am ↑u) i j * (fB (↑u) i (y 0) * fB (↑u) j (y 1)) + (-1) ^ ↑k.2 * (Gm 1 (↑k.1) (c_am ↑u) i j * (fB (↑u) i (y 0) * fB (↑u) j (y 1)))
      trans a_sg k.2 (c_am u) i * a_sg k.2 (c_am u) j * (fB u i (y 0) * fB u j (y 1)) * a_GG k.1 (c_am u) i j
      --> ⊢ … = a_sg (↑k.2) (c_am ↑u) i * a_sg (↑k.2) (c_am ↑u) j * (fB (↑u) i (y 0) * fB (↑u) j (y 1)) * a_GG (↑k.1) (c_am ↑u) i j
      · rw [a_GG, sum_range, mul_sum]; refine sum_congr rfl fun n _ => ?_; simp only [a_Us, a_Vs]; /-> n : Fin 110;  x✝ : n ∈ univ  ⊢ (long) -/ ring
      --> ⊢ a_sg (↑k.2) (c_am ↑u) i * a_sg (↑k.2) (c_am ↑u) j * (fB (↑u) i (y 0) * fB (↑u) j (y 1)) * a_GG (↑k.1) (c_am ↑u) i j = …
      rw [a_sg, a_sg, ← pow_add, ← mul_add, pow_mul', neg_one_pow_eq_pow_mod_two (_+_)]
      --> ⊢ ((-1) ^ ((a_pP (c_am ↑u) i + a_pP (c_am ↑u) j) % 2)) ^ ↑k.2 * (fB (↑u) i (y 0) * fB (↑u) j (y 1)) * a_GG (↑k.1) (c_am ↑u) i j = …
      rcases Nat.mod_two_eq_zero_or_one (a_pP (c_am u) i+a_pP (c_am u) j) with e | e <;> simp [Gm, e] <;> ring
    have i (P a) : Integrable fun y => gg P a y * f y := ((gg_r P a).mul_slow hf.trial.slow).integrable
    simp only [e, add_mul, mul_assoc, integral_add (i _ _) ((i _ _).const_mul _), integral_const_mul]
    --> ⊢ … = ∑ x, 1 / 2 * ((∫ (a : Config 2), gg 0 (↑x.1) a * f a) + (-1) ^ ↑x.2 * ∫ (a : Config 2), gg 1 (↑x.1) a * f a) ^ 2
    simp [Fintype.sum_prod_type, Fin.sum_univ_three, sum_range_succ]; ring
end
end BH.S4
end
end

-- Module Base6
def Base6.Facts : Prop :=
  (∀ «p» : ℕ, «p» < (Numerics.«b_M») → (((Numerics.«b_cj» «p») < (Numerics.«b_M»)) ∧ (((Numerics.«b_cj» (Numerics.«b_cj» «p»)) = «p») ∧ (((Numerics.«b_om» (Numerics.«b_cj» «p»)) = ((14 : ℕ) - (Numerics.«b_om» «p»))) ∧ (((Numerics.«b_oP» (Numerics.«b_cj» «p»)) = … (the rest restates the numerics in Lean)
section
noncomputable section
namespace BH.S6
open QM Real Finset Numerics QM.Gaussian QM.HermiteGaussian ComplexConjugate
lemma ex_pos (e) : 0 < b_ex e := lt_max_of_lt_right (by norm_num)
lemma sa_pos (s) : 0 < b_sa s := ex_pos _
lemma EP_eq (s r i j t) : b_EP s r i j t = qm_product (b_sa s) (b_sz s) i (b_sa r) (b_sz r) j t := by
  refine congrArg₂ (·*·) rfl ?_
  --> ⊢ b_E s r i j t = qm_expansion i j t (1 / (2 * (b_sa s + b_sa r))) (b_sa r * (b_sz r - b_sz s) / (b_sa s + b_sa r)) (b_sa s * (b_sz s - b_sz r) / (b_sa s + b_sa r))
  induction h : i+j using Nat.strong_induction_on generalizing i j t with | _ n ih =>
  --> n : ℕ
  --> ih : ∀ m < n, ∀ (i j t : ℕ), i + j = m → b_E s r i j t = qm_expansion i j t (1 / (2 * (b_sa s + b_sa r))) (b_sa r * (b_sz r - b_sz s) / (b_sa s + b_sa r)) (b_sa s * (b_sz s - b_sz r) / (b_sa s + b_sa r))
  --> h : i + j = n
  rw [b_E, qm_expansion]
  refine if_ctx_congr Iff.rfl (fun _ => rfl) fun _ => if_ctx_congr Iff.rfl (fun _ => ?_) fun _ => if_ctx_congr Iff.rfl (fun _ => ?_) fun _ => rfl
  --> x✝¹ : ¬i + j < t;  x✝ : i > 0  ⊢ (long)
  · simp only [fun t => ih _ (by omega) (i-1) j t rfl, b_sp]
  --> x✝² : ¬i + j < t;  x✝¹ : ¬i > 0;  x✝ : j > 0  ⊢ (long)
  · simp only [fun t => ih _ (by omega) i (j-1) t rfl, b_sp]
def F (u s j k : ℕ) := fr (b_sa s) (b_sz s) (u-7+j) (7-u+j) k
@[fun_prop] lemma F_trial (u s j k) : Trial (F u s j k) := fr_trial (sa_pos _) ..
lemma pv_eq (u v j i s r) : pv (b_sa s+b_sa r) (7-u+j+(v-7+i)) (u-7+j+(7-v+i)) = if u = v then b_pv s r (c_am u+j+i) else 0 := by
  split_ifs with h
  --> h : u = v
  --> ⊢ pv (b_sa s + b_sa r) (7 - u + j + (v - 7 + i)) (u - 7 + j + (7 - v + i)) = b_pv s r (c_am u + j + i)
  · rw [b_pv, c_pv_eq, c_am, b_sp]; /-> ⊢ … = pv (b_sa s + b_sa r) (u - 7 + (7 - u) + j + i) (u - 7 + (7 - u) + j + i) -/ congr 1 <;> omega
  --> h : ¬u = v  ⊢ pv (b_sa s + b_sa r) (7 - u + j + (v - 7 + i)) (u - 7 + j + (7 - v + i)) = 0
  exact if_neg (by omega)
lemma F_ov (u v s j k r i l) : ∫ x, 1 * (F u s j k x * F v r i l x) = if u = v then b_Ov (c_am u+j+i) s k r l else 0 := by
  simp only [one_mul, F, fr_ov (sa_pos _) (sa_pos _), pv_eq, ite_mul, zero_mul, b_Ov, EP_eq]; /-> ⊢ (if u = v then b_pv s r (c_am u + j + i) * qm_overlap (b_sa s) (b_sz s) k (b_sa r) (b_sz r) l else 0) = if u = v then b_pv s r (c_am u + j + i) * (qm_product (b_sa s) (b_sz s) k (b_sa r) (b_sz r) l 0 * √(π / b_sp s r)) else 0 -/ rfl
lemma sa_ts (t h) : b_sa (b_ts t h) = b_ex (b_te t) := by unfold b_sa b_ts; congr 1; /-> ⊢ (2 * b_te t + h % 2) / 2 = b_te t -/ omega
def Zf (t : ℕ) (z : ℝ) := ∑ h ∈ range (b_nz t), b_zc t h * line (b_sa (b_ts t h)) (b_sz (b_ts t h)) (b_tk t) z
lemma Zf_neg (t z) : Zf t (-z) = (-1)^b_tp t * Zf t z := by
  have l (a A k) : line a A k (-z) = (-1)^k * line a (-A) k z := by
    rw [line, line, show -z-A = -(z- -A) by ring, neg_sq, neg_pow, mul_assoc]
  have e (h) : b_ts t h/2 = b_te t ∧ b_ts t h%2 = h%2 := by unfold b_ts; /-> ⊢ (2 * b_te t + h % 2) / 2 = b_te t ∧ (2 * b_te t + h % 2) % 2 = h % 2 -/ omega
  rw [b_tp, ← neg_one_pow_eq_pow_mod_two]
  --> ⊢ Zf t (-z) = ((-1) ^ if b_hf (b_te t) = 0 then b_tk t else t) * Zf t z
  by_cases h : b_hf (b_te t) = 0 <;> simp [Zf, b_nz, b_zc, h, l, sa_ts, b_sz, e, sum_range_succ, pow_add]
  --> h : ¬b_hf (b_te t) = 0
  --> ⊢ 2⁻¹ * ((-1) ^ b_tk t * line (b_ex (b_te t)) (-2.507) (b_tk t) z) + (-1) ^ b_tk t * (-1) ^ t / 2 * ((-1) ^ b_tk t * line (b_ex (b_te t)) 2.507 (b_tk t) z) = (-1) ^ t * (2⁻¹ * line (b_ex (b_te t)) 2.507 (b_tk t) z + (-1) ^ b_tk t * (-1) ^ t / 2 * line (b_ex (b_te t)) (-2.507) (b_tk t) z)
  rcases neg_one_pow_eq_or ℝ t with a | a <;> rcases neg_one_pow_eq_or ℝ (b_tk t) with b | b <;> rw [a, b] <;> ring
def pB (u i : ℕ) : Orb := cy (b_ex (b_te (b_pt (c_am u) i))) (u-7+b_pj (c_am u) i) (7-u+b_pj (c_am u) i) (Zf (b_pt (c_am u) i))
lemma cy_Zf (t a b) : cy (b_ex (b_te t)) a b (Zf t) = fun x => ∑ h ∈ range (b_nz t), b_zc t h * cy (b_sa (b_ts t h)) a b (line (b_sa (b_ts t h)) (b_sz (b_ts t h)) (b_tk t)) x := by
  ext x; simp only [cy, Zf, sa_ts]; push_cast; rw [mul_sum]; congr! 1; /-> x : Space;  a✝ : x✝ ∈ range (b_nz t)  ⊢ pl (b_ex (b_te t)) a b (ze x) * (↑(b_zc t x✝) * ↑(line (b_ex (b_te t)) (b_sz (b_ts t x✝)) (b_tk t) (x.ofLp 2))) = ↑(b_zc t x✝) * (pl (b_ex (b_te t)) a b (ze x) * ↑(line (b_ex (b_te t)) (b_sz (b_ts t x✝)) (b_tk t) (x.ofLp 2))) -/ ring
lemma pB_CT (u i) : CT (pB u i) := by rw [pB, cy_Zf]; exact CT.sum _ _ fun _ => line_CT (sa_pos _) _ _ _ _
lemma am_c {u} (h : u<15) : c_am (14-u) = c_am u := by unfold c_am; omega
lemma pB_c {u} (h : u<15) (i x) : pB (14-u) i x = conj (pB u i x) := by
  simp only [pB, cy_conj, am_c h]; congr 2 <;> omega
lemma pB_m {u} (h : u<15) (i x) : pB u i (mir x) = pB (14-u) i x := by rw [pB_c h, pB, cy_conj, cy_mir]
def fB (u i : ℕ) (x : Space) := cas (pB u i x)
@[fun_prop] lemma fB_trial (u i) : Trial (fB u i) := (pB_CT u i).cas
lemma fB_eq (u i x) : fB u i x = ∑ h ∈ range (b_nz (b_pt (c_am u) i)), b_zc (b_pt (c_am u) i) h * F u (b_ts (b_pt (c_am u) i) h) (b_pj (c_am u) i) (b_tk (b_pt (c_am u) i)) x := by
  simp only [fB, pB, cy_Zf, cas_sum, cas_smul]; /-> ⊢ ∑ x_1 ∈ range (b_nz (b_pt (c_am u) i)), b_zc (b_pt (c_am u) i) x_1 * cas (cy (b_sa (b_ts (b_pt (c_am u) i) x_1)) (u - 7 + b_pj (c_am u) i) (7 - u + b_pj (c_am u) i) (line (b_sa (b_ts (b_pt (c_am u) i) x_1)) (b_sz (b_ts (b_pt (c_am u) i) x_1)) (b_tk (b_pt (c_am u) i))) x) = … -/ rfl
lemma fB_ov (u v i j) : ∫ x, 1 * (fB u i x * fB v j x) = if u = v then b_SB (c_am u) i j else 0 := …  -- left out, as it's much like another proof
def φ (p : ℕ) : Orb := fun x => ∑ i ∈ range (b_on p), b_T p i * pB (b_om p) (b_lo p+i) x
lemma φ_CT (p) : CT (φ p) := CT.sum _ _ fun _ => pB_CT _ _
lemma φ_cas (p x) : cas (φ p x) = ∑ i ∈ range (b_on p), b_T p i * fB (b_om p) (b_lo p+i) x := by simp only [φ, cas_sum, cas_smul, fB]
lemma om_lt (p) : b_om p < 15 := Nat.mod_lt _ (by omega)
lemma φ_c (h : Base6.Facts) {p} (hp : p<b_M) (x) : φ (b_cj p) x = conj (φ p x) := by
  simp only [φ, h.1 p hp, map_sum, map_mul, Complex.conj_ofReal, pB_c (om_lt p)]
  --> ⊢ ∑ x_1 ∈ range (b_on p), ↑(b_T (b_cj p) x_1) * (starRingEnd ℂ) (pB (b_om p) (b_lo p + x_1) x) = ∑ x_1 ∈ range (b_on p), ↑(b_T p x_1) * (starRingEnd ℂ) (pB (b_om p) (b_lo p + x_1) x)
  exact sum_congr rfl fun i hi => by rw [(h.2.1 p hp i (mem_range.1 hi)).1]
lemma φ_m (h : Base6.Facts) {p} (hp : p<b_M) (x) : φ p (mir x) = φ (b_cj p) x := by
  rw [φ_c h hp]; simp only [φ, map_sum, map_mul, Complex.conj_ofReal, pB_m (om_lt p), pB_c (om_lt p)]
lemma φ_ov (p q) : ∫ x, cas (φ p x) * cas (φ q x) = b_So p q := by
  trans ∫ x, 1 * (cas (φ p x) * cas (φ q x)); simp
  --> ⊢ ∫ (x : Space), 1 * (cas (φ p x) * cas (φ q x)) = b_So p q
  simp only [φ_cas]; rw [wsum (by fun_prop) (fun _ => fB_trial ..) (fun _ => fB_trial ..)]; simp only [fB_ov, b_So]
  --> ⊢ (∑ x ∈ range (b_on p), b_T p x * ∑ x_1 ∈ range (b_on q), b_T q x_1 * if b_om p = b_om q then b_SB (c_am (b_om p)) (b_lo p + x) (b_lo q + x_1) else 0) = if b_om p = b_om q then ∑ i ∈ range (b_on p), b_T p i * ∑ j ∈ range (b_on q), b_T q j * b_SB (c_am (b_om p)) (b_lo p + i) (b_lo q + j) else 0
  split_ifs <;> simp
def cB (c : ℕ → ℝ) (u : ℕ) (x : Space) := ∑ i ∈ range (b_nb (c_am u)), c i * fB u i x
@[fun_prop] lemma cB_trial (c u) : Trial (cB c u) := by unfold cB; fun_prop
def uu (k : Fin 3 × Fin 2) (n : Fin 15 × Fin 110) := cB (b_Us k.1 k.2 (c_am n.1) n.2) n.1
def vv' (k : Fin 3 × Fin 2) (n : Fin 15 × Fin 110) := cB (b_Vs k.1 k.2 (c_am n.1) n.2) n.1
lemma v_norm (h : Base6.Facts) (k) : ∑ n, ∫ y, vv' k n y * vv' k n y ≤ 1/2 := …  -- left out, as it's much like another proof
end BH.S6
end
end

-- Module One6
def One6.Facts : Prop :=
  (∀ «m» : ℕ, «m» < (8 : ℕ) → (∀ «i» : ℕ, «i» < (Numerics.«b_nu» «m») → (∀ «e» : ℕ, «e» < (5 : ℕ) → (((Numerics.«b_ai» «m» «i» «e») < (Numerics.«b_ne» «m»)) ∧ (((Numerics.«b_es» «m» (Numerics.«b_ai» «m» «i» «e»)) = (Numerics.«b_es» «m» «i»)) ∧ (((Numerics.«b_ej» «m» … (the rest restates the numerics in Lean)
section
noncomputable section
namespace BH.S6
open QM Real Finset Numerics QM.Gaussian QM.HermiteGaussian ComplexConjugate
lemma F_co (c u v s j k r i l) : ∫ x, 1/‖x-ax (c_cen c)‖ * (F u s j k x * F v r i l x) = if u = v then b_Co c (c_am u+j+i) s k r l else 0 := …  -- left out, as it's much like another proof
lemma F_ro (c u v s j k r i l) : ∫ x, ‖x-ax (c_cen c)‖ * (F u s j k x * F v r i l x) = if u = v then b_Ro c (c_am u+j+i) s k r l else 0 := by
  let G (j k x) := 1/‖x-ax (c_cen c)‖ * (F u s j k x * F v r i l x)
  have e (x) : ‖x-ax (c_cen c)‖ * (F u s j k x * F v r i l x) = G (j+1) k x + G j (k+2) x + 2*(b_sz s-c_cen c) * G j (k+1) x + (b_sz s-c_cen c)^2 * G j k x := by
    trans 1/‖x-ax (c_cen c)‖ * (‖x-ax (c_cen c)‖^2 * F u s j k x * F v r i l x)
    --> ⊢ … = 1 / ‖x - ax (c_cen c)‖ * (‖x - ax (c_cen c)‖ ^ 2 * F u s j k x * F v r i l x)
    · field_simp
    --> ⊢ 1 / ‖x - ax (c_cen c)‖ * (‖x - ax (c_cen c)‖ ^ 2 * F u s j k x * F v r i l x) = …
    simp only [G, F, fr_r2, ← add_assoc]; ring
  simp only [e, G]
  --> ⊢ ∫ (x : Space), 1 / ‖x - ax (c_cen c)‖ * (F u s (j + 1) k x * F v r i l x) + 1 / ‖x - ax (c_cen c)‖ * (F u s j (k + 2) x * F v r i l x) + 2 * (b_sz s - c_cen c) * (1 / ‖x - ax (c_cen c)‖ * (F u s j (k + 1) x * F v r i l x)) + (b_sz s - c_cen c) ^ 2 * (1 / ‖x - ax (c_cen c)‖ * (F u s j k x * F v r i l x)) = …
  simp (disch := fun_prop) only [integral_add, integral_const_mul, F_co]
  --> ⊢ ((((if u = v then b_Co c (c_am u + (j + 1) + i) s k r l else 0) + if u = v then b_Co c (c_am u + j + i) s (k + 2) r l else 0) + 2 * (b_sz s - c_cen c) * if u = v then b_Co c (c_am u + j + i) s (k + 1) r l else 0) + (b_sz s - c_cen c) ^ 2 * if u = v then b_Co c (c_am u + j + i) s k r l else 0) = …
  split_ifs
  --> h✝ : u = v
  --> ⊢ … + … + 2 * (b_sz s - c_cen c) * … + (b_sz s - c_cen c) ^ 2 * b_Co c (c_am u + j + i) s k r l = b_Ro c (c_am u + j + i) s k r l
  · rw [b_Ro, show c_am u+(j+1)+i = c_am u+j+i+1 by omega]
  --> h✝ : ¬u = v  ⊢ 0 + 0 + 2 * (b_sz s - c_cen c) * 0 + (b_sz s - c_cen c) ^ 2 * 0 = 0
  simp
lemma F_A (u s j k) : IsA (0.92^2/2) (F u s j k) fun x => ∑ e ∈ range 5, b_ac (c_am u) s j k e * F u s (b_aj j e) (b_ak k e) x := fun f hf => by
  --> ⊢ form₁ (fun x => 0.92 ^ 2 / 2) (F u s j k) f = ∫ (x : Space), (fun x => ∑ e ∈ range 5, b_ac (c_am u) s j k e * F u s (b_aj j e) (b_ak k e) x) x * f x
  refine green₁ [] (by fun_prop) (F_trial ..) hf (Trial.weight (by fun_prop)) (fun x _ => (fr_lap _ _ _ _ _ x).2.contDiffAt) fun x _ => ?_
  --> x : Space;  x✝ : x ∉ []  ⊢ -lap (F u s j k) x / 2 + 0.92 ^ 2 / 2 * F u s j k x = …
  have : u-7 = 0 ∨ 7-u = 0 := by omega
  simp only [F, (fr_lap ..).1, c_am]
  generalize u-7 = a at *; generalize 7-u = b at *
  --> a b : ℕ;  this : a = 0 ∨ b = 0  ⊢ (long)
  rcases this with rfl | rfl <;> rcases j with _|j <;> rcases k with _|_|k <;> simp [sum_range_succ, b_ac, b_aj, b_ak, ← add_assoc] <;> ring
def eF (u i : ℕ) := F u (b_es (c_am u) i) (b_ej (c_am u) i) (b_ek (c_am u) i)
lemma eF_trial (u i) : Trial (eF u i) := F_trial ..
def cE (c : ℕ → ℝ) (u : ℕ) (x : Space) := ∑ i ∈ range (b_ne (c_am u)), c i * eF u i x
lemma cE_trial (c u) : Trial (cE c u) := by unfold cE eF; fun_prop
lemma am_lt (u : Fin 15) : c_am u < 8 := by unfold c_am; omega
theorem one_body (h : One6.Facts) {f} (hf : Trial f) : ∑ u : Fin 15, ∑ j ∈ range (b_nJ (c_am u)), b_si (c_am u) j * (∫ x, cB (b_xx (c_am u) j) u x * f x)^2 ≤ ∑ c : Fin 3, b_al c * Df (0.92^2/2) 6 (ax (c_cen c)) f := by
  obtain ⟨h1,h2,h3,h4,-⟩ := h
  --> h1 : ∀ m < 8, ∀ i < b_nu m, ∀ e < 5, b_ai m i e < b_ne m ∧ b_es m (b_ai m i e) = b_es m i ∧ b_ej m (b_ai m i e) = b_aj (b_ej m i) e ∧ b_ek m (b_ai m i e) = b_ak (b_ek m i) e
  --> h2 : ∀ m < 8, ∀ i < b_nb m, ∀ e < b_nz (b_pt m i), b_bi m i e < b_ne m ∧ b_es m (b_bi m i e) = b_ts (b_pt m i) e ∧ b_ej m (b_bi m i e) = b_pj m i ∧ b_ek m (b_bi m i e) = b_tk (b_pt m i)
  --> h3 : ∀ m < 8, psd (b_nJ m) fun j k => (if j = k then b_si m j else 0) - ∑ c ∈ range 3, b_al c * b_G c m j k
  --> h4 : (∑ u ∈ range 15, ∑ j ∈ range (b_nJ (c_am u)), if j < b_ng (c_am u) then 1 else 0) = 3 * (6 * (6 + 1) * (2 * 6 + 1) / 6)
  let J := (u : Fin 15) × Fin (b_nJ (c_am u))
  let v (w : ℕ → ℕ → ℕ → ℕ → ℝ) (c : Fin 3) (j : J) := cE (w c (c_am j.1) j.2) j.1
  refine le_trans (le_of_eq ?_) (leh (J := J) (C := Fin 3) (θ := b_th) (n := 6) (by norm_num) (by norm_num [b_th]) (by norm_num [b_th]) _ _ (fun c => by unfold b_al; positivity) (v b_cu) (v b_ca) (v b_ct) (fun j => cB (b_xx (c_am j.1) j.2) j.1)
    (fun _ _ => cE_trial ..) (fun _ _ => cE_trial ..) (fun _ _ => cE_trial ..) ?_ ?_ (fun j => j.2.1 < b_ng (c_am j.1)) ?_ ?_ hf)
  --> ⊢ … = ∑ j, (if ↑j.snd < b_ng (c_am ↑j.fst) then -1 else 1) * (∫ (x : Space), cB (b_xx (c_am ↑j.fst) ↑j.snd) (↑j.fst) x * f x) ^ 2
  · rw [Fintype.sum_sigma]; /-> ⊢ … = ∑ x, ∑ y, (if ↑⟨x, y⟩.snd < b_ng (c_am ↑⟨x, y⟩.fst) then -1 else 1) * (∫ (x_1 : Space), cB (b_xx (c_am ↑⟨x, y⟩.fst) ↑⟨x, y⟩.snd) (↑⟨x, y⟩.fst) x_1 * f x_1) ^ 2 -/ simp only [sum_range, b_si]
  --> ⊢ ∀ (c : Fin 3) (j : J), IsA (0.92 ^ 2 / 2) (v b_cu c j) (v b_ca c j)
  · rintro c ⟨u,j⟩
    --> c : Fin 3;  u : Fin 15;  j : Fin (b_nJ (c_am ↑u))
    --> ⊢ IsA (0.92 ^ 2 / 2) (v b_cu c ⟨u, j⟩) (v b_ca c ⟨u, j⟩)
    have := IsA.sum (e := 0.92^2/2) (eF_trial u) (fun i => cE_trial (fun l => b_Am (c_am u) l i) u) (range (b_ne (c_am u))) (b_cu c (c_am u) j) fun i _ n => by
      --> i : ℕ;  x✝ : i ∈ range (b_ne (c_am ↑u));  n : b_cu (↑c) (c_am ↑u) (↑j) i ≠ 0
      --> ⊢ IsA (0.92 ^ 2 / 2) (eF (↑u) i) (cE (fun l => b_Am (c_am ↑u) l i) ↑u)
      have k := h1 _ (am_lt u) i (by by_contra k; /-> k : ¬i < b_nu (c_am ↑u)  ⊢ False -/ exact n (if_neg k))
      --> k : ∀ e < 5, b_ai (c_am ↑u) i e < b_ne (c_am ↑u) ∧ b_es (c_am ↑u) (b_ai (c_am ↑u) i e) = b_es (c_am ↑u) i ∧ b_ej (c_am ↑u) (b_ai (c_am ↑u) i e) = b_aj (b_ej (c_am ↑u) i) e ∧ b_ek (c_am ↑u) (b_ai (c_am ↑u) i e) = b_ak (b_ek (c_am ↑u) i) e
      convert F_A u (b_es (c_am u) i) (b_ej (c_am u) i) (b_ek (c_am u) i) using 1
      --> ⊢ eF (↑u) i = F (↑u) (b_es (c_am ↑u) i) (b_ej (c_am ↑u) i) (b_ek (c_am ↑u) i)
      all_goals first | rfl | skip
      --> ⊢ cE (fun l => b_Am (c_am ↑u) l i) ↑u = fun x => ∑ e ∈ range 5, b_ac (c_am ↑u) (b_es (c_am ↑u) i) (b_ej (c_am ↑u) i) (b_ek (c_am ↑u) i) e * F (↑u) (b_es (c_am ↑u) i) (b_aj (b_ej (c_am ↑u) i) e) (b_ak (b_ek (c_am ↑u) i) e) x
      ext x; simp only [cE, b_Am]; rw [scat fun e he => (k e he).1]
      --> x : Space
      --> ⊢ ∑ a ∈ range 5, b_ac (c_am ↑u) (b_es (c_am ↑u) i) (b_ej (c_am ↑u) i) (b_ek (c_am ↑u) i) a * eF (↑u) (b_ai (c_am ↑u) i a) x = …
      exact sum_congr rfl fun e he => by simp only [eF, k e (mem_range.1 he)]
    --> this : IsA (0.92 ^ 2 / 2) (fun x => ∑ i ∈ range (b_ne (c_am ↑u)), b_cu (↑c) (c_am ↑u) (↑j) i * eF (↑u) i x) fun x => ∑ i ∈ range (b_ne (c_am ↑u)), b_cu (↑c) (c_am ↑u) (↑j) i * cE (fun l => b_Am (c_am ↑u) l i) (↑u) x
    refine (congrArg (IsA _ _) (funext fun x => ?_)).mp this
    --> x : Space
    --> ⊢ ∑ i ∈ range (b_ne (c_am ↑u)), b_cu (↑c) (c_am ↑u) (↑j) i * cE (fun l => b_Am (c_am ↑u) l i) (↑u) x = v b_ca c ⟨u, j⟩ x
    simp only [v, cE]; rw [← mvec]; /-> ⊢ ∑ i ∈ range (b_ne (c_am ↑u)), (∑ a ∈ range (b_ne (c_am ↑u)), b_cu (↑c) (c_am ↑u) (↑j) a * b_Am (c_am ↑u) i a) * eF (↑u) i x = ∑ x_1 ∈ range (b_ne (c_am ↑u)), b_ca (↑c) (c_am ↑u) (↑j) x_1 * eF (↑u) x_1 x -/ exact sum_congr rfl fun l hl => by rw [b_ca, if_pos ⟨j.2, mem_range.1 hl⟩]
  --> ⊢ ∀ (j : J) (x : Space), cB (b_xx (c_am ↑j.fst) ↑j.snd) (↑j.fst) x = ∑ c, b_al ↑c * (v b_ct c j x + v b_ca c j x)
  · rintro ⟨u,j⟩ x
    --> u : Fin 15;  j : Fin (b_nJ (c_am ↑u));  x : Space
    --> ⊢ cB (b_xx (c_am ↑⟨u, j⟩.fst) ↑⟨u, j⟩.snd) (↑⟨u, j⟩.fst) x = ∑ c, b_al ↑c * (v b_ct c ⟨u, j⟩ x + v b_ca c ⟨u, j⟩ x)
    trans cE (b_cx (c_am u) j) u x
    --> ⊢ cB (b_xx (c_am ↑⟨u, j⟩.fst) ↑⟨u, j⟩.snd) (↑⟨u, j⟩.fst) x = cE (b_cx (c_am ↑u) ↑j) (↑u) x
    · simp only [cE, cB, b_cx]; rw [mvec]; refine sum_congr rfl fun i hi => congrArg _ ?_
      --> i : ℕ;  hi : i ∈ range (b_nb (c_am ↑u))
      --> ⊢ fB (↑u) i x = ∑ i_1 ∈ range (b_ne (c_am ↑u)), b_Bm (c_am ↑u) i i_1 * eF (↑u) i_1 x
      have k := h2 _ (am_lt u) i (mem_range.1 hi)
      --> k : ∀ e < b_nz (b_pt (c_am ↑u) i), b_bi (c_am ↑u) i e < b_ne (c_am ↑u) ∧ b_es (c_am ↑u) (b_bi (c_am ↑u) i e) = b_ts (b_pt (c_am ↑u) i) e ∧ b_ej (c_am ↑u) (b_bi (c_am ↑u) i e) = b_pj (c_am ↑u) i ∧ b_ek (c_am ↑u) (b_bi (c_am ↑u) i e) = b_tk (b_pt (c_am ↑u) i)
      simp only [b_Bm]; rw [scat fun e he => (k e he).1, fB_eq]
      --> ⊢ ∑ h ∈ range (b_nz (b_pt (c_am ↑u) i)), b_zc (b_pt (c_am ↑u) i) h * F (↑u) (b_ts (b_pt (c_am ↑u) i) h) (b_pj (c_am ↑u) i) (b_tk (b_pt (c_am ↑u) i)) x = ∑ a ∈ range (b_nz (b_pt (c_am ↑u) i)), b_zc (b_pt (c_am ↑u) i) a * eF (↑u) (b_bi (c_am ↑u) i a) x
      exact sum_congr rfl fun e he => by simp only [eF, k e (mem_range.1 he)]
    --> ⊢ cE (b_cx (c_am ↑u) ↑j) (↑u) x = ∑ c, b_al ↑c * (v b_ct c ⟨u, j⟩ x + v b_ca c ⟨u, j⟩ x)
    simp only [v, cE, ← sum_add_distrib, ← add_mul]; rw [← mvec]; congr! 2
    --> x✝ : ℕ;  a✝ : x✝ ∈ range (b_ne (c_am ↑u))
    --> ⊢ b_cx (c_am ↑u) (↑j) x✝ = ∑ a, b_al ↑a * (b_ct (↑a) (c_am ↑u) (↑j) x✝ + b_ca (↑a) (c_am ↑u) (↑j) x✝)
    simp [b_ct, Fin.sum_univ_three, sum_range_succ, b_al]; ring
  --> ⊢ Fintype.card { j // ↑j.snd < b_ng (c_am ↑j.fst) } = Fintype.card (Fin 3) * #(hydrogenShells 6)
  · rw [Fintype.card_subtype, card_filter, Fintype.sum_sigma]; simp only [sum_range] at h4; rw [h4]; /-> h4 : (∑ i, ∑ i_1, if ↑i_1 < b_ng (c_am ↑i) then 1 else 0) = 3 * (6 * (6 + 1) * (2 * 6 + 1) / 6)  ⊢ 3 * (6 * (6 + 1) * (2 * 6 + 1) / 6) = Fintype.card (Fin 3) * #(hydrogenShells 6) -/ decide +kernel
  --> ⊢ ∀ (b : J → ℝ), ∑ i, ∑ j, (b i * ∑ c, b_al ↑c * Gf 6 b_th (ax (c_cen ↑c)) (v b_cu c i) (v b_ca c i) (v b_ct c i) (v b_cu c j) (v b_ct c j)) * b j ≤ ∑ j, (if ↑j.snd < b_ng (c_am ↑j.fst) then -1 else 1) * b j ^ 2
  · intro b
    --> b : J → ℝ
    have g (c) (i j : J) : Gf 6 b_th (ax (c_cen c.1)) (v b_cu c i) (v b_ca c i) (v b_ct c i) (v b_cu c j) (v b_ct c j) = if i.1 = j.1 then b_G c (c_am i.1) i.2 j.2 else 0 := by
      obtain ⟨u,i⟩ := i; obtain ⟨w,j⟩ := j
      --> u : Fin 15;  i : Fin (b_nJ (c_am ↑u));  w : Fin 15;  j : Fin (b_nJ (c_am ↑w))
      --> ⊢ Gf 6 b_th (ax (c_cen ↑c)) (v b_cu c ⟨u, i⟩) (v b_ca c ⟨u, i⟩) (v b_ct c ⟨u, i⟩) (v b_cu c ⟨w, j⟩) (v b_ct c ⟨w, j⟩) = if ⟨u, i⟩.fst = ⟨w, j⟩.fst then b_G (↑c) (c_am ↑⟨u, i⟩.fst) ↑⟨u, i⟩.snd ↑⟨w, j⟩.snd else 0
      simp only [Gf, v, cE]
      repeat rw [wsum (by fun_prop) (eF_trial _) (eF_trial _)]
      simp only [eF, F_ov, F_co, F_ro, Fin.val_inj]
      split_ifs with e
      --> e : u = w  ⊢ (long)
      · subst e; unfold b_G; /-> j : Fin (b_nJ (c_am ↑u))  ⊢ (long) -/ simp only [sum_range, b_Su, b_Vu, b_Rt, b_S, b_VV, b_RR, Fin.is_lt, and_self, if_true]
      --> e : ¬u = w  ⊢ (long)
      simp
    simp only [g]; simp only [J, Fintype.sum_sigma]; refine sum_le_sum fun u _ => ?_
    --> u : Fin 15;  x✝ : u ∈ univ
    --> ⊢ ∑ x, ∑ x_1, ∑ x_2, (b ⟨u, x⟩ * ∑ x_3, b_al ↑x_3 * if u = x_1 then b_G (↑x_3) (c_am ↑u) ↑x ↑x_2 else 0) * b ⟨x_1, x_2⟩ ≤ ∑ x, (if ↑x < b_ng (c_am ↑u) then -1 else 1) * b ⟨u, x⟩ ^ 2
    have := quad_le (h3 _ (am_lt u)) fun i => if h : i < _ then b ⟨u,i,h⟩ else 0
    --> this : (quad (b_nJ (c_am ↑u)) (fun i j => ∑ c ∈ range 3, b_al c * b_G c (c_am ↑u) i j) fun i => if h : i < b_nJ (c_am ↑u) then b ⟨u, ⟨i, h⟩⟩ else 0) ≤ quad (b_nJ (c_am ↑u)) (fun i j => if i = j then b_si (c_am ↑u) i else 0) fun i => if h : i < b_nJ (c_am ↑u) then b ⟨u, ⟨i, h⟩⟩ else 0
    rw [quad_diagonal] at this
    --> this : … ≤ ∑ i ∈ range (b_nJ (c_am ↑u)), b_si (c_am ↑u) i * (if h : i < b_nJ (c_am ↑u) then b ⟨u, ⟨i, h⟩⟩ else 0) ^ 2
    simp only [quad, sum_range, Fin.is_lt, dite_true] at this
    --> this : ∑ x, ∑ x_1, (b ⟨u, ⟨↑x, ⋯⟩⟩ * ∑ i, b_al ↑i * b_G (↑i) (c_am ↑u) ↑x ↑x_1) * b ⟨u, ⟨↑x_1, ⋯⟩⟩ ≤ ∑ x, b_si (c_am ↑u) ↑x * b ⟨u, ⟨↑x, ⋯⟩⟩ ^ 2
    refine le_trans (le_of_eq (sum_congr rfl fun i _ => ?_)) this
    --> i : Fin (b_nJ (c_am ↑u));  x✝ : i ∈ univ
    --> ⊢ ∑ x, ∑ x_1, (b ⟨u, i⟩ * ∑ x_2, b_al ↑x_2 * if u = x then b_G (↑x_2) (c_am ↑u) ↑i ↑x_1 else 0) * b ⟨x, x_1⟩ = ∑ x, (b ⟨u, ⟨↑i, ⋯⟩⟩ * ∑ i_1, b_al ↑i_1 * b_G (↑i_1) (c_am ↑u) ↑i ↑x) * b ⟨u, ⟨↑x, ⋯⟩⟩
    rw [Fintype.sum_eq_single u fun w n => by simp [n.symm]]; /-> ⊢ ∑ x, (b ⟨u, i⟩ * ∑ x_1, b_al ↑x_1 * if u = u then b_G (↑x_1) (c_am ↑u) ↑i ↑x else 0) * b ⟨u, x⟩ = … -/ simp only [if_true]
end BH.S6
end
end

-- Module Itg6
def Itg6.Facts : Prop :=
  (∀ «P» : ℕ, «P» < (2 : ℕ) → (Numerics.psd (3 : ℕ) fun «k» «l» : ℕ => ((if («k» = «l») then (1 : ℝ) else ((0 : ℝ))) - (∑ «a» ∈ Finset.range (3 : ℕ), (∑ «b» ∈ Finset.range (3 : ℕ), (((Numerics.«b_NN» «P» «k» «a») * ((Numerics.«b_gg» «P» «a» «b») + (if («a» = «b») then (1 : ℝ) else ((0 : ℝ))))) * (Numerics.«b_NN» «P» «l» «b»))))))) ∧
  True
section
noncomputable section
namespace BH.S6
open QM Real Finset Numerics QM.Gaussian QM.HermiteGaussian ComplexConjugate
lemma loc_ok {st a b c d} (h : ¬ b_loc st a b c d = 0) : ¬ b_key st (b_loc st a b c d) = 0 ∧ b_ka st (b_loc st a b c d) = a ∧ b_kb st (b_loc st a b c d) = b ∧ b_kc st (b_loc st a b c d) = c ∧ b_kd st (b_loc st a b c d) = d := by
  simp only [b_loc] at h ⊢; split_ifs at h ⊢ with k
  --> k : b_key st (b_pos st a b c d) ≠ 0 ∧ b_key st (b_pos st a b c d) / 68719476736 = a ∧ b_key st (b_pos st a b c d) / 16777216 % 4096 = b ∧ b_key st (b_pos st a b c d) / 4096 % 4096 = c ∧ b_key st (b_pos st a b c d) % 4096 = d
  --> h : ¬b_pos st a b c d = 0
  --> ⊢ ¬b_key st (b_pos st a b c d) = 0 ∧ b_ka st (b_pos st a b c d) = a ∧ b_kb st (b_pos st a b c d) = b ∧ b_kc st (b_pos st a b c d) = c ∧ b_kd st (b_pos st a b c d) = d
  · exact k
  --> k : ¬(b_key st (b_pos st a b c d) ≠ 0 ∧ b_key st (b_pos st a b c d) / 68719476736 = a ∧ b_key st (b_pos st a b c d) / 16777216 % 4096 = b ∧ b_key st (b_pos st a b c d) / 4096 % 4096 = c ∧ b_key st (b_pos st a b c d) % 4096 = d)
  --> h : ¬0 = 0  ⊢ ¬b_key st 0 = 0 ∧ b_ka st 0 = a ∧ b_kb st 0 = b ∧ b_kc st 0 = c ∧ b_kd st 0 = d
  · exact absurd rfl h
lemma memo (st) (f : ℕ → ℕ → ℕ → ℕ → ℝ) (a b c d) : (let n := b_loc st a b c d; if n = 0 then f a b c d else if b_key st n = 0 then 0 else f (b_ka st n) (b_kb st n) (b_kc st n) (b_kd st n)) = f a b c d := by
  dsimp only; by_cases h : b_loc st a b c d = 0
  --> h : b_loc st a b c d = 0
  --> ⊢ (if b_loc st a b c d = 0 then f a b c d else if b_key st (b_loc st a b c d) = 0 then 0 else f (b_ka st (b_loc st a b c d)) (b_kb st (b_loc st a b c d)) (b_kc st (b_loc st a b c d)) (b_kd st (b_loc st a b c d))) = f a b c d
  · rw [if_pos h]
  --> h : ¬b_loc st a b c d = 0
  --> ⊢ (if b_loc st a b c d = 0 then f a b c d else if b_key st (b_loc st a b c d) = 0 then 0 else f (b_ka st (b_loc st a b c d)) (b_kb st (b_loc st a b c d)) (b_kc st (b_loc st a b c d)) (b_kd st (b_loc st a b c d))) = f a b c d
  simp only [h, loc_ok h, if_false]
lemma Hf_eq (a b c d k v) : b_Hf a b c d k v = hh (b_sp a b) (b_sp c d) (c_fa k) (b_sP a b-b_sP c d) v := rfl
lemma Ht_eq {n} (h : ¬ b_key 0 n = 0) (k v) : b_Ht n k v = b_Hf (b_ka 0 n) (b_kb 0 n) (b_kc 0 n) (b_kd 0 n) k v := by
  induction v using two_steps with
  --> ⊢ b_Ht n k 0 = b_Hf (b_ka 0 n) (b_kb 0 n) (b_kc 0 n) (b_kd 0 n) k 0
  | zero => rw [b_Ht]; /-> ⊢ (if b_key 0 n = 0 then 0 else if 0 = 0 then … else -2 * b_hg (b_ka 0 n) (b_kb 0 n) (b_kc 0 n) (b_kd 0 n) k * (b_hx (b_ka 0 n) (b_kb 0 n) (b_kc 0 n) (b_kd 0 n) * b_Ht n k (0 - 1) + ↑(0 - 1) * b_Ht n k (0 - 1 - 1))) = b_Hf (b_ka 0 n) (b_kb 0 n) (b_kc 0 n) (b_kd 0 n) k 0 -/ simp [h]
  --> t : ℕ;  a : b_Ht n k t = b_Hf (b_ka 0 n) (b_kb 0 n) (b_kc 0 n) (b_kd 0 n) k t
  --> b : b_Ht n k (t - 1) = b_Hf (b_ka 0 n) (b_kb 0 n) (b_kc 0 n) (b_kd 0 n) k (t - 1)
  --> ⊢ b_Ht n k (t + 1) = b_Hf (b_ka 0 n) (b_kb 0 n) (b_kc 0 n) (b_kd 0 n) k (t + 1)
  | succ t a b => rw [b_Ht, if_neg h, if_neg t.succ_ne_zero]; simp only [Nat.add_sub_cancel, a, b, Hf_eq, hh, D_succ, b_hg, b_hx, b_hq]; ring
def ZZ (a b : ℕ) (z : ℝ) := Zf a z * Zf b z
lemma ZZ_eq (a b) : ZZ a b = fun z => ∑ i ∈ range (b_nz a) ×ˢ range (b_nz b) ×ˢ range (b_tk a+b_tk b+1), b_co a b i.1 i.2.1 i.2.2 * D i.2.2 (b_ex (b_te a)+b_ex (b_te b)) (b_sP (b_ts a i.1) (b_ts b i.2.1)-z) := by
  ext z; rw [ZZ, Zf, Zf, sum_mul_sum]; simp only [sum_product]; congr! 2
  --> z : ℝ;  a✝¹ : x✝¹ ∈ range (b_nz a);  a✝ : x✝ ∈ range (b_nz b)
  --> ⊢ b_zc a x✝¹ * line (b_sa (b_ts a x✝¹)) (b_sz (b_ts a x✝¹)) (b_tk a) z * (b_zc b x✝ * line (b_sa (b_ts b x✝)) (b_sz (b_ts b x✝)) (b_tk b) z) = ∑ x ∈ range (b_tk a + b_tk b + 1), b_co a b x✝¹ x✝ x * D x (b_ex (b_te a) + b_ex (b_te b)) (b_sP (b_ts a x✝¹) (b_ts b x✝) - z)
  rw [mul_mul_mul_comm, line_mul (add_pos (sa_pos _) (sa_pos _)).ne', mul_sum]; /-> ⊢ ∑ i ∈ range (b_tk a + b_tk b + 1), b_zc a x✝¹ * b_zc b x✝ * (qm_product (b_sa (b_ts a x✝¹)) (b_sz (b_ts a x✝¹)) (b_tk a) (b_sa (b_ts b x✝)) (b_sz (b_ts b x✝)) (b_tk b) i * D i (b_sa (b_ts a x✝¹) + b_sa (b_ts b x✝)) ((b_sa (b_ts a x✝¹) * b_sz (b_ts a x✝¹) + b_sa (b_ts b x✝) * b_sz (b_ts b x✝)) / (b_sa (b_ts a x✝¹) + b_sa (b_ts b x✝)) - z)) = … -/ simp only [b_co, EP_eq, b_sP, b_sp, sa_ts, mul_assoc]
lemma ee (a b) : 0 < b_ex a+b_ex b := add_pos (ex_pos _) (ex_pos _)
lemma Zf_eq (a b c d k) : b_Zf a b c d k = zz (c_fa k) (ZZ a b) (ZZ c d) := by
  have e (s r u h g) : b_Zi s r u c d h g k = ∑ v ∈ range (b_tk c+b_tk d+1), b_cs c d h g v * b_Hf s r (b_ts c h) (b_ts d g) k (u+v) := by
    simp only [b_Zi]; split_ifs with n
    --> n : b_loc 0 s r (b_ts c h) (b_ts d g) = 0
    --> ⊢ … = ∑ v ∈ range (b_tk c + b_tk d + 1), b_cs c d h g v * b_Hf s r (b_ts c h) (b_ts d g) k (u + v)
    · rfl
    --> n : ¬b_loc 0 s r (b_ts c h) (b_ts d g) = 0
    --> ⊢ ∑ v ∈ range (b_tk c + b_tk d + 1), b_cs c d h g v * b_Ht (b_loc 0 s r (b_ts c h) (b_ts d g)) k (u + v) = …
    simp only [Ht_eq (loc_ok n).1, loc_ok n]
  rw [ZZ_eq, ZZ_eq, zz_D (ee _ _) (ee _ _) (fa_nn k)]; /-> ⊢ b_Zf a b c d k = ∑ i ∈ range (b_nz a) ×ˢ range (b_nz b) ×ˢ range (b_tk a + b_tk b + 1), b_co a b i.1 i.2.1 i.2.2 * ∑ j ∈ range (b_nz c) ×ˢ range (b_nz d) ×ˢ range (b_tk c + b_tk d + 1), (-1) ^ j.2.2 * b_co c d j.1 j.2.1 j.2.2 * hh (b_ex (b_te a) + b_ex (b_te b)) (b_ex (b_te c) + b_ex (b_te d)) (c_fa k) (b_sP (b_ts a i.1) (b_ts b i.2.1) - b_sP (b_ts c j.1) (b_ts d j.2.1)) (i.2.2 + j.2.2) -/ simp only [sum_product, b_Zf, e, b_cs, Hf_eq, b_sp, sa_ts]
lemma XZ_eq (a b c d e f g h) : b_XZ a b c d e f g h = ∑ k ∈ range c_nk, b_Xf a b c d k * zz (c_fa k) (ZZ e f) (ZZ g h) := by
  have i (a b) : Integrable (ZZ a b) := by rw [ZZ_eq]; /-> ⊢ Integrable (fun z => ∑ i ∈ range (b_nz a) ×ˢ range (b_nz b) ×ˢ range (b_tk a + b_tk b + 1), b_co a b i.1 i.2.1 i.2.2 * D i.2.2 (b_ex (b_te a) + b_ex (b_te b)) (b_sP (b_ts a i.1) (b_ts b i.2.1) - z)) volume -/ exact integrable_finsetSum _ fun _ _ => ((trial_D (ee _ _) _).integrable.comp_sub_left _).const_mul _
  simp only [b_XZ]; split_ifs with h1 h2 h2 <;> try simp only [Zf_eq]
  --> h1 : g * 4096 + h ≤ e * 4096 + f;  h2 : ¬(b_loc 2 a b c d = 0 ∨ b_loc 1 e f g h = 0)
  --> ⊢ ∑ x ∈ range c_nk, b_Xt (b_loc 2 a b c d) x * b_Zt (b_loc 1 e f g h) x = …
  all_goals rw [not_or] at h2; simp only [b_Xt, b_Zt, loc_ok h2.1, loc_ok h2.2, if_false, Zf_eq]
  --> h1 : ¬g * 4096 + h ≤ e * 4096 + f;  h2 : ¬b_loc 2 a b c d = 0 ∧ ¬b_loc 1 g h e f = 0
  --> ⊢ ∑ x ∈ range c_nk, b_Xf a b c d x * zz (c_fa x) (ZZ g h) (ZZ e f) = …
  congr! 2; exact zz_comm (fa_nn _) (i _ _) (i _ _)
def ph (I : ℕ) : Orb := pB (I%15) (I/15)
lemma ph_CT (I) : CT (ph I) := pB_CT _ _
lemma ph_eq {u} (h : u<15) (i) : ph (i*15+u) = pB u i := by unfold ph; congr 1 <;> omega
lemma pr (I J) : Rapid (gm (ph I) (ph J)) := gm_rapid (ph_CT _) (ph_CT _)
lemma R0_eq (I J K L) : ip KK (gm (ph I) (ph J)) (gm (ph K) (ph L)) = ∑ k ∈ range c_nk, c_fc k * (xy (b_ex (b_te (b_It I))+b_ex (b_te (b_It K))) (b_ex (b_te (b_It J))+b_ex (b_te (b_It L))) (c_fa k) (b_Ib I+b_Ia K) (b_Ia I+b_Ib K) (b_Ib J+b_Ia L) (b_Ia J+b_Ib L) * zz (c_fa k) (ZZ (b_It I) (b_It K)) (ZZ (b_It J) (b_It L))) := by
  rw [KK_ip (pr _ _) (pr _ _)]; exact sum_congr rfl fun k _ => congrArg _ (gm_val (ee _ _) (ee _ _) (fa_nn k) (ph_CT I) (ph_CT J) (ph_CT K) (ph_CT L))
lemma S0f_eq (I J K L) : b_S0f I J K L = ip KK (gm (ph I) (ph J)) (gm (ph K) (ph L)) := by
  have a (s t) : ZZ (max s t) (min s t) = ZZ s t := by ext z; rcases le_total s t with h | h <;> simp [h, ZZ, mul_comm]
  have b (s t) : b_ex (b_ec s t/32) + b_ex (b_ec s t%32) = b_ex (b_te s) + b_ex (b_te t) := by
    have l (s) : b_te s < 32 := Nat.mod_lt _ (by omega)
    have : b_ec s t/32 = max (b_te s) (b_te t) ∧ b_ec s t%32 = min (b_te s) (b_te t) := by have := l s; unfold b_ec; /-> this : b_te s < 32  ⊢ (max (b_te s) (b_te t) * 32 + min (b_te s) (b_te t)) / 32 = max (b_te s) (b_te t) ∧ (max (b_te s) (b_te t) * 32 + min (b_te s) (b_te t)) % 32 = min (b_te s) (b_te t) -/ omega
    rw [this.1, this.2]; /-> ⊢ b_ex (max (b_te s) (b_te t)) + b_ex (min (b_te s) (b_te t)) = b_ex (b_te s) + b_ex (b_te t) -/ rcases le_total (b_te s) (b_te t) with h | h <;> simp [h, add_comm]
  have c (i k) : b_nc i k/32 = b_Ib i+b_Ia k ∧ b_nc i k%32 = b_Ia i+b_Ib k := by unfold b_nc b_Ia b_Ib b_pj; omega
  simp only [R0_eq, b_S0f, XZ_eq, b_Xf, a, b, c, c_xy_eq, mul_assoc]
def lm (u i v j : ℕ) := (u+v)*2 + (b_pP (c_am u) i+b_pP (c_am v) j)%2
lemma R0_zero {u i v j u' i' v' j'} (a : u<15) (b : v<15) (c : u'<15) (d : v'<15) (h : lm u i v j ≠ lm u' i' v' j') : ip KK (gm (pB u i) (pB v j)) (gm (pB u' i') (pB v' j')) = 0 := by
  have e {u} (h : u<15) (i) : (i*15+u)%15 = u ∧ (i*15+u)/15 = i := by omega
  rw [← ph_eq a, ← ph_eq b, ← ph_eq c, ← ph_eq d, R0_eq]; refine sum_eq_zero fun k _ => mul_eq_zero_of_right _ ?_
  --> k : ℕ;  x✝ : k ∈ range c_nk  ⊢ (long)
  simp only [b_Ia, b_Ib, b_It, e a, e b, e c, e d]
  by_cases n : u+v = u'+v'
  --> n : u + v = u' + v'  ⊢ (long)
  · refine mul_eq_zero_of_right _ (zz_odd fun s t => ?_)
    --> s t : ℝ
    --> ⊢ ZZ (b_pt (c_am u) i) (b_pt (c_am u') i') (-s) * ZZ (b_pt (c_am v) j) (b_pt (c_am v') j') (-t) = -(ZZ (b_pt (c_am u) i) (b_pt (c_am u') i') s * ZZ (b_pt (c_am v) j) (b_pt (c_am v') j') t)
    have : (-1:ℝ)^(b_pP (c_am u) i+b_pP (c_am v) j+b_pP (c_am u') i'+b_pP (c_am v') j') = -1 := Odd.neg_one_pow (Nat.odd_iff.2 (by unfold lm at h; /-> h : (u + v) * 2 + (b_pP (c_am u) i + b_pP (c_am v) j) % 2 ≠ (u' + v') * 2 + (b_pP (c_am u') i' + b_pP (c_am v') j') % 2  ⊢ (b_pP (c_am u) i + b_pP (c_am v) j + b_pP (c_am u') i' + b_pP (c_am v') j') % 2 = 1 -/ omega))
    conv_rhs => rw [← neg_one_mul, ← this]
    --> ⊢ … = (-1) ^ (b_pP (c_am u) i + b_pP (c_am v) j + b_pP (c_am u') i' + b_pP (c_am v') j') * …
    simp only [ZZ, Zf_neg, b_pP]; ring
  --> n : ¬u + v = u' + v'  ⊢ (long)
  rw [xy_zero (by omega), zero_mul]
lemma φ_ph (p) : φ p = fun x => ∑ i ∈ range (b_on p), b_T p i * ph (b_oI p i) x := by simp only [b_oI, ph_eq (om_lt p)]; /-> ⊢ φ p = fun x => ∑ x_1 ∈ range (b_on p), ↑(b_T p x_1) * pB (b_om p) (b_lo p + x_1) x -/ rfl
lemma ipL {G f} (hG : Rapid G) (hf : CT f) (p) : ip KK G (gm (φ p) f) = ∑ i ∈ range (b_on p), b_T p i * ip KK G (gm (ph (b_oI p i)) f) := by
  rw [φ_ph, gm_sumL, ip_sum KK_slow hG fun _ => gm_rapid (ph_CT _) hf]
lemma ipR {G f} (hG : Rapid G) (hf : CT f) (p) : ip KK G (gm f (φ p)) = ∑ i ∈ range (b_on p), b_T p i * ip KK G (gm f (ph (b_oI p i))) := by
  rw [φ_ph, gm_sumR, ip_sum KK_slow hG fun _ => gm_rapid hf (ph_CT _)]
def gp (p q : ℕ) := gm (φ p) (φ q)
lemma gp_r (p q) : Rapid (gp p q) := gm_rapid (φ_CT _) (φ_CT _)
lemma Ksw (F G) : ip KK (sw F) (sw G) = ip KK F G := ip_sw c_f F G
lemma Kmi (F G) : ip KK (mi F) (mi G) = ip KK F G := ip_mi c_f F G
lemma R4_eq (p q r s) : b_R4 p q r s = ip KK (gp p q) (gp r s) := by
  have h0 (i j k l) : b_S0 i j k l = _ := (memo 3 b_S0f ..).trans (S0f_eq i j k l)
  --> h0 : ∀ (i j k l : ℕ), b_S0 i j k l = ip KK (gm (ph i) (ph j)) (gm (ph k) (ph l))
  replace h0 (i j k l) : b_S0s i j k l = ip KK (gm (ph i) (ph j)) (gm (ph k) (ph l)) := by
    rw [b_S0s, h0, h0, h0, ← Ksw (gm (ph l) _)]; simp only [sw_gm, ip_comm _ (gm (ph k) (ph l)), ite_self]
  have h1 (i j k s) : b_S1 i j k s = ip KK (gm (ph i) (ph j)) (gm (ph k) (φ s)) := (memo 4 b_S1f ..).trans (by rw [ipR (pr _ _) (ph_CT _)]; /-> i j k : ℕ  ⊢ b_S1f i j k s = ∑ i_1 ∈ range (b_on s), b_T s i_1 * ip KK (gm (ph i) (ph j)) (gm (ph k) (ph (b_oI s i_1))) -/ simp only [b_S1f, h0])
  have h2 (i j r s) : b_S2 i j r s = ip KK (gm (ph i) (ph j)) (gp r s) := (memo 5 b_S2f ..).trans (by rw [gp, ipL (pr _ _) (φ_CT _)]; /-> i j : ℕ  ⊢ b_S2f i j r s = ∑ i_1 ∈ range (b_on r), b_T r i_1 * ip KK (gm (ph i) (ph j)) (gm (ph (b_oI r i_1)) (φ s)) -/ simp only [b_S2f, h1])
  have h3 (i j) : b_S2s i j r s = ip KK (gp r s) (gm (ph i) (ph j)) := by
    rw [b_S2s, h2, h2, ip_comm _ (gp r s), ← Ksw _ (gp s r)]; simp only [gp, sw_gm, ite_self]
  have h4 (i) : b_S3 i q r s = ip KK (gp r s) (gm (ph i) (φ q)) := (memo 6 b_S3f ..).trans (by rw [ipR (gp_r _ _) (ph_CT _)]; /-> i : ℕ  ⊢ b_S3f i q r s = ∑ i_1 ∈ range (b_on q), b_T q i_1 * ip KK (gp r s) (gm (ph i) (ph (b_oI q i_1))) -/ simp only [b_S3f, h3])
  rw [ip_comm, gp.eq_1 p, ipL (gp_r _ _) (φ_CT _)]; /-> ⊢ b_R4 p q r s = ∑ i ∈ range (b_on p), b_T p i * ip KK (gp r s) (gm (ph (b_oI p i)) (φ q)) -/ simp only [b_R4, h4]
lemma ip_gp {G} (hG : Rapid G) (p q) : ip KK G (gp p q) = ∑ i ∈ range (b_on p), b_T p i * ∑ j ∈ range (b_on q), b_T q j * ip KK G (gm (pB (b_om p) (b_lo p+i)) (pB (b_om q) (b_lo q+j))) := by
  rw [gp, ipL hG (φ_CT _)]; simp only [ipR hG (ph_CT _)]; /-> ⊢ ∑ x ∈ range (b_on p), b_T p x * ∑ i ∈ range (b_on q), b_T q i * ip KK G (gm (ph (b_oI p x)) (ph (b_oI q i))) = … -/ simp only [b_oI, ph_eq (om_lt _)]
lemma br (u i v j) : Rapid (gm (pB u i) (pB v j)) := gm_rapid (pB_CT _ _) (pB_CT _ _)
def Gm (P a m i j : ℕ) := if (b_pP m i+b_pP m j)%2 = P then b_GG a m i j else 0
def gg (P a : ℕ) : Gem := fun y => ∑ u ∈ range 15, ∑ i ∈ range (b_nb (c_am u)), ∑ j ∈ range (b_nb (c_am u)), Gm P a (c_am u) i j * gm (pB u i) (pB (14-u) j) y

-- Left out here: 12 repetitive declarations (gg_r, ip_gg, gg_refl, …, av_comm).
lemma Rss_eq (I J K L) : b_Rss I J K L = av (gm (ph I) (ph J)) (gm (ph K) (ph L)) := by
  have h (I J K L) : b_Rs I J K L = av (gm (ph I) (ph J)) (gm (ph K) (ph L)) := (memo 8 b_Rsf ..).trans (by
    --> ⊢ b_Rsf I J K L = av (gm (ph I) (ph J)) (gm (ph K) (ph L))
    have : mi (gm (ph K) (ph L)) = gm (ph (b_cI K)) (ph (b_cI L)) := by
      rw [b_cI, b_cI, ph_eq (by omega), ph_eq (by omega)]; exact mi_pB (by omega) (by omega) _ _
    simp only [av, this, sw_gm, b_Rsf, S0f_eq])
  rw [b_Rss, h, h, av_comm (gm (ph K) _), ite_self]
lemma canon {u} (h : u<15) (i j) (f : Gem → ℝ) (hs : ∀ G, f (sw G) = f G) (hm : ∀ G, f (mi G) = f G) : f (gm (ph (max i j*15+max u (14-u))) (ph (min i j*15+(14-max u (14-u))))) = f (gm (pB u i) (pB (14-u) j)) := …  -- left out, as it's much like another proof
lemma Rgs_eq {u} (h : u<15) (P a i j) : b_Rgs P a u i j = ip KK (gg P a) (gm (pB u i) (pB (14-u) j)) := …  -- left out, as it's much like another proof
lemma gg_eq (P a b) : b_gg P a b = ip KK (gg P a) (gg P b) := by
  rw [ip_gg (gg_r _ _)]; /-> ⊢ b_gg P a b = ∑ u ∈ range 15, ∑ i ∈ range (b_nb (c_am u)), ∑ j ∈ range (b_nb (c_am u)), Gm P b (c_am u) i j * ip KK (gg P a) (gm (pB u i) (pB (14 - u) j)) -/ exact sum_congr rfl fun u hu => by simp only [Rgs_eq (mem_range.1 hu), Gm, ite_mul, zero_mul]
def Sel (F : Gem) (l : ℕ) := Rapid F ∧ ∀ G, Rapid G → (∀ u<15, ∀ v<15, ∀ i j, lm u i v j = l → ip KK G (gm (pB u i) (pB v j)) = 0) → ip KK G F = 0
lemma Sel.zero {F G l k} (a : Sel F l) (b : Sel G k) (n : l ≠ k) : ip KK F G = 0 := …  -- left out, as it's much like another proof
lemma sel_gp (h : Base6.Facts) {p q} (hp : p<b_M) (hq : q<b_M) : Sel (gp p q) (b_lam p q) := ⟨gp_r _ _, fun G hG z => by
  --> ⊢ ip KK G (gp p q) = 0
  rw [ip_gp hG]; refine sum_eq_zero fun i hi => mul_eq_zero_of_right _ (sum_eq_zero fun j hj => mul_eq_zero_of_right _ (z _ (om_lt _) _ (om_lt _) _ _ ?_))
  --> i : ℕ;  hi : i ∈ range (b_on p);  j : ℕ;  hj : j ∈ range (b_on q)
  --> ⊢ lm (b_om p) (b_lo p + i) (b_om q) (b_lo q + j) = b_lam p q
  simp only [lm, b_lam, h.2.1 p hp i (mem_range.1 hi), h.2.1 q hq j (mem_range.1 hj)]⟩
lemma sel_gg (P a) : Sel (gg P a) (28+P) := …  -- left out, as it's much like another proof
lemma rg_eq (h : Base6.Facts) {p q P} (hp : p<b_M) (hq : q<b_M) (hP : P<2) (a) : b_rg P a p q = ip KK (gg P a) (gp p q) := by
  unfold b_rg; split_ifs with e
  --> e : b_lam p q = 28 + P
  --> ⊢ ∑ i ∈ range (b_on p), b_T p i * ∑ j ∈ range (b_on q), b_T q j * b_Rgs P a (b_om p) (b_lo p + i) (b_lo q + j) = ip KK (gg P a) (gp p q)
  · rw [ip_gp (gg_r _ _), show b_om q = 14-b_om p by unfold b_lam at e; omega]; /-> ⊢ … = ∑ i ∈ range (b_on p), b_T p i * ∑ j ∈ range (b_on q), b_T q j * ip KK (gg P a) (gm (pB (b_om p) (b_lo p + i)) (pB (14 - b_om p) (b_lo q + j))) -/ simp only [Rgs_eq (om_lt p)]
  --> e : ¬b_lam p q = 28 + P  ⊢ 0 = ip KK (gg P a) (gp p q)
  exact ((sel_gg P a).zero (sel_gp h hp hq) (Ne.symm e)).symm
lemma Re_eq (h : Base6.Facts) (p q r s : Fin b_M) : b_Re p q r s = ip KK (gp p q) (gp r s) - ∑ P ∈ range 2, ∑ k ∈ range 3, b_yg P k p q * b_yg P k r s := by
  unfold b_Re; split_ifs with e
  --> e : b_lam ↑p ↑q = b_lam ↑r ↑s
  --> ⊢ b_R4 ↑p ↑q ↑r ↑s - … = ip KK (gp ↑p ↑q) (gp ↑r ↑s) - ∑ P ∈ range 2, ∑ k ∈ range 3, b_yg P k ↑p ↑q * b_yg P k ↑r ↑s
  · rw [R4_eq]
  --> e : ¬b_lam ↑p ↑q = b_lam ↑r ↑s
  --> ⊢ 0 = ip KK (gp ↑p ↑q) (gp ↑r ↑s) - ∑ P ∈ range 2, ∑ k ∈ range 3, b_yg P k ↑p ↑q * b_yg P k ↑r ↑s
  rw [(sel_gp h p.2 q.2).zero (sel_gp h r.2 s.2) e, sum_eq_zero, sub_zero]
  --> ⊢ ∀ x ∈ range 2, ∑ k ∈ range 3, b_yg x k ↑p ↑q * b_yg x k ↑r ↑s = 0
  intro P _; obtain n | n : b_lam p q ≠ 28+P ∨ b_lam r s ≠ 28+P := by omega
  --> P : ℕ;  a✝ : P ∈ range 2  ⊢ ∑ k ∈ range 3, b_yg P k ↑p ↑q * b_yg P k ↑r ↑s = 0
  all_goals simp [b_yg, b_rg, n]
lemma Re_baz (h : Base6.Facts) (hC : Cm.Facts) (hI : Itg6.Facts) {f : Gem} (hf : Rapid f) (c : Fin b_M × Fin b_M → ℝ) :
    2 * ∑ i, c i * (∫ y, gp i.1 i.2 y * f y) - ∑ i, ∑ j, c i * b_Re i.1 i.2 j.1 j.2 * c j ≤ (∫ y, ww y * f y^2) + ∑ P ∈ range 2, ∑ a ∈ range 3, (∫ y, gg P a y * f y)^2 := …  -- left out, as it's much like another proof
end BH.S6
end
end

-- Module Cert6
def Cert6.Facts : Prop :=
  (∀ «p» : ℕ, «p» < (Numerics.«b_M») → (∀ «q» : ℕ, «q» < (Numerics.«b_M») → (((Numerics.«b_om» «p») = (Numerics.«b_om» «q»)) ∨ ((Numerics.«b_hs» «p» «q») = (0 : ℝ))))) ∧
  (∀ «u» : ℕ, «u» < (15 : ℕ) → (Numerics.psd (Numerics.«b_nb» (Numerics.«c_am» «u»)) fun «i» «j» : ℕ => … (the rest restates the numerics in Lean)
section
noncomputable section
namespace BH.S6
open QM Real Finset Numerics QM.Gaussian QM.HermiteGaussian ComplexConjugate
lemma Y_pos {X : Type} (o n) (f c : X → ℕ) : PosKernel fun x y => b_Y o n (f x) (f y) (c x) (c y) := by
  refine mask (Y := fun x y => ∑ k ∈ range n, b_Y1 (o+k) (f x) (f y)) (PosKernel.sum fun k _ => ?_) c
  --> k : ℕ;  x✝ : k ∈ range n  ⊢ PosKernel fun x y => b_Y1 (o + k) (f x) (f y)
  generalize o+k = d
  --> d : ℕ  ⊢ PosKernel fun x y => b_Y1 d (f x) (f y)
  convert PosKernel.sum (s := range 4096) fun k _ => posKernel_rank_one fun x : X => if k < b_Ll0 d (f x) then b_Ld d (f x) * ((b_Li (b_Lo d (f x)+k):ℝ)-16777216) else 0 using 3 with x y
  --> x y : X
  --> ⊢ b_Y1 d (f x) (f y) = ∑ a ∈ range 4096, (if a < b_Ll0 d (f x) then b_Ld d (f x) * (↑(b_Li (b_Lo d (f x) + a)) - 16777216) else 0) * if a < b_Ll0 d (f y) then b_Ld d (f y) * (↑(b_Li (b_Lo d (f y) + a)) - 16777216) else 0
  simp only [ite_zero_mul_ite_zero, ← sum_filter, b_Y1]
  rw [show (range 4096).filter (fun k => k < b_Ll0 d (f x) ∧ k < b_Ll0 d (f y)) = range (min (min (b_Ll0 d (f x)) (b_Ll0 d (f y))) 4096) by ext; simp only [mem_filter, mem_range]; /-> ⊢ a✝ < 4096 ∧ a✝ < b_Ll0 d (f x) ∧ a✝ < b_Ll0 d (f y) ↔ a✝ < min (min (b_Ll0 d (f x)) (b_Ll0 d (f y))) 4096 -/ omega]
  split_ifs with h
  --> h : min (min (b_Ll0 d (f x)) (b_Ll0 d (f y))) 4096 = 0
  --> ⊢ 0 = ∑ a ∈ range (min (min (b_Ll0 d (f x)) (b_Ll0 d (f y))) 4096), … * (b_Ld d (f y) * …)
  · rw [h]; rfl
  --> h : ¬min (min (b_Ll0 d (f x)) (b_Ll0 d (f y))) 4096 = 0
  --> ⊢ b_Ld d (f x) * b_Ld d (f y) * (↑(∑ k ∈ range (min (min (b_Ll0 d (f x)) (b_Ll0 d (f y))) 4096), (b_Li (b_Lo d (f x) + k) * b_Li (b_Lo d (f y) + k) + 281474976710656)) - ↑(∑ k ∈ range (min (min (b_Ll0 d (f x)) (b_Ll0 d (f y))) 4096), 16777216 * (b_Li (b_Lo d (f x) + k) + b_Li (b_Lo d (f y) + k)))) = ∑ a ∈ range (min (min (b_Ll0 d (f x)) (b_Ll0 d (f y))) 4096), … * (b_Ld d (f y) * …)
  push_cast; rw [← sum_sub_distrib, mul_sum]; congr! 1; /-> a✝ : x✝ ∈ range (min (min (b_Ll0 d (f x)) (b_Ll0 d (f y))) 4096)  ⊢ b_Ld d (f x) * b_Ld d (f y) * (↑(b_Li (b_Lo d (f x) + x✝)) * ↑(b_Li (b_Lo d (f y) + x✝)) + 281474976710656 - 16777216 * (↑(b_Li (b_Lo d (f x) + x✝)) + ↑(b_Li (b_Lo d (f y) + x✝)))) = b_Ld d (f x) * (↑(b_Li (b_Lo d (f x) + x✝)) - 16777216) * (b_Ld d (f y) * (↑(b_Li (b_Lo d (f y) + x✝)) - 16777216)) -/ ring
lemma Y_symm (o n x y c d) : b_Y o n x y c d = b_Y o n y x d c := (Y_pos o n Prod.fst Prod.snd).symm (x,c) (y,d)
abbrev O := Fin b_M
lemma sos (γ D) (R : Rdm (X := O) (6:ℕ) γ D) : 0 ≤ b_c0 + ∑ p : O, ∑ q : O, b_h p q * γ p q + S4 fun a b c d : O => b_UU a b c d * D a b c d := by
  have c (o) := Y_pos o 1 (fun p : O => p) fun p => b_om p*2+b_oP p%2
  --> c : ∀ (o : ℕ), PosKernel fun x y => b_Y o 1 (↑x) (↑y) (b_om ↑x * 2 + b_oP ↑x % 2) (b_om ↑y * 2 + b_oP ↑y % 2)
  refine (R.cert (Y_pos 0 2 (fun x => x.elim 0 fun x => b_cd x.1 x.2) fun x => x.elim 28 fun x => b_cg x.1 x.2) (Y_pos 2 2 (fun x => b_cd x.1 x.2) fun x => b_cg x.1 x.2) (Y_pos 4 4 (fun x => b_cd x.1 x.2) fun x => b_lam x.1 x.2) (c 8) (c 9) (c 10) (abs_nonneg (b_sc 0)) (abs_nonneg (b_sc 1))).trans_eq ?_
  simp only [b_c0, b_h, b_UU, b_tK, b_YG, b_YQ, b_YC, b_t1, b_t2, sum_range, Option.elim, Fin.val_inj, Nat.cast_ofNat, Nat.cast_one]
lemma UU_zero {a b c d} (h : b_lam a b ≠ b_lam c d) : b_UU a b c d = 0 := by
  have := om_lt a; have := om_lt b; have := om_lt c; have := om_lt d
  --> this✝² : b_om a < 15;  this✝¹ : b_om b < 15;  this✝ : b_om c < 15;  this : b_om d < 15
  have k : b_cg a c ≠ b_cg d b ∧ b_cg a d ≠ b_cg c b := by unfold b_lam at h; unfold b_cg; /-> h : (b_om a + b_om b) * 2 + (b_oP a + b_oP b) % 2 ≠ (b_om c + b_om d) * 2 + (b_oP c + b_oP d) % 2  ⊢ (b_om a + 14 - b_om c) * 2 + (b_oP a + b_oP c) % 2 ≠ (b_om d + 14 - b_om b) * 2 + (b_oP d + b_oP b) % 2 ∧ (b_om a + 14 - b_om d) * 2 + (b_oP a + b_oP d) % 2 ≠ (b_om c + 14 - b_om b) * 2 + (b_oP c + b_oP b) % 2 -/ omega
  simp only [b_UU, b_YG, b_YQ, b_YC, b_Y, if_neg h, if_neg k.1, if_neg k.2]
  --> ⊢ (0 - 0 * b_t1 - 0 * b_t2 + 0 + if b = d then ((if b_om a * 2 + b_oP a % 2 = b_om c * 2 + b_oP c % 2 then ∑ k ∈ range 1, b_Y1 (10 + k) a c else 0) - if b_om a * 2 + b_oP a % 2 = b_om c * 2 + b_oP c % 2 then ∑ k ∈ range 1, b_Y1 (8 + k) a c else 0) + if a = c then |b_sc 1| else 0 else 0) = 0
  by_cases e : b = d
  --> e : b = d
  · subst e
    --> h : b_lam a b ≠ b_lam c b;  this : b_om b < 15;  k : b_cg a c ≠ b_cg b b ∧ b_cg a b ≠ b_cg c b
    --> ⊢ (0 - 0 * b_t1 - 0 * b_t2 + 0 + if b = b then … else 0) = 0
    have k : b_om a*2+b_oP a%2 ≠ b_om c*2+b_oP c%2 := by unfold b_lam at h; /-> h : (b_om a + b_om b) * 2 + (b_oP a + b_oP b) % 2 ≠ (b_om c + b_om b) * 2 + (b_oP c + b_oP b) % 2 -/ omega
    simp [k, show a ≠ c from fun e => h (by rw [e])]
  --> e : ¬b = d
  simp [e]
lemma lam_sw (a b) : b_lam a b = b_lam b a := by simp only [b_lam, add_comm]
section
variable (h : Base6.Facts)
def cj (p : O) : O := ⟨b_cj p, (h.1 p p.2).1⟩
lemma cj2 (p) : cj h (cj h p) = p := Fin.ext (h.1 p p.2).2.1
def GG : K4 (O × O) where
  s := Prod.swap
  c x := (cj h x.1, cj h x.2)
  ss _ := rfl
  cc x := by simp [cj2]
  cs _ := rfl
  κ x := b_kap x.1 x.2
  ks x := by simp only [b_kap, Prod.swap, add_comm]
  kc x := by have := om_lt x.1; have := om_lt x.2; simp only [b_kap, cj, h.1 _ x.1.2, h.1 _ x.2.2]; /-> this✝ : b_om ↑x.1 < 15;  this : b_om ↑x.2 < 15  ⊢ (14 - b_om ↑x.1 + (14 - b_om ↑x.2) - 14 + (14 - (14 - b_om ↑x.1 + (14 - b_om ↑x.2)))) * 2 + (b_oP ↑x.1 + b_oP ↑x.2) % 2 = (b_om ↑x.1 + b_om ↑x.2 - 14 + (14 - (b_om ↑x.1 + b_om ↑x.2))) * 2 + (b_oP ↑x.1 + b_oP ↑x.2) % 2 -/ omega
lemma act_eq (g) (x : O × O) : (((GG h).act g x).1 : ℕ) = b_ac1 g x.1 x.2 ∧ (((GG h).act g x).2 : ℕ) = b_ac1 g x.2 x.1 := by
  unfold K4.act b_ac1; split_ifs <;> exact ⟨rfl,rfl⟩
def RM : Matrix (O × O) (O × O) ℝ := fun x y => b_Re x.1 x.2 y.1 y.2
def UM : Matrix (O × O) (O × O) ℝ := fun x y => b_UA x.1 x.2 y.1 y.2
lemma UM_eq (x y) : UM x y = (b_UU x.1 x.2 y.1 y.2 + b_UU x.2 x.1 y.2 y.1 + b_UU (cj h x.1) (cj h x.2) (cj h y.1) (cj h y.2) + b_UU (cj h x.2) (cj h x.1) (cj h y.2) (cj h y.1))/2 := by
  unfold UM b_UA; split_ifs with e
  --> e : b_lam ↑x.1 ↑x.2 = b_lam ↑y.1 ↑y.2
  --> ⊢ (… + b_UU (b_cj ↑x.1) (b_cj ↑x.2) (b_cj ↑y.1) (b_cj ↑y.2) + b_UU (b_cj ↑x.2) (b_cj ↑x.1) (b_cj ↑y.2) (b_cj ↑y.1)) / 2 = (b_UU ↑x.1 ↑x.2 ↑y.1 ↑y.2 + b_UU ↑x.2 ↑x.1 ↑y.2 ↑y.1 + … + …) / 2
  · rfl
  --> e : ¬b_lam ↑x.1 ↑x.2 = b_lam ↑y.1 ↑y.2
  --> ⊢ 0 = (b_UU ↑x.1 ↑x.2 ↑y.1 ↑y.2 + b_UU ↑x.2 ↑x.1 ↑y.2 ↑y.1 + b_UU ↑(cj h x.1) ↑(cj h x.2) ↑(cj h y.1) ↑(cj h y.2) + b_UU ↑(cj h x.2) ↑(cj h x.1) ↑(cj h y.2) ↑(cj h y.1)) / 2
  have := om_lt x.1; have := om_lt x.2; have := om_lt y.1; have := om_lt y.2
  --> this✝² : b_om ↑x.1 < 15;  this✝¹ : b_om ↑x.2 < 15;  this✝ : b_om ↑y.1 < 15;  this : b_om ↑y.2 < 15
  rw [UU_zero e, UU_zero, UU_zero, UU_zero]; simp
  --> ⊢ b_lam ↑(cj h x.2) ↑(cj h x.1) ≠ b_lam ↑(cj h y.2) ↑(cj h y.1)
  all_goals simp only [b_lam, cj, fun p : O => h.1 p p.2] at e ⊢; omega
lemma kap_ne {x y} (n : (GG h).κ x ≠ (GG h).κ y) : b_lam x.1 x.2 ≠ b_lam y.1 y.2 := by simp only [GG, b_kap, b_lam] at *; /-> n : (b_om ↑x.1 + b_om ↑x.2 - 14 + (14 - (b_om ↑x.1 + b_om ↑x.2))) * 2 + (b_oP ↑x.1 + b_oP ↑x.2) % 2 ≠ (b_om ↑y.1 + b_om ↑y.2 - 14 + (14 - (b_om ↑y.1 + b_om ↑y.2))) * 2 + (b_oP ↑y.1 + b_oP ↑y.2) % 2  ⊢ (b_om ↑x.1 + b_om ↑x.2) * 2 + (b_oP ↑x.1 + b_oP ↑x.2) % 2 ≠ (b_om ↑y.1 + b_om ↑y.2) * 2 + (b_oP ↑y.1 + b_oP ↑y.2) % 2 -/ omega
lemma UM_inv : (GG h).Inv UM := …  -- left out, as it's much like another proof
lemma RM_inv : (GG h).Inv RM := …  -- left out, as it's much like another proof
include h
lemma RM_symm (x y) : RM x y = RM y x := by simp only [RM, Re_eq h, mul_comm, ip_comm _ (gp x.1 x.2)]
lemma UM_symm (x y) : UM x y = UM y x := by
  have e (a b c d) : b_UU a b c d + b_UU b a d c = b_UU c d a b + b_UU d c b a := by
    simp only [b_UU, b_YG, b_YQ, b_YC, eq_comm (a := c), eq_comm (a := d), fun o n x y => Y_symm o n (b_cd c x) y, fun o n x y => Y_symm o n (b_cd d x) y, fun o n => Y_symm o n c, fun o n => Y_symm o n d]; ring
  rw [UM_eq h, UM_eq h]; /-> ⊢ (b_UU ↑x.1 ↑x.2 ↑y.1 ↑y.2 + b_UU ↑x.2 ↑x.1 ↑y.2 ↑y.1 + b_UU ↑(cj h x.1) ↑(cj h x.2) ↑(cj h y.1) ↑(cj h y.2) + b_UU ↑(cj h x.2) ↑(cj h x.1) ↑(cj h y.2) ↑(cj h y.1)) / 2 = (b_UU ↑y.1 ↑y.2 ↑x.1 ↑x.2 + b_UU ↑y.2 ↑y.1 ↑x.2 ↑x.1 + b_UU ↑(cj h y.1) ↑(cj h y.2) ↑(cj h x.1) ↑(cj h x.2) + b_UU ↑(cj h y.2) ↑(cj h y.1) ↑(cj h x.2) ↑(cj h x.1)) / 2 -/ linarith [e x.1 x.2 y.1 y.2, e (cj h x.1) (cj h x.2) (cj h y.1) (cj h y.2)]
lemma Npos (H : Cert6.Facts) (c : O × O → ℝ) : 0 ≤ c ⬝ᵥ ((RM-RM*UM*RM).mulVec c - (0.000000000000001:ℝ) • c) := by
  obtain ⟨-,-,h0,h1,h2,h3,-⟩ := H
  --> h0 : 0 < b_M
  --> h1 : ∀ b < 120, ∀ i < b_bn0 b, b_rw (b_bo0 b + i) 3 = b ∧ b_lam (b_e1 b i) (b_e2 b i) = 28 + b / 4
  --> h2 : ∀ p < b_M, ∀ q < b_M, ∀ t < 4, b_cov (b_bb (b_kap p q) t) p q = 4 ∨ (∑ g ∈ range 4, if b_ac1 g p q = p ∧ b_ac1 g q p = q ∧ c_chi t g = -1 then 1 else 0) ≠ 0
  --> h3 : ∀ b < 120, psd (b_bn0 b) fun i j => if j < i then 2 * b_Nf b i j else if i = j then b_Nf b i j else 0
  have iR := RM_inv h; have iU := UM_inv h; have i3 := (iR.mul iU).mul iR
  --> iR : (GG h).Inv RM;  iU : (GG h).Inv UM;  i3 : (GG h).Inv (RM * UM * RM)
  have iN : (GG h).Inv (RM-RM*UM*RM) := ⟨by simp [iR.s, i3.s], by simp [iR.c, i3.c], fun x y n => by simp [iR.z x y n, i3.z x y n]⟩
  have sy {K} (i : (GG h).Inv K) (s : ∀ x y, K x y = K y x) (t x y) : (GG h).hat t (K x) y = (GG h).hat t (K y) x := by rw [i.flip]; simp only [fun x => s x y]
  have sN (x y) : (RM-RM*UM*RM) x y = (RM-RM*UM*RM) y x := by
    rw [← Matrix.transpose_apply (RM-RM*UM*RM) x y]
    --> ⊢ (RM - RM * UM * RM) x y = (RM - RM * UM * RM).transpose x y
    simp only [Matrix.transpose_sub, Matrix.transpose_mul, show RM.transpose = RM from Matrix.ext fun _ _ => RM_symm h _ _, show UM.transpose = UM from Matrix.ext fun _ _ => UM_symm h _ _, Matrix.mul_assoc]
  refine K4.pos iN _ (fun x t ht => ?_) c
  --> x : O × O;  t : ℕ;  ht : t < 4
  --> ⊢ ∃ n e w, (GG h).Cover ((GG h).κ x) t n e w ∧ psd n fun i j => ↑(w i) * (↑(w j) / 4 * (GG h).hat t ((RM - RM * UM * RM) (e i)) (e j) - if i = j then 1e-15 else 0)
  have hβ : (GG h).κ x < 30 := by have := om_lt x.1; have := om_lt x.2; simp only [GG, b_kap]; /-> this✝ : b_om ↑x.1 < 15;  this : b_om ↑x.2 < 15  ⊢ (b_om ↑x.1 + b_om ↑x.2 - 14 + (14 - (b_om ↑x.1 + b_om ↑x.2))) * 2 + (b_oP ↑x.1 + b_oP ↑x.2) % 2 < 30 -/ omega
  generalize (GG h).κ x = β at *
  --> β : ℕ;  hβ : β < 30  ⊢ ∃ n e w, (GG h).Cover β t n e w ∧ …
  obtain ⟨b, hb⟩ : ∃ b, b_bb β t = b := ⟨_, rfl⟩
  have b1 : b<120 ∧ b/4 = β ∧ (b%4 = t ∨ 2 ≤ β ∧ b%4 = t%2) := by unfold b_bb at hb; split_ifs at hb <;> omega
  let e (i) : O × O := (⟨b_e1 b i, Nat.mod_lt _ h0⟩, ⟨b_e2 b i, Nat.mod_lt _ h0⟩)
  have k := h1 b b1.1
  --> k : ∀ i < b_bn0 b, b_rw (b_bo0 b + i) 3 = b ∧ b_lam (b_e1 b i) (b_e2 b i) = 28 + b / 4
  have ce : c_chi = chi := by unfold c_chi chi; simp
  have C : (GG h).Cover β t (b_bn0 b) e (b_w b) := by
    refine ⟨fun i hi => by have := (k i hi).2; simp only [GG, e, b_kap, b_lam] at this ⊢; omega, fun z (hz : b_kap _ _ = _) => ?_⟩
    --> z : O × O;  hz : b_kap ↑z.1 ↑z.2 = β
    --> ⊢ (∑ i ∈ range (b_bn0 b), ∑ g ∈ range 4, if (GG h).act g (e i) = z then b_w b i else 0) = 4 ∨ ∃ g < 4, (GG h).act g z = z ∧ chi t g = -1
    simp only [Prod.ext_iff, Fin.ext_iff, act_eq]
    --> ⊢ (∑ x ∈ range (b_bn0 b), ∑ x_1 ∈ range 4, if b_ac1 x_1 ↑(e x).1 ↑(e x).2 = ↑z.1 ∧ b_ac1 x_1 ↑(e x).2 ↑(e x).1 = ↑z.2 then b_w b x else 0) = 4 ∨ ∃ g < 4, (b_ac1 g ↑z.1 ↑z.2 = ↑z.1 ∧ b_ac1 g ↑z.2 ↑z.1 = ↑z.2) ∧ chi t g = -1
    refine (h2 _ z.1.2 _ z.2.2 t ht).imp (by rw [hz, hb]; exact id) fun n => ?_
    --> n : (∑ g ∈ range 4, if b_ac1 g ↑z.1 ↑z.2 = ↑z.1 ∧ b_ac1 g ↑z.2 ↑z.1 = ↑z.2 ∧ c_chi t g = -1 then 1 else 0) ≠ 0
    --> ⊢ ∃ g < 4, (b_ac1 g ↑z.1 ↑z.2 = ↑z.1 ∧ b_ac1 g ↑z.2 ↑z.1 = ↑z.2) ∧ chi t g = -1
    obtain ⟨g, a, b⟩ := exists_ne_zero_of_sum_ne_zero n
    --> hb : b_bb β t = b✝;  b1 : b✝ < 120 ∧ b✝ / 4 = β ∧ (b✝ % 4 = t ∨ 2 ≤ β ∧ b✝ % 4 = t % 2)
    --> k : ∀ i < b_bn0 b✝, b_rw (b_bo0 b✝ + i) 3 = b✝ ∧ b_lam (b_e1 b✝ i) (b_e2 b✝ i) = 28 + b✝ / 4;  g : ℕ
    --> a : g ∈ range 4
    --> b : (if b_ac1 g ↑z.1 ↑z.2 = ↑z.1 ∧ b_ac1 g ↑z.2 ↑z.1 = ↑z.2 ∧ c_chi t g = -1 then 1 else 0) ≠ 0
    exact ⟨g, mem_range.1 a, by simpa [ce, and_assoc] using b⟩
  have red (K : Matrix (O × O) (O × O) ℝ) (z : ∀ x y : O × O, b_lam x.1 x.2 ≠ b_lam y.1 y.2 → K x y = 0) {i j} (hi : i<b_bn0 b) (hj : j<b_bn0 b) : (GG h).hat (b%4) (K (e i)) (e j) = (GG h).hat t (K (e i)) (e j) := by
    rcases b1.2.2 with a | ⟨l,a⟩ <;> rw [a]
    --> l : 2 ≤ β;  a : b % 4 = t % 2  ⊢ (GG h).hat (t % 2) (K (e i)) (e j) = (GG h).hat t (K (e i)) (e j)
    refine sum_congr rfl fun g hg => ?_
    --> g : ℕ;  hg : g ∈ range 4
    --> ⊢ chi (t % 2) g * K (e i) ((GG h).act g (e j)) = chi t g * K (e i) ((GG h).act g (e j))
    by_cases n : g/2 = 0
    --> n : g / 2 = 0
    · simp [chi, n]
    --> n : ¬g / 2 = 0
    rw [z, mul_zero, mul_zero]
    --> ⊢ b_lam ↑(e i).1 ↑(e i).2 ≠ b_lam ↑((GG h).act g (e j)).1 ↑((GG h).act g (e j)).2
    have u := (k i hi).2; have v := (k j hj).2; have := om_lt (b_e1 b j); have := om_lt (b_e2 b j)
    --> u : b_lam (b_e1 b i) (b_e2 b i) = 28 + b / 4;  v : b_lam (b_e1 b j) (b_e2 b j) = 28 + b / 4
    --> this✝ : b_om (b_e1 b j) < 15;  this : b_om (b_e2 b j) < 15
    simp only [act_eq, b_ac1, if_neg n, e]; /-> ⊢ b_lam (b_e1 b i) (b_e2 b i) ≠ b_lam (if g % 2 = 0 then b_cj (b_e1 b j) else b_cj (b_e2 b j)) (if g % 2 = 0 then b_cj (b_e2 b j) else b_cj (b_e1 b j)) -/ split_ifs <;> simp only [b_lam, h.1 (b_e1 b j) (e j).1.2, h.1 (b_e2 b j) (e j).2.2] at u v ⊢ <;> omega
  have eR {i j} (hi : i<b_bn0 b) (hj : j<b_bn0 b) : b_Rh (b_bo0 b+i) j = (GG h).hat t (RM (e i)) (e j) := by
    rw [← red RM (fun _ _ n => if_neg n) hi hj]
    --> ⊢ b_Rh (b_bo0 b + i) j = (GG h).hat (b % 4) (RM (e i)) (e j)
    simp only [b_Rh, k i hi, if_pos hj, Nat.add_sub_cancel_left, K4.hat, fun y => RM_symm h (e i) y]; simp only [RM, act_eq, ← ce]; /-> ⊢ b_Rf b i j = ∑ x ∈ range 4, c_chi (b % 4) x * b_Re (b_ac1 x ↑(e j).1 ↑(e j).2) (b_ac1 x ↑(e j).2 ↑(e j).1) ↑(e i).1 ↑(e i).2 -/ rfl
  have eU {i j} (hi : i<b_bn0 b) (hj : j<b_bn0 b) : b_Uh (b_bo0 b+i) j = b_w b j/4 * (GG h).hat t (UM (e j)) (e i) := by
    rw [← red UM (fun _ _ n => if_neg n) hj hi]
    --> ⊢ b_Uh (b_bo0 b + i) j = ↑(b_w b j) / 4 * (GG h).hat (b % 4) (UM (e j)) (e i)
    simp only [b_Uh, k i hi, if_pos hj, Nat.add_sub_cancel_left, K4.hat, UM, act_eq, ← ce]; /-> ⊢ ↑(b_w b j) / 4 * b_Uf b j i = ↑(b_w b j) / 4 * ∑ x ∈ range 4, c_chi (b % 4) x * b_UA (↑(e j).1) (↑(e j).2) (b_ac1 x ↑(e i).1 ↑(e i).2) (b_ac1 x ↑(e i).2 ↑(e i).1) -/ rfl
  have eRU {i j} (hi : i<b_bn0 b) (hj : j<b_bn0 b) : b_RU (b_bo0 b+i) j = b_w b j/4 * (GG h).hat t ((RM*UM) (e i)) (e j) := by
    simp only [b_RU, k i hi, if_pos hj, C.mul ht iR iU (C.1 i hi)]; congr 1
    --> ⊢ ∑ x ∈ range (b_bn0 b), b_Rh (b_bo0 b + i) x * b_Uh (b_bo0 b + j) x = ∑ i_1 ∈ range (b_bn0 b), ↑(b_w b i_1) / 4 * (GG h).hat t (RM (e i)) (e i_1) * (GG h).hat t (UM (e i_1)) (e j)
    refine sum_congr rfl fun l hl => ?_; rw [eR hi (mem_range.1 hl), eU hj (mem_range.1 hl)]; /-> l : ℕ;  hl : l ∈ range (b_bn0 b)  ⊢ (GG h).hat t (RM (e i)) (e l) * (↑(b_w b l) / 4 * (GG h).hat t (UM (e l)) (e j)) = ↑(b_w b l) / 4 * (GG h).hat t (RM (e i)) (e l) * (GG h).hat t (UM (e l)) (e j) -/ ring
  have eN (i) (hi : i<b_bn0 b) (j) (hj : j<b_bn0 b) : b_Nf b i j = b_w b i * (b_w b j/4 * (GG h).hat t ((RM-RM*UM*RM) (e i)) (e j) - if i = j then 0.000000000000001 else 0) := by
    simp only [b_Nf]
    --> ⊢ ↑(b_w b i) * (↑(b_w b j) / 4 * (b_Rh (b_bo0 b + i) j - ∑ k ∈ range (b_bn0 b), b_RU (b_bo0 b + i) k * b_Rh (b_bo0 b + j) k) - if i = j then 1e-15 else 0) = …
    rw [sum_congr rfl fun l hl => by rw [eRU hi (mem_range.1 hl), eR hj (mem_range.1 hl), sy iR (RM_symm h)], ← C.mul ht (iR.mul iU) iR (C.1 i hi), eR hi hj]
    --> ⊢ ↑(b_w b i) * (↑(b_w b j) / 4 * ((GG h).hat t (RM (e i)) (e j) - (GG h).hat t ((RM * UM * RM) (e i)) (e j)) - if i = j then 1e-15 else 0) = …
    simp only [K4.hat, Matrix.sub_apply, mul_sub (chi _ _), sum_sub_distrib]
  refine ⟨_, e, _, C, psd_congr (psd_mul (t := 1/2) (by norm_num) (psd_add (h3 b b1.1) (psd_transpose (h3 b b1.1)))) fun i hi j hj => ?_⟩
  --> i : ℕ;  hi : i < b_bn0 b;  j : ℕ;  hj : j < b_bn0 b
  --> ⊢ 1 / 2 * ((if j < i then 2 * b_Nf b i j else if i = j then b_Nf b i j else 0) + if i < j then 2 * b_Nf b j i else if j = i then b_Nf b j i else 0) = ↑(b_w b i) * (↑(b_w b j) / 4 * … - if i = j then 1e-15 else 0)
  rw [eN i hi j hj, eN j hj i hi, sy iN sN t (e j)]
  split_ifs <;> first | omega | (subst_vars; ring1)
lemma oneb (hO : One6.Facts) (H : Cert6.Facts) {f} (hf : Trial f) : ∑ p : O, ∑ q : O, b_hs p q * ((∫ y, cas (φ p y) * f y) * ∫ y, cas (φ q y) * f y) + ∑ k, ∑ n, 1/2 * (∫ y, uu k n y * f y)^2 ≤ ∑ c : Fin 3, b_al c * Df (0.92^2/2) 6 (ax (c_cen c)) f := by
  refine le_trans ?_ (one_body hO hf)
  --> ⊢ … ≤ ∑ u, ∑ j ∈ range (b_nJ (c_am ↑u)), b_si (c_am ↑u) j * (∫ (x : Space), cB (b_xx (c_am ↑u) j) (↑u) x * f x) ^ 2
  have k := sum_le_sum (s := univ) fun (u : Fin 15) _ => quad_le (H.2.1 u u.2) fun i => ∫ y, fB u i y * f y
  have e (c u) : ∑ i ∈ range (b_nb (c_am u)), c i * ∫ y, fB u i y * f y = ∫ y, cB c u y * f y := (lsum hf.weight (fB_trial u) _ _).symm
  simp only [b_hT, mul_sum, mul_left_comm (b_TB _ _ _)] at k
  simp only [quad_add, quad_sum, quad_mul, quad_outer, e, ← sq, sum_add_distrib] at k
  --> k : ∑ x, ∑ x_1 ∈ range b_M, ∑ x_2 ∈ range b_M, b_hs x_1 x_2 * ((∫ (y : Space), cB (b_TB (↑x) x_1) (↑x) y * f y) * ∫ (y : Space), cB (b_TB (↑x) x_2) (↑x) y * f y) + ∑ x, ∑ x_1 ∈ range 3, ∑ x_2 ∈ range 2, ∑ x_3 ∈ range 110, 1 / 2 * (∫ (y : Space), cB (b_Us x_1 x_2 (c_am ↑x) x_3) (↑x) y * f y) ^ 2 ≤ ∑ x, ∑ x_1 ∈ range (b_nJ (c_am ↑x)), b_si (c_am ↑x) x_1 * (∫ (y : Space), cB (b_xx (c_am ↑x) x_1) (↑x) y * f y) ^ 2
  refine le_trans (le_of_eq (congrArg₂ _ ?_ ?_)) k
  --> ⊢ … = ∑ x, ∑ x_1 ∈ range b_M, ∑ x_2 ∈ range b_M, b_hs x_1 x_2 * ((∫ (y : Space), cB (b_TB (↑x) x_1) (↑x) y * f y) * ∫ (y : Space), cB (b_TB (↑x) x_2) (↑x) y * f y)
  · have t (u) (p : O) (y) : cB (b_TB u p) u y = if b_om p = u then cas (φ p y) else 0 := by
      simp only [cB, b_TB]; split_ifs with e
      --> e : b_om ↑p = u
      --> ⊢ ∑ x ∈ range (b_nb (c_am u)), (∑ l ∈ range (b_on ↑p), if b_lo ↑p + l = x then b_T (↑p) l else 0) * fB u x y = cas (φ (↑p) y)
      · subst e; /-> e : ∀ (c : ℕ → ℝ) (u : ℕ), ∑ i ∈ range (b_nb (c_am u)), c i * ∫ (y : Space), fB u i y * f y = ∫ (y : Space), cB c u y * f y  ⊢ ∑ x ∈ range (b_nb (c_am (b_om ↑p))), … * fB (b_om ↑p) x y = cas (φ (↑p) y) -/ rw [scat fun i hi => (h.2.1 p p.2 i hi).2.2, φ_cas]
      --> e : ¬b_om ↑p = u  ⊢ ∑ x ∈ range (b_nb (c_am u)), 0 * fB u x y = 0
      simp
    simp only [sum_range, t]; symm; rw [← sum_comm_cycle]; congr! 2 with p _ q
    --> p : Fin b_M;  a✝¹ : p ∈ univ;  q : Fin b_M;  a✝ : q ∈ univ
    --> ⊢ ∑ z, b_hs ↑p ↑q * ((∫ (y : Space), (if b_om ↑p = ↑z then cas (φ (↑p) y) else 0) * f y) * ∫ (y : Space), (if b_om ↑q = ↑z then cas (φ (↑q) y) else 0) * f y) = …
    rcases H.1 p p.2 q q.2 with e | e
    --> e : b_om ↑p = b_om ↑q
    · rw [Fintype.sum_eq_single ⟨_, om_lt q⟩ fun u n => by simp [show b_om q ≠ u from fun e => n (Fin.ext e.symm)]]; /-> ⊢ b_hs ↑p ↑q * ((∫ (y : Space), (if b_om ↑p = ↑⟨b_om ↑q, ⋯⟩ then cas (φ (↑p) y) else 0) * f y) * ∫ (y : Space), (if b_om ↑q = ↑⟨b_om ↑q, ⋯⟩ then cas (φ (↑q) y) else 0) * f y) = … -/ simp [e]
    --> e : b_hs ↑p ↑q = 0
    simp [e]
  --> ⊢ … = ∑ x, ∑ x_1 ∈ range 3, ∑ x_2 ∈ range 2, ∑ x_3 ∈ range 110, 1 / 2 * (∫ (y : Space), cB (b_Us x_1 x_2 (c_am ↑x) x_3) (↑x) y * f y) ^ 2
  · simp only [sum_range, Fintype.sum_prod_type, uu]; /-> ⊢ ∑ x, ∑ x_1, ∑ x_2, ∑ x_3, 1 / 2 * (∫ (y : Space), cB (b_Us (↑x) (↑x_1) (c_am ↑x_2) ↑x_3) (↑x_2) y * f y) ^ 2 = ∑ x, ∑ i, ∑ i_1, ∑ i_2, 1 / 2 * (∫ (y : Space), cB (b_Us (↑i) (↑i_1) (c_am ↑x) ↑i_2) (↑x) y * f y) ^ 2 -/ exact sum_comm_cycle
theorem low (hC : Cm.Facts) (hO : One6.Facts) (hI : Itg6.Facts) (H : Cert6.Facts) (nuc) (hn : ∀ y, vn nuc y = ∑ c : Fin 3, -(6 * b_al c) * (1/‖y-ax (c_cen c)‖)) :
    b_low + nuclearRepulsion nuc - 0.0005*(6*(6-1)) ≤ (molecule 6 3 nuc).groundEnergy := …  -- left out, as it's much like another proof
end
end BH.S6
end
end

-- Module Ub
def Ub.Facts : Prop :=
  ((∑ «i» ∈ Finset.range (20 : ℕ), (∑ «j» ∈ Finset.range (20 : ℕ), (((Numerics.«u_c» «i») * (((Real.sqrt (Real.pi / ((Numerics.«u_a» «i») + (Numerics.«u_a» «j»)))) ^ (3 : ℕ)) * ((((((3 : ℝ) * (Numerics.«u_a» «i»)) * (Numerics.«u_a» «j»)) / ((Numerics.«u_a» «i») + (Numerics.«u_a» «j»))) - (Numerics.«qm_avg_inv» ((1 : ℝ) / ((Numerics.«u_a» «i») + (Numerics.«u_a» «j»))) (0 : ℝ))) + (0.499995 : ℝ)))) * (Numerics.«u_c» «j»)))) < (0 : ℝ)) ∧
  True
section
noncomputable section
namespace BH
open QM Real Finset Numerics QM.ECG
lemma ub_err (x) : |boys 0 x - u_b x| ≤ u_e := by
  unfold u_b; extract_lets i d
  --> i : ℕ;  d : ℝ
  --> ⊢ |boys 0 x - if |d| ≤ u_h then u_tb i 0 + d * (u_tb i 1 + d * (u_tb i 2 + d * (u_tb i 3 + d * u_tb i 4))) else if 0 < x then u_sp * (erf √x / √x) else boys 0 x| ≤ u_e
  have hd : d = u_mid i-x := rfl
  clear_value d i
  split_ifs with h h
  --> h : |d| ≤ u_h
  --> ⊢ |boys 0 x - (u_tb i 0 + d * (u_tb i 1 + d * (u_tb i 2 + d * (u_tb i 3 + d * u_tb i 4))))| ≤ u_e
  · have m : 0 ≤ u_mid i := by unfold u_mid; /-> ⊢ 0 ≤ (↑i + 0.5) / 16 -/ positivity
    have k := intervalIntegral.norm_integral_le_of_norm_le_const (a := 0) (b := 1) (C := u_e) (f := fun t => t^(2*0) * exp (-x*t^2) - ∑ k ∈ range 5, d^k/k.factorial * (t^(2*k) * exp (-u_mid i*t^2))) fun t ht => by
      --> t : ℝ;  ht : t ∈ Set.uIoc 0 1
      --> ⊢ ‖t ^ (2 * 0) * rexp (-x * t ^ 2) - ∑ k ∈ range 5, d ^ k / ↑k.factorial * (t ^ (2 * k) * rexp (-u_mid i * t ^ 2))‖ ≤ u_e
      rw [Set.uIoc_of_le zero_le_one] at ht
      --> ht : t ∈ Set.Ioc 0 1
      have a : |d*t^2| ≤ 0.04 := by rw [abs_mul, abs_sq]; /-> ⊢ |d| * t ^ 2 ≤ 4e-2 -/ exact (mul_le_of_le_one_right (abs_nonneg _) (pow_le_one₀ ht.1.le ht.2)).trans h
      have b := exp_bound (a.trans (by norm_num)) (n := 5) (by omega)
      --> b : |rexp (d * t ^ 2) - ∑ m ∈ range 5, (d * t ^ 2) ^ m / ↑m.factorial| ≤ |d * t ^ 2| ^ 5 * (↑(Nat.succ 5) / (↑(Nat.factorial 5) * ↑5))
      calc _ = |exp (-u_mid i*t^2)| * |exp (d*t^2) - ∑ k ∈ range 5, (d*t^2)^k/k.factorial| := by
            rw [← abs_mul, mul_sub, ← exp_add, mul_sum, norm_eq_abs]; congr 2
            --> ⊢ t ^ (2 * 0) * rexp (-x * t ^ 2) = rexp (-u_mid i * t ^ 2 + d * t ^ 2)
            · rw [hd]; /-> ⊢ t ^ (2 * 0) * rexp (-x * t ^ 2) = rexp (-u_mid i * t ^ 2 + (u_mid i - x) * t ^ 2) -/ ring_nf
            --> ⊢ … = ∑ i_1 ∈ range 5, rexp (-u_mid i * t ^ 2) * ((d * t ^ 2) ^ i_1 / ↑i_1.factorial)
            · congr! 1; /-> a✝ : x✝ ∈ range 5  ⊢ d ^ x✝ / ↑x✝.factorial * (t ^ (2 * x✝) * rexp (-u_mid i * t ^ 2)) = rexp (-u_mid i * t ^ 2) * ((d * t ^ 2) ^ x✝ / ↑x✝.factorial) -/ ring
        _ ≤ _ := (mul_le_of_le_one_left (abs_nonneg _) (by simp; positivity)).trans (b.trans (by grw [a]; /-> ⊢ 4e-2 ^ 5 * (↑(Nat.succ 5) / (↑(Nat.factorial 5) * ↑5)) ≤ u_e -/ norm_num [u_e, Nat.factorial]))
    rw [intervalIntegral.integral_sub (Continuous.intervalIntegrable (by fun_prop) _ _) (Continuous.intervalIntegrable (by fun_prop) _ _), intervalIntegral.integral_finsetSum fun _ _ => Continuous.intervalIntegrable (by fun_prop) _ _] at k
    simp only [intervalIntegral.integral_const_mul, ← boys.eq_1, norm_eq_abs, sub_zero, abs_one, mul_one] at k
    --> k : |boys 0 x - ∑ x ∈ range 5, d ^ x / ↑x.factorial * boys x (u_mid i)| ≤ u_e
    refine le_trans (le_of_eq ?_) k; congr 2; simp only [sum_range_succ, sum_range_zero, u_tb, u_mid]; ring
  --> h✝ : ¬|d| ≤ u_h;  h : 0 < x  ⊢ |boys 0 x - u_sp * (erf √x / √x)| ≤ u_e
  · have := (softCoulomb_eq_boys 1 √x).symm.trans (softCoulomb_eq_erf 1 (sqrt_pos.2 h).ne')
    --> this : 2 * 1 / √π * boys 0 (1 ^ 2 * √x ^ 2) = erf (1 * √x) / √x
    simp only [one_mul, one_pow, sq_sqrt h.le] at this
    --> this : 2 * 1 / √π * boys 0 x = erf √x / √x
    rw [← this, u_sp, show √π/2 * (2*1/√π * boys 0 x) = boys 0 x by field_simp]; /-> ⊢ |boys 0 x - boys 0 x| ≤ u_e -/ norm_num [u_e]
  --> h✝ : ¬|d| ≤ u_h;  h : ¬0 < x  ⊢ |boys 0 x - boys 0 x| ≤ u_e
  norm_num [u_e]
lemma avg_err (u p) : |qm_avg_inv u p - 1/√u * u_b (p/u) / u_sp| ≤ 1/√u * u_e / u_sp := by
  have := ub_err (p/u)
  --> this : |boys 0 (p / u) - u_b (p / u)| ≤ u_e
  rw [show qm_avg_inv u p - 1/√u * u_b (p/u) / u_sp = 1/√u * (boys 0 (p/u)-u_b (p/u)) / u_sp by rw [qm_avg_inv, sqrt_mul pi_pos.le, u_sp]; field_simp, abs_div, abs_mul, u_sp, abs_of_nonneg (a := 1/√u) (by positivity), abs_of_nonneg (a := √π/2) (by positivity)]
  --> ⊢ 1 / √u * |boys 0 (p / u) - u_b (p / u)| / (√π / 2) ≤ 1 / √u * u_e / (√π / 2)
  gcongr
variable {N up : ℕ}
def BB (S : Particles N) (E : ℝ) := form (S.perturb fun _ => -E)
lemma BB_eq {S : Particles N} (W : Weight S.potential) (E) {f g} (hf : Trial f) (hg : Trial g) : BB S E f g = form S f g - E * ∫ x, f x * g x := by
  rw [BB, form_eq (S := S.perturb _) (W.add (Weight.const _)) hf hg, form_eq W hf hg]
  --> ⊢ ∑ i, ∑ k, (∫ (x : Config N), pd (unitOf i k) f x * pd (unitOf i k) g x) / (2 * (S.perturb fun x => -E).mass i) + ∫ (x : Fin N → Space), (S.perturb fun x => -E).potential x * (f x * g x) = (∑ i, ∑ k, (∫ (x : Config N), pd (unitOf i k) f x * pd (unitOf i k) g x) / (2 * S.mass i) + ∫ (x : Fin N → Space), S.potential x * (f x * g x)) - E * ∫ (x : Config N), f x * g x
  simp only [Particles.perturb, add_mul]; rw [integral_add (by fun_prop) (by fun_prop), integral_const_mul]; /-> ⊢ … + ((∫ (a : Fin N → Space), S.potential a * (f a * g a)) + -E * ∫ (a : Fin N → Space), f a * g a) = (∑ i, ∑ k, (∫ (x : Config N), pd (unitOf i k) f x * pd (unitOf i k) g x) / (2 * S.mass i) + …) - E * ∫ (x : Config N), f x * g x -/ ring
lemma form_neg' {S : Particles N} (h : ∀ x, S.potential (-x) = S.potential x) (f g : Config N → ℝ) : form S (fun x => f (-x)) (fun x => g (-x)) = form S f g := by
  have e (f : Config N → ℝ) (v x) : pd v (fun x => f (-x)) x = -pd v f (-x) :=
    congr($((ContinuousLinearEquiv.neg ℝ (M := Config N)).comp_right_fderiv (f := f) (x := x)) v).trans (map_neg (fderiv ℝ f (-x)) v)
  have : (volume : Measure (Config N)).IsNegInvariant := ⟨(volume_preserving_pi fun _ : Fin N => Measure.measurePreserving_neg (volume : Measure Space)).map_eq⟩
  symm; rw [form, ← integral_neg_eq_self]; /-> ⊢ ∫ (x : Config N), ∑ i, ∑ k, pd (unitOf i k) f (-x) * pd (unitOf i k) g (-x) / (2 * S.mass i) + S.potential (-x) * (f (-x) * g (-x)) = form S (fun x => f (-x)) fun x => g (-x) -/ simp only [form, e, h, neg_mul_neg]
def tr (τ : Equiv.Perm (Fin N)) (h : ℕ) (x : Config N) : Config N := (if h/2 = 0 then id else Neg.neg) (if h%2 = 0 then x else x ∘ τ)
def sy (up : ℕ) (τ : Equiv.Perm (Fin N)) (f : Config N → ℝ) (x : Config N) := ∑ h ∈ range 4, 1 * antisym up f (tr τ h x)
lemma tr_perm {f : Config N → ℝ} (hf : Trial f) (τ : Equiv.Perm (Fin N)) : Trial fun x => f (x ∘ τ) := hf.comp (Proper.perm τ)
lemma tr_trial {f : Config N → ℝ} (hf : Trial f) (τ h) : Trial fun x => f (tr τ h x) := by
  have n : Trial fun x => f (-x) := by fun_prop
  unfold tr; split_ifs; /-> h✝¹ : h / 2 = 0;  h✝ : h % 2 = 0  ⊢ Trial fun x => f (id x) -/ exacts [hf, tr_perm hf τ, n, tr_perm n τ]
theorem upper (nuc) (E : ℝ) (hn : ∀ x, (molecule N up nuc).potential (-x) = (molecule N up nuc).potential x) (τ : Equiv.Perm (Fin N)) (t2 : ∀ i, τ (τ i) = i) (tu : ∀ i, (τ i).1 < up ↔ ¬ i.1 < up) (hq : 0 < qm_perms N up)
    (n : ℕ) (c : ℕ → ℝ) (g : ℕ → Config N → ℝ) (hg : ∀ i<n, Trial (g i))
    (H : ∑ i ∈ range n, ∑ j ∈ range n, (if j < i then 2 else if j = i then 1 else 0) * c i * c j * ∑ h ∈ range 4, ∑ p ∈ range (qm_perms N up), qm_perm_sign N up p * BB (molecule N up nuc) E (g i) (fun x => g j (tr τ h x ∘ (spinPerm N up p).symm)) < 0) : (molecule N up nuc).groundEnergy < E := by
  have R := regular_molecule N up nuc
  --> R : Regular (molecule N up nuc)
  let S := (molecule N up nuc).perturb fun _ => -E
  have W : Weight S.potential := R.weight.add (Weight.const _)
  have ts {f} (hf : Trial f) : Trial (sy up τ f) := Trial.sum _ fun h _ => (tr_trial (trial_antisym up hf) τ h).tempered_mul (Tempered.const _)
  have ps (f) : Pauli up (sy up τ f) := fun i j a b x => by
    --> f : Config N → ℝ;  i j : Fin N;  a : i ≠ j;  b : ↑i < up ↔ ↑j < up;  x : Fin N → Space
    --> ⊢ sy up τ f (x ∘ ⇑(Equiv.swap i j)) = -sy up τ f x
    simp only [sy, one_mul, ← sum_neg_distrib]; congr! 1 with h
    --> h : ℕ;  a✝ : h ∈ range 4  ⊢ antisym up f (tr τ h (x ∘ ⇑(Equiv.swap i j))) = -antisym up f (tr τ h x)
    have e : (x ∘ Equiv.swap i j) ∘ τ = (x ∘ τ) ∘ Equiv.swap (τ i) (τ j) := by ext1 k; /-> k : Fin N  ⊢ ((x ∘ ⇑(Equiv.swap i j)) ∘ ⇑τ) k = ((x ∘ ⇑τ) ∘ ⇑(Equiv.swap (τ i) (τ j))) k -/ simp only [Function.comp, τ.injective.map_swap, t2]
    have p1 := pauli_antisym up f i j a b
    --> p1 : ∀ (x : Fin N → Space), antisym up f (x ∘ ⇑(Equiv.swap i j)) = -antisym up f x
    have p2 := pauli_antisym up f (τ i) (τ j) (τ.injective.ne a) (by simp only [tu, b])
    --> p2 : ∀ (x : Fin N → Space), antisym up f (x ∘ ⇑(Equiv.swap (τ i) (τ j))) = -antisym up f x
    unfold tr; rw [e]; split_ifs; /-> h✝¹ : h / 2 = 0;  h✝ : h % 2 = 0  ⊢ antisym up f (id (x ∘ ⇑(Equiv.swap i j))) = -antisym up f (id x) -/ exacts [p1 x, p2 _, p1 (-x), p2 (-(x ∘ τ))]
  have fp (σ : Equiv.Perm (Fin N)) := Antisymmetry.form_permute (S := S) σ (fun _ => rfl) fun x => congrArg (· + -E) (molecule_potential_comp nuc σ x)
  --> fp : ∀ (σ : Equiv.Perm (Fin N)) (f g : Config N → ℝ), (form S (fun x => f (x ∘ ⇑σ)) fun x => g (x ∘ ⇑σ)) = form S f g
  have fn := form_neg' (S := S) fun x => congrArg (· + -E) (hn x)
  --> fn : ∀ (f g : Config N → ℝ), (form S (fun x => f (-x)) fun x => g (-x)) = form S f g
  have key {f g} (hf : Trial f) (hg : Trial g) : form S (sy up τ f) (sy up τ g) = 4 * (qm_perms N up * form S f (sy up τ g)) := by
    have a : form S (antisym up f) (sy up τ g) = qm_perms N up * form S f (sy up τ g) := by
      unfold antisym; rw [form_sum W _ _ (fun _ _ => tr_perm hf _) (ts hg), sum_congr rfl (g := fun _ => form S f (sy up τ g))]; /-> ⊢ ∑ x ∈ range (qm_perms N up), form S f (sy up τ g) = ↑(qm_perms N up) * form S f (sy up τ g) -/ simp
      --> ⊢ ∀ x ∈ range (qm_perms N up), qm_perm_sign N up x * form S (fun x_1 => f (x_1 ∘ ⇑(Equiv.symm (spinPerm N up x)))) (sy up τ g) = form S f (sy up τ g)
      intro p _
      --> p : ℕ;  a✝ : p ∈ range (qm_perms N up)
      --> ⊢ qm_perm_sign N up p * form S (fun x => f (x ∘ ⇑(Equiv.symm (spinPerm N up p)))) (sy up τ g) = form S f (sy up τ g)
      have s : qm_perm_sign N up p * qm_perm_sign N up p = 1 ∨ True := .inr trivial
      rw [← fp (spinPerm N up p).symm f, form_comm, ← form_const_mul, form_comm]; congr 1; ext x
      --> x : Config N  ⊢ qm_perm_sign N up p * sy up τ g x = sy up τ g (x ∘ ⇑(Equiv.symm (spinPerm N up p)))
      have h1 := pauli_spinPerm (ps g) p (x ∘ (spinPerm N up p).symm)
      --> h1 : sy up τ g ((x ∘ ⇑(Equiv.symm (spinPerm N up p))) ∘ ⇑(spinPerm N up p)) = qm_perm_sign N up p * sy up τ g (x ∘ ⇑(Equiv.symm (spinPerm N up p)))
      simp only [Function.comp_assoc, Equiv.symm_comp_self, Function.comp_id] at h1
      --> h1 : sy up τ g x = qm_perm_sign N up p * sy up τ g (x ∘ ⇑(Equiv.symm (spinPerm N up p)))
      have s2 : ∀ N p, qm_perm_sign N up p * qm_perm_sign N up p = 1 := by
        intro N; induction N with
        --> ⊢ ∀ (p : ℕ), qm_perm_sign 0 up p * qm_perm_sign 0 up p = 1
        | zero => intro p; rw [qm_perm_sign]; simp
        --> hn : ∀ (x : Fin N✝ → Space), (molecule N✝ up nuc).potential (-x) = (molecule N✝ up nuc).potential x
        --> τ : Equiv.Perm (Fin N✝);  t2 : ∀ (i : Fin N✝), τ (τ i) = i
        --> tu : ∀ (i : Fin N✝), ↑(τ i) < up ↔ ¬↑i < up;  hq : 0 < qm_perms N✝ up;  g✝ : ℕ → Config N✝ → ℝ
        --> H : (∑ i ∈ range n, ∑ j ∈ range n, … * ∑ h ∈ range 4, ∑ p ∈ range (qm_perms N✝ up), qm_perm_sign N✝ up p * BB (molecule N✝ up nuc) E (g✝ i) fun x => g✝ j (tr τ h x ∘ ⇑(Equiv.symm (spinPerm N✝ up p)))) < 0
        --> R : Regular (molecule N✝ up nuc);  S : Particles N✝
        --> ts : ∀ {f : Config N✝ → ℝ}, Trial f → Trial (sy up τ f)
        --> ps : ∀ (f : Config N✝ → ℝ), Pauli up (sy up τ f)
        --> fp : ∀ (σ : Equiv.Perm (Fin N✝)) (f g : Config N✝ → ℝ), …
        --> fn : ∀ (f g : Config N✝ → ℝ), (form S (fun x => f (-x)) fun x => g (-x)) = form S f g
        --> f g : Config N✝ → ℝ;  a✝ : p ∈ range (qm_perms N✝ up)
        --> s : qm_perm_sign N✝ up p * qm_perm_sign N✝ up p = 1 ∨ True;  x : Config N✝
        --> h1 : sy up τ g x = qm_perm_sign N✝ up p * sy up τ g (x ∘ ⇑(Equiv.symm (spinPerm N✝ up p)))
        --> ih : ∀ (p : ℕ), qm_perm_sign N up p * qm_perm_sign N up p = 1
        --> ⊢ ∀ (p : ℕ), qm_perm_sign (N + 1) up p * qm_perm_sign (N + 1) up p = 1
        | succ N ih => intro p; rw [qm_perm_sign]; simp only [Nat.succ_ne_zero, if_false]; /-> a✝ : p✝ ∈ range (qm_perms N✝ up);  s : qm_perm_sign N✝ up p✝ * qm_perm_sign N✝ up p✝ = 1 ∨ True;  h1 : sy up τ g x = qm_perm_sign N✝ up p✝ * sy up τ g (x ∘ ⇑(Equiv.symm (spinPerm N✝ up p✝)))  ⊢ (if p % qm_choices (N + 1) up = 0 then 1 else -1) * qm_perm_sign (N + 1 - 1) up (p / qm_choices (N + 1) up) * ((if p % qm_choices (N + 1) up = 0 then 1 else -1) * qm_perm_sign (N + 1 - 1) up (p / qm_choices (N + 1) up)) = 1 -/ split_ifs <;> simp [ih]
      rw [h1, ← mul_assoc, s2, one_mul]
    rw [← a]; refine (form_sum W _ _ (fun _ _ => tr_trial (trial_antisym up hf) _ _) (ts hg)).trans ?_
    --> ⊢ ∑ i ∈ range 4, 1 * form S (fun x => antisym up f (tr τ i x)) (sy up τ g) = 4 * form S (antisym up f) (sy up τ g)
    rw [sum_congr rfl (g := fun _ => form S (antisym up f) (sy up τ g))]; /-> ⊢ ∑ x ∈ range 4, form S (antisym up f) (sy up τ g) = 4 * form S (antisym up f) (sy up τ g) -/ simp
    --> ⊢ ∀ x ∈ range 4, 1 * form S (fun x_1 => antisym up f (tr τ x x_1)) (sy up τ g) = form S (antisym up f) (sy up τ g)
    intro h hh
    --> h : ℕ;  hh : h ∈ range 4
    --> ⊢ 1 * form S (fun x => antisym up f (tr τ h x)) (sy up τ g) = form S (antisym up f) (sy up τ g)
    have e : sy up τ g = fun x => sy up τ g (tr τ h x) := by
      ext x
      --> x : Config N  ⊢ sy up τ g x = sy up τ g (tr τ h x)
      have a (x : Config N) : (x ∘ τ) ∘ τ = x ∧ (-x) ∘ τ = -(x ∘ τ) := ⟨by ext1; simp [t2], rfl⟩
      rw [mem_range] at hh; /-> hh : h < 4 -/ interval_cases h <;> simp [sy, sum_range_succ, tr, a] <;> ring
    rw [one_mul]; conv_lhs => rw [e]
    --> ⊢ (form S (fun x => antisym up f (tr τ h x)) fun x => sy up τ g (tr τ h x)) = form S (antisym up f) (sy up τ g)
    unfold tr; split_ifs; /-> h✝¹ : h / 2 = 0;  h✝ : h % 2 = 0  ⊢ (form S (fun x => antisym up f (id x)) fun x => sy up τ g (id x)) = form S (antisym up f) (sy up τ g) -/ exacts [rfl, fp τ _ _, fn _ _, (fp τ (fun x => antisym up f (-x)) (fun x => sy up τ g (-x))).trans (fn _ _)]
  have tg (i) (hi : i ∈ range n) := hg i (mem_range.1 hi)
  --> tg : ∀ i ∈ range n, Trial (g i)
  have T : Trial fun x => ∑ i ∈ range n, c i * sy up τ (g i) x := Trial.sum _ fun i hi => (ts (tg i hi)).tempered_mul (Tempered.const _)
  refine R.groundEnergy_lt ((smoothable_pauli up).admits T fun i j a b x => by simp [ps _ i j a b]) ?_
  --> ⊢ ((molecule N up nuc).energy fun x => ∑ i ∈ range n, c i * sy up τ (g i) x) < E * ∫ (x : Config N), (∑ i ∈ range n, c i * sy up τ (g i) x) ^ 2
  simp only [sq]; rw [← sub_neg, ← form_self, ← BB_eq R.weight E T T, BB, form_sum_sum W _ _ _ _ (fun i hi => ts (tg i hi)) (fun i hi => ts (tg i hi))]
  --> ⊢ ∑ i ∈ range n, ∑ j ∈ range n, c i * form S (sy up τ (g i)) (sy up τ (g j)) * c j < 0
  refine lt_of_eq_of_lt ?_ (mul_neg_of_pos_of_neg (a := 4*(qm_perms N up:ℝ)) (by positivity) H)
  --> ⊢ … = 4 * ↑(qm_perms N up) * ∑ i ∈ range n, ∑ j ∈ range n, (if j < i then 2 else if j = i then 1 else 0) * c i * c j * ∑ h ∈ range 4, ∑ p ∈ range (qm_perms N up), qm_perm_sign N up p * BB (molecule N up nuc) E (g i) fun x => g j (tr τ h x ∘ ⇑(Equiv.symm (spinPerm N up p)))
  trans ∑ i ∈ range n, ∑ j ∈ range n, (if j < i then 2 else if j = i then 1 else 0) * c i * c j * form S (sy up τ (g i)) (sy up τ (g j))
  --> ⊢ … = ∑ i ∈ range n, ∑ j ∈ range n, … * form S (sy up τ (g i)) (sy up τ (g j))
  · refine mul_left_cancel₀ two_ne_zero ?_
    --> ⊢ 2 * ∑ i ∈ range n, ∑ j ∈ range n, c i * form S (sy up τ (g i)) (sy up τ (g j)) * c j = 2 * ∑ i ∈ range n, ∑ j ∈ range n, (if j < i then 2 else if j = i then 1 else 0) * c i * c j * form S (sy up τ (g i)) (sy up τ (g j))
    rw [two_mul, two_mul]; conv_rhs => arg 2; rw [sum_comm]
    --> ⊢ … + ∑ i ∈ range n, ∑ j ∈ range n, c i * … * c j = ∑ i ∈ range n, ∑ j ∈ range n, (if j < i then 2 else if j = i then 1 else 0) * c i * c j * form S (sy up τ (g i)) (sy up τ (g j)) + ∑ y ∈ range n, ∑ x ∈ range n, (if y < x then 2 else if y = x then 1 else 0) * c x * c y * form S (sy up τ (g x)) (sy up τ (g y))
    simp only [← sum_add_distrib]; congr! 2 with i _ j; rw [form_comm (φ := sy up τ (g j))]; /-> i : ℕ;  a✝¹ : i ∈ range n;  j : ℕ;  a✝ : j ∈ range n  ⊢ … + … = … + (if i < j then 2 else if i = j then 1 else 0) * c j * c i * form S (sy up τ (g i)) (sy up τ (g j)) -/ split_ifs <;> first | omega | ring1
  --> ⊢ ∑ i ∈ range n, ∑ j ∈ range n, … * form S (sy up τ (g i)) (sy up τ (g j)) = 4 * ↑(qm_perms N up) * ∑ i ∈ range n, ∑ j ∈ range n, (if j < i then 2 else if j = i then 1 else 0) * c i * c j * …
  rw [mul_sum]; refine sum_congr rfl fun i hi => ?_; rw [mul_sum]; refine sum_congr rfl fun j hj => ?_
  --> i : ℕ;  hi : i ∈ range n;  j : ℕ;  hj : j ∈ range n  ⊢ … = 4 * ↑(qm_perms N up) * (… * …)
  rw [key (tg i hi) (tg j hj), mul_left_comm (4*_), mul_assoc 4]; congr 3
  --> ⊢ form S (g i) (sy up τ (g j)) = …
  rw [form_comm]; refine (form_sum W _ _ (fun _ _ => tr_trial (trial_antisym up (tg j hj)) _ _) (tg i hi)).trans (sum_congr rfl fun h _ => ?_)
  --> h : ℕ;  x✝ : h ∈ range 4  ⊢ 1 * form S (fun x => antisym up (g j) (tr τ h x)) (g i) = …
  rw [one_mul]; refine (form_sum W _ _ (fun _ _ => tr_trial (tr_perm (tg j hj) _) _ _) (tg i hi)).trans (sum_congr rfl fun p _ => ?_)
  --> p : ℕ;  x✝ : p ∈ range (qm_perms N up)
  --> ⊢ qm_perm_sign N up p * form S (fun x => …) (g i) = qm_perm_sign N up p * BB (molecule N up nuc) E (g i) fun x => g j (tr τ h x ∘ ⇑(Equiv.symm (spinPerm N up p)))
  rw [form_comm]; /-> ⊢ (qm_perm_sign N up p * form S (g i) …) = qm_perm_sign N up p * BB (molecule N up nuc) E (g i) fun x => g j (tr τ h x ∘ ⇑(Equiv.symm (spinPerm N up p))) -/ rfl
lemma ax0 : (!₂[0,0,0] : Space) = 0 := by ext i; fin_cases i <;> rfl
lemma hyd_low : -0.5 ≤ (molecule 1 1 hydrogen).groundEnergy := by
  refine (regular_molecule ..).le_groundEnergy_iff.2 fun ψ hψ _ => ?_
  --> ψ : (Fin 1 → Space) → ℝ;  hψ : Test ψ;  x✝ : (molecule 1 1 hydrogen).Allowed ψ
  --> ⊢ -0.5 * ∫ (x : Fin 1 → Space), ψ x ^ 2 ≤ (molecule 1 1 hydrogen).energy ψ
  have := lift₁ (t := (∅ : Finset ℕ)) (M := 0) (f := 0) (e := -0.5) (v := fun x => -1/‖x-0‖) hψ 0 (by fun_prop) (by simp) fun u hu => by
    --> u : Space → ℝ;  hu : Test u
    --> ⊢ -0.5 * ∫ (y : Space), u y ^ 2 ≤ form₁ (fun x => -1 / ‖x - 0‖) u u + ∑ a ∈ ∅, ∑ b ∈ ∅, 0 a b * ((∫ (y : Space), 0 a y * u y) * ∫ (y : Space), 0 b y * u y)
    have := hydrogen_shells one_pos 0 0 hu; simp [hydrogenShells, bohrLevel] at this ⊢; /-> this : -1 / 2 * ∫ (x : Space), u x ^ 2 ≤ form₁ (fun x => -1 / ‖x‖) u u  ⊢ -(0.5 * ∫ (y : Space), u y ^ 2) ≤ form₁ (fun x => -1 / ‖x‖) u u -/ linarith
  --> this : -0.5 * ∫ (x : Config 1), ψ x ^ 2 ≤ ((∫ (x : Config 1), gradSqOf 0 ψ x) / 2 + ∫ (x : Config 1), -1 / ‖x 0 - 0‖ * ψ x ^ 2) + ∑ a ∈ ∅, ∑ b ∈ ∅, 0 a b * rdm₁ ψ 0 (0 a) (0 b)
  rw [energy_eq (regular_molecule ..).weight hψ.trial]
  --> ⊢ … ≤ ∑ i, (∫ (x : Config 1), gradSqOf i ψ x) / (2 * (molecule 1 1 hydrogen).mass i) + ∫ (x : Fin 1 → Space), (molecule 1 1 hydrogen).potential x * ψ x ^ 2
  simpa [molecule, coulomb, hydrogen, nuclearRepulsion, ax0, neg_div, show Iio (0 : Fin 1) = ∅ by decide] using this
lemma hyd_up (h : Ub.Facts) : (molecule 1 1 hydrogen).groundEnergy < -0.499995 := by
  let A (i : ℕ) : Matrix (Fin 1) (Fin 1) ℝ := .diagonal fun _ => u_a i
  have p (i) : (A i).PosDef := .diagonal fun _ => exp_pos _
  have t (i) := trial_gauss (p i) 0
  --> t : ∀ (i : ℕ), Trial (gauss (A i) 0)
  have R := regular_molecule 1 1 hydrogen
  --> R : Regular (molecule 1 1 hydrogen)
  have T : Trial fun x => ∑ i ∈ range 20, u_c i * gauss (A i) 0 x := Trial.sum _ fun i _ => (t i).tempered_mul (Tempered.const _)
  refine R.groundEnergy_lt ((smoothable_pauli 1).admits T fun i j a => absurd (Subsingleton.elim _ _) a) ?_
  --> ⊢ ((molecule 1 1 hydrogen).energy fun x => ∑ i ∈ range 20, u_c i * gauss (A i) 0 x) < -0.499995 * ∫ (x : Config 1), (∑ i ∈ range 20, u_c i * gauss (A i) 0 x) ^ 2
  simp only [sq]; rw [← sub_neg, ← form_self, ← BB_eq R.weight _ T T, BB, form_sum_sum (S := Particles.perturb _ _) (R.weight.add (Weight.const _)) _ _ _ _ (fun i _ => t i) (fun i _ => t i)]
  --> ⊢ ∑ i ∈ range 20, ∑ j ∈ range 20, u_c i * form ((molecule 1 1 hydrogen).perturb fun x => - -0.499995) (gauss (A i) 0) (gauss (A j) 0) * u_c j < 0
  refine lt_of_eq_of_lt (sum_congr rfl fun i _ => sum_congr rfl fun j _ => ?_) h.1
  --> i : ℕ;  x✝¹ : i ∈ range 20;  j : ℕ;  x✝ : j ∈ range 20
  --> ⊢ … = u_c i * (√(π / (u_a i + u_a j)) ^ 3 * (3 * u_a i * u_a j / (u_a i + u_a j) - qm_avg_inv (1 / (u_a i + u_a j)) 0 + 0.499995)) * u_c j
  congr 2
  --> ⊢ … = √(π / (u_a i + u_a j)) ^ 3 * …
  rw [← BB, BB_eq R.weight _ (t i) (t j), form_gauss R.weight (p i) (p j), integral_gauss_mul (p i) (p j), avg_molecule ((p i).add (p j)).inv]
  have c : centre (A i) (A j) 0 0 = 0 := by ext1; /-> x✝ : Fin 1  ⊢ centre (A i) (A j) 0 0 x✝ = 0 x✝ -/ simp [centre, act, combo]
  simp [overlap, kineticRatio, c, gauss, combo, cov, molecule, hydrogen, nuclearRepulsion, ax0, show Iio (0 : Fin 1) = ∅ by decide]
  --> ⊢ √(π / (A i 0 0 + A j 0 0)) ^ 3 * (3 * (A i 0 0 * (A i 0 0 + A j 0 0)⁻¹ * A j 0 0) + -qm_avg_inv (A i 0 0 + A j 0 0)⁻¹ 0) + 0.499995 * √(π / (A i 0 0 + A j 0 0)) ^ 3 = √(π / (u_a i + u_a j)) ^ 3 * (3 * u_a i * u_a j / (u_a i + u_a j) - qm_avg_inv (u_a i + u_a j)⁻¹ 0 + 0.499995)
  simp [A, Matrix.mulVec, dotProduct]; /-> ⊢ √(π / (u_a i + u_a j)) ^ 3 * (3 * (u_a i * (u_a i + u_a j)⁻¹ * u_a j) + -qm_avg_inv (u_a i + u_a j)⁻¹ 0) + 0.499995 * √(π / (u_a i + u_a j)) ^ 3 = … -/ ring
end BH
end
end

-- Module Up4
def Up4.Facts : Prop :=
  (∀ «n» : ℕ, «n» < (Numerics.«a_un») → (∀ «i» : ℕ, «i» < (4 : ℕ) → (∀ «j» : ℕ, «j» < (4 : ℕ) → ((Numerics.«a_uA» «n» «i» «j») = (Numerics.«a_uA» «n» «j» «i»))))) ∧
  (∀ «n» : ℕ, «n» < (Numerics.«a_un») → (Numerics.psd (4 : ℕ) fun «i» «j» : ℕ => ((Numerics.«a_uA» «n» «i» «j») - (if («i» = «j») then (0.00001 : ℝ) else (0 : ℝ))))) ∧
  (((∑ «i» ∈ Finset.range (Numerics.«a_un»), (∑ «j» ∈ Finset.range (Numerics.«a_un»), (if («j» ≤ «i») then (∑ «h» ∈ Finset.range (4 : ℕ), (∑ «p» ∈ Finset.range (Numerics.«qm_perms» (4 : ℕ) (2 : ℕ)), (Numerics.«a_el» ((((if («j» < «i») then (2 : ℝ) else (if («j» = «i») then (1 : ℝ) else ((0 : ℝ)))) * (Numerics.«a_uc» «i»)) * (Numerics.«a_uc» «j»)) * (Numerics.«qm_perm_sign» (4 : ℕ) (2 : ℕ) «p»)) «i» «j» «h» «p»))) else (0 : ℝ))))) < (0 : ℝ)) ∧
  True
section
noncomputable section
namespace BH.S4
open QM Real Finset Numerics QM.ECG
def zp (s : ℕ → ℝ) (i k : ℕ) := if k = 2 then s i else 0
lemma zp_ax (s i) : points 4 (zp s) i = ax (s i) := by ext k; /-> k : Fin 3  ⊢ (points 4 (zp s) i).ofLp k = (ax (s ↑i)).ofLp k -/ fin_cases k <;> rfl
lemma el_le (w a b h p) (hA : (square 4 (a_uA a)).PosDef) (hB : (square 4 fun i j => a_uA b (a_pm h p i) (a_pm h p j)).PosDef) :
    w * BB (molecule 4 2 beryllium) a_uE (gauss (square 4 (a_uA a)) (points 4 (zp (a_us a)))) (gauss (square 4 fun i j => a_uA b (a_pm h p i) (a_pm h p j)) (points 4 (zp fun i => a_ut b h (a_pm h p i)))) ≤ a_el w a b h p := by
  have W := (regular_molecule 4 2 beryllium).weight
  --> W : Weight (molecule 4 2 beryllium).potential
  have el (K : ℕ → ℕ → ℝ) (k i j) : (if i = k then (if j = k then 1/K k k else -(K k j/K k k)) else if j = k then K i k/K k k else K i j-K i k*(K k j/K k k)) = qm_eliminate k i j (K i j) (K i k) (K k j) (K k k) := by unfold qm_eliminate; /-> ⊢ … = if i = k then (if j = k then 1 else -K k j) / K k k else if j = k then K i k / K k k else K i j - K i k * K k j / K k k -/ split_ifs <;> ring
  unfold a_el; extract_lets -merge K0 P0 K1 P1 K2 P2 K3 P3 K4 v m y u r rn S T V e
  --> K0 : ℕ → ℕ → ℝ;  P0 : ℕ → ℝ;  K1 : ℕ → ℕ → ℝ;  P1 : ℕ → ℝ;  K2 : ℕ → ℕ → ℝ;  P2 : ℕ → ℝ
  --> K3 : ℕ → ℕ → ℝ;  P3 : ℕ → ℝ;  K4 : ℕ → ℕ → ℝ;  v m y : ℕ → ℝ;  u r : ℕ → ℕ → ℝ;  rn : ℕ → ℝ
  --> S T V e : ℝ  ⊢ … ≤ w * S * (T + V + a_sh) + |w * S| * e
  have k0 : K0 = eliminate K0 0 := rfl
  have k1 : K1 = eliminate K0 1 := by ext i j; rw [eliminate, ← k0]; /-> i j : ℕ  ⊢ K1 i j = (fun i j => have B := K0; qm_eliminate 0 i j (B i j) (B i 0) (B 0 j) (B 0 0)) i j -/ exact el K0 0 i j
  have k2 : K2 = eliminate K0 2 := by ext i j; rw [eliminate, ← k1]; /-> i j : ℕ  ⊢ K2 i j = (fun i j => have B := K1; qm_eliminate 1 i j (B i j) (B i 1) (B 1 j) (B 1 1)) i j -/ exact el K1 1 i j
  have k3 : K3 = eliminate K0 3 := by ext i j; rw [eliminate, ← k2]; /-> i j : ℕ  ⊢ K3 i j = (fun i j => have B := K2; qm_eliminate 2 i j (B i j) (B i 2) (B 2 j) (B 2 2)) i j -/ exact el K2 2 i j
  have k4 : K4 = eliminate K0 4 := by ext i j; rw [eliminate, ← k3]; /-> i j : ℕ  ⊢ K4 i j = (fun i j => have B := K3; qm_eliminate 3 i j (B i j) (B i 3) (B 3 j) (B 3 3)) i j -/ exact el K3 3 i j

  obtain ⟨e1,e2,e3,e4⟩ := of_tables hA hB (zp (a_us a)) (zp fun i => a_ut b h (a_pm h p i)) K0 K4 (zp m) rfl k4 (by
    --> ⊢ zp m = fun i k => ∑ j ∈ range 4, K4 i j * ∑ l ∈ range 4, (a_uA a j l * zp (a_us a) l k + a_uA b (a_pm h p j) (a_pm h p l) * zp (fun i => a_ut b h (a_pm h p i)) l k)
    ext i k; unfold zp; split_ifs
    --> i k : ℕ;  h✝ : k = 2
    --> ⊢ m i = ∑ x ∈ range 4, K4 i x * ∑ x_1 ∈ range 4, (a_uA a x x_1 * a_us a x_1 + a_uA b (a_pm h p x) (a_pm h p x_1) * (fun i => a_ut b h (a_pm h p i)) x_1)
    · simp only [sum_add_distrib]; /-> ⊢ m i = ∑ x ∈ range 4, K4 i x * (∑ x_1 ∈ range 4, a_uA a x x_1 * a_us a x_1 + ∑ x_1 ∈ range 4, a_uA b (a_pm h p x) (a_pm h p x_1) * a_ut b h (a_pm h p x_1)) -/ rfl
    --> i k : ℕ;  h✝ : ¬k = 2
    --> ⊢ 0 = ∑ x ∈ range 4, K4 i x * ∑ x_1 ∈ range 4, (a_uA a x x_1 * 0 + a_uA b (a_pm h p x) (a_pm h p x_1) * 0)
    simp)
  --> e1 : (square 4 (a_uA a) + square 4 fun i j => a_uA b (a_pm h p i) (a_pm h p j))⁻¹ = square 4 K4
  --> e2 : centre (square 4 (a_uA a)) (square 4 fun i j => a_uA b (a_pm h p i) (a_pm h p j)) (points 4 (zp (a_us a))) (points 4 (zp fun i => a_ut b h (a_pm h p i))) = points 4 (zp m)
  --> e3 : overlap (square 4 (a_uA a)) (square 4 fun i j => a_uA b (a_pm h p i) (a_pm h p j)) (points 4 (zp (a_us a))) (points 4 (zp fun i => a_ut b h (a_pm h p i))) = rexp (∑ i ∈ range 4, ∑ k ∈ range 3, (zp (a_us a) i k - zp (fun i => a_ut b h (a_pm h p i)) i k) * ∑ j ∈ range 4, a_uA a i j * (zp m j k - zp (a_us a) j k)) * √(π ^ 4 / ∏ k ∈ range 4, eliminate K0 k k k) ^ 3
  --> e4 : ∀ (i : Fin 4), kineticRatio (square 4 (a_uA a)) (square 4 fun i j => a_uA b (a_pm h p i) (a_pm h p j)) (points 4 (zp (a_us a))) (points 4 (zp fun i => a_ut b h (a_pm h p i))) i = 3 * ∑ j ∈ range 4, a_uA a (↑i) j * ∑ l ∈ range 4, K4 j l * a_uA b (a_pm h p ↑i) (a_pm h p l) - 2 * ∑ k ∈ range 3, (∑ j ∈ range 4, a_uA a (↑i) j * (zp m j k - zp (a_us a) j k)) ^ 2
  rw [BB_eq W _ (trial_gauss hA _) (trial_gauss hB _), form_gauss W hA hB, integral_gauss_mul hA hB, avg_molecule (hA.add hB).inv, e1, e2]
  have s3 (f : ℕ → ℝ) : ∑ k ∈ range 3, f k = f 0+f 1+f 2 := by simp [sum_range_succ]
  have hy (i) : ∑ j ∈ range 4, a_uA a i j * (m j-a_us a j) = y i := by simp only [mul_sub, sum_sub_distrib]; /-> ⊢ ∑ x ∈ range 4, a_uA a i x * m x - ∑ x ∈ range 4, a_uA a i x * a_us a x = y i -/ rfl
  simp only [s3, zp, Nat.reduceEqDiff, if_true, if_false, sub_self, mul_zero, zero_mul, sum_const_zero, zero_add, hy, prod_range_succ, prod_range_zero, one_mul, ← k0, ← k1, ← k2, ← k3, zero_pow two_ne_zero] at e3 e4
  --> e3 : … = rexp (∑ x ∈ range 4, (a_us a x - a_ut b h (a_pm h p x)) * y x) * √(π ^ 4 / (K0 0 0 * K1 1 1 * K2 2 2 * K3 3 3)) ^ 3
  --> e4 : ∀ (i : Fin 4), … = … - 2 * y ↑i ^ 2  ⊢ (long)
  have e3 : overlap _ _ _ _ = S := e3
  --> e3 : overlap (square 4 (a_uA a)) (square 4 fun i j => a_uA b (a_pm h p i) (a_pm h p j)) (points 4 (zp (a_us a))) (points 4 (zp fun i => a_ut b h (a_pm h p i))) = S
  --> ⊢ (long)
  have eT : ∑ i, kineticRatio (square 4 (a_uA a)) (square 4 fun i j => a_uA b (a_pm h p i) (a_pm h p j)) (points 4 (zp (a_us a))) (points 4 (zp fun i => a_ut b h (a_pm h p i))) i / (molecule 4 2 beryllium).mass i = T := by
    simp only [e4, molecule, div_one]; /-> ⊢ ∑ i, (3 * ∑ j ∈ range 4, a_uA a (↑i) j * ∑ l ∈ range 4, K4 j l * a_uA b (a_pm h p ↑i) (a_pm h p l) - 2 * y ↑i ^ 2) = T -/ exact (sum_range fun i => 3 * ∑ j ∈ range 4, a_uA a i j * ∑ l ∈ range 4, K4 j l * a_uA b (a_pm h p i) (a_pm h p l) - 2 * y i^2).symm
  have nx (a b) : ‖ax a-ax b‖^2 = (a-b)^2 := by rw [nax]; /-> ⊢ (ax a).ofLp 0 ^ 2 + (ax a).ofLp 1 ^ 2 + ((ax a).ofLp 2 - b) ^ 2 = (a - b) ^ 2 -/ simp [ax]
  have eR : nuclearRepulsion beryllium = 0 := by
    have (a b : ℝ) : ‖ax a-ax b‖ = |a-b| := by rw [← sqrt_sq_eq_abs, ← nx, sqrt_sq (norm_nonneg _)]
    simp only [beryllium, ← ax.eq_1, nuclearRepulsion, List.map, this]; /-> ⊢ [].sum + 0 = 0 -/ norm_num
  rw [e3, eT, eR]
  --> ⊢ w * (S * (T + (∑ i, (∑ j < i, qm_avg_inv (square 4 K4 i i - square 4 K4 i j - square 4 K4 j i + square 4 K4 j j) (‖points 4 (zp m) i - points 4 (zp m) j‖ ^ 2) - (List.map (fun n => n.1 * qm_avg_inv (square 4 K4 i i) (‖points 4 (zp m) i - n.2‖ ^ 2)) beryllium).sum) + 0)) - a_uE * S) ≤ …
  suffices k : ∀ X : ℝ, |X-V| ≤ e → w * (S * (T + (X + 0)) - a_uE * S) ≤ w * S * (T+V+a_sh) + |w*S| * e by
    --> k : ∀ (X : ℝ), |X - V| ≤ e → w * (S * (T + (X + 0)) - a_uE * S) ≤ w * S * (T + V + a_sh) + |w * S| * e
    apply k
    --> ⊢ |… - V| ≤ e
    simp only [V, e]; rw [sum_range, sum_range, sum_mul, sum_div, sum_div, ← sum_sub_distrib]
    refine (abs_sum_le_sum_abs _ _).trans (sum_le_sum fun i _ => ?_)
    --> i : Fin 4;  x✝ : i ∈ univ
    --> ⊢ |… - … - (∑ j ∈ range ↑i, r (↑i) j * u_b ((m ↑i - m j) ^ 2 / u (↑i) j) - rn ↑i * ∑ c ∈ range 1, u_Z c * u_b ((m ↑i - u_cen c) ^ 2 / K4 ↑i ↑i)) / u_sp| ≤ (∑ j ∈ range ↑i, r (↑i) j + rn ↑i * 4) * u_e / u_sp
    have si (f : ℕ → ℝ) : ∑ j ∈ range i, f j = ∑ j ∈ Iio i, f j := by rw [← Nat.Iio_eq_range, ← Fin.map_valEmbedding_Iio, sum_map]; /-> ⊢ ∑ x < i, f (Fin.valEmbedding x) = ∑ j < i, f ↑j -/ rfl
    rw [sub_div, sub_sub_sub_comm, add_mul, add_div]; refine (abs_sub _ _).trans (add_le_add ?_ ?_)
    --> ⊢ |… - (∑ j ∈ range ↑i, …) / u_sp| ≤ (∑ j ∈ range ↑i, r (↑i) j) * u_e / u_sp
    · rw [si, si, sum_mul, sum_div, sum_div, ← sum_sub_distrib]
      --> ⊢ |∑ x < i, (qm_avg_inv (square 4 K4 i i - square 4 K4 i x - square 4 K4 x i + square 4 K4 x x) (‖points 4 (zp m) i - points 4 (zp m) x‖ ^ 2) - r ↑i ↑x * u_b ((m ↑i - m ↑x) ^ 2 / u ↑i ↑x) / u_sp)| ≤ ∑ i_1 < i, r ↑i ↑i_1 * u_e / u_sp
      refine (abs_sum_le_sum_abs _ _).trans (sum_le_sum fun j hj => ?_)
      --> j : Fin 4;  hj : j ∈ Iio i
      --> ⊢ |qm_avg_inv (square 4 K4 i i - square 4 K4 i j - square 4 K4 j i + square 4 K4 j j) (‖points 4 (zp m) i - points 4 (zp m) j‖ ^ 2) - r ↑i ↑j * u_b ((m ↑i - m ↑j) ^ 2 / u ↑i ↑j) / u_sp| ≤ r ↑i ↑j * u_e / u_sp
      simp only [zp_ax, nx, r, u, if_pos (Fin.lt_def.1 (mem_Iio.1 hj))]; /-> ⊢ |qm_avg_inv … ((m ↑i - m ↑j) ^ 2) - 1 / √(K4 ↑i ↑i - K4 ↑i ↑j - K4 ↑j ↑i + K4 ↑j ↑j) * u_b ((m ↑i - m ↑j) ^ 2 / (K4 ↑i ↑i - K4 ↑i ↑j - K4 ↑j ↑i + K4 ↑j ↑j)) / u_sp| ≤ 1 / √(K4 ↑i ↑i - K4 ↑i ↑j - K4 ↑j ↑i + K4 ↑j ↑j) * u_e / u_sp -/ exact avg_err _ _
    --> ⊢ |… - (rn ↑i * …) / u_sp| ≤ rn ↑i * 4 * u_e / u_sp
    have k (c) := abs_le.1 (avg_err (K4 i i) ((m i-c)^2))
    --> k : ∀ (c : ℝ), -(1 / √(K4 ↑i ↑i) * u_e / u_sp) ≤ qm_avg_inv (K4 ↑i ↑i) ((m ↑i - c) ^ 2) - 1 / √(K4 ↑i ↑i) * u_b ((m ↑i - c) ^ 2 / K4 ↑i ↑i) / u_sp ∧ qm_avg_inv (K4 ↑i ↑i) ((m ↑i - c) ^ 2) - 1 / √(K4 ↑i ↑i) * u_b ((m ↑i - c) ^ 2 / K4 ↑i ↑i) / u_sp ≤ 1 / √(K4 ↑i ↑i) * u_e / u_sp
    have a := k 0; have b := k 2.507; have c := k (-2.507)
    --> hA : (square 4 (a_uA a✝)).PosDef;  hB : (square 4 fun i j => a_uA b✝ (a_pm h p i) (a_pm h p j)).PosDef
    --> e1 : (square 4 (a_uA a✝) + square 4 fun i j => a_uA b✝ (a_pm h p i) (a_pm h p j))⁻¹ = square 4 K4
    --> e2 : centre (square 4 (a_uA a✝)) (square 4 fun i j => a_uA b✝ (a_pm h p i) (a_pm h p j)) (points 4 (zp (a_us a✝))) (points 4 (zp fun i => a_ut b✝ h (a_pm h p i))) = points 4 (zp m)
    --> hy : ∀ (i : ℕ), ∑ j ∈ range 4, a_uA a✝ i j * (m j - a_us a✝ j) = y i
    --> e3✝ : overlap (square 4 (a_uA a✝)) (square 4 fun i j => a_uA b✝ (a_pm h p i) (a_pm h p j)) (points 4 (zp (a_us a✝))) (points 4 (zp fun i => a_ut b✝ h (a_pm h p i))) = rexp (∑ x ∈ range 4, (a_us a✝ x - a_ut b✝ h (a_pm h p x)) * y x) * √(π ^ 4 / (K0 0 0 * K1 1 1 * K2 2 2 * K3 3 3)) ^ 3
    --> e4 : ∀ (i : Fin 4), kineticRatio (square 4 (a_uA a✝)) (square 4 fun i j => a_uA b✝ (a_pm h p i) (a_pm h p j)) (points 4 (zp (a_us a✝))) (points 4 (zp fun i => a_ut b✝ h (a_pm h p i))) i = 3 * ∑ j ∈ range 4, a_uA a✝ (↑i) j * ∑ l ∈ range 4, K4 j l * a_uA b✝ (a_pm h p ↑i) (a_pm h p l) - 2 * y ↑i ^ 2
    --> e3 : overlap (square 4 (a_uA a✝)) (square 4 fun i j => a_uA b✝ (a_pm h p i) (a_pm h p j)) (points 4 (zp (a_us a✝))) (points 4 (zp fun i => a_ut b✝ h (a_pm h p i))) = S
    --> eT : ∑ i, kineticRatio (square 4 (a_uA a✝)) (square 4 fun i j => a_uA b✝ (a_pm h p i) (a_pm h p j)) (points 4 (zp (a_us a✝))) (points 4 (zp fun i => a_ut b✝ h (a_pm h p i))) i / (molecule 4 2 beryllium).mass i = T
    --> a : -(1 / √(K4 ↑i ↑i) * u_e / u_sp) ≤ qm_avg_inv (K4 ↑i ↑i) ((m ↑i - 0) ^ 2) - 1 / √(K4 ↑i ↑i) * u_b ((m ↑i - 0) ^ 2 / K4 ↑i ↑i) / u_sp ∧ qm_avg_inv (K4 ↑i ↑i) ((m ↑i - 0) ^ 2) - 1 / √(K4 ↑i ↑i) * u_b ((m ↑i - 0) ^ 2 / K4 ↑i ↑i) / u_sp ≤ 1 / √(K4 ↑i ↑i) * u_e / u_sp
    --> b : -(1 / √(K4 ↑i ↑i) * u_e / u_sp) ≤ qm_avg_inv (K4 ↑i ↑i) ((m ↑i - 2.507) ^ 2) - 1 / √(K4 ↑i ↑i) * u_b ((m ↑i - 2.507) ^ 2 / K4 ↑i ↑i) / u_sp ∧ qm_avg_inv (K4 ↑i ↑i) ((m ↑i - 2.507) ^ 2) - 1 / √(K4 ↑i ↑i) * u_b ((m ↑i - 2.507) ^ 2 / K4 ↑i ↑i) / u_sp ≤ 1 / √(K4 ↑i ↑i) * u_e / u_sp
    --> c : -(1 / √(K4 ↑i ↑i) * u_e / u_sp) ≤ qm_avg_inv (K4 ↑i ↑i) ((m ↑i - -2.507) ^ 2) - 1 / √(K4 ↑i ↑i) * u_b ((m ↑i - -2.507) ^ 2 / K4 ↑i ↑i) / u_sp ∧ qm_avg_inv (K4 ↑i ↑i) ((m ↑i - -2.507) ^ 2) - 1 / √(K4 ↑i ↑i) * u_b ((m ↑i - -2.507) ^ 2 / K4 ↑i ↑i) / u_sp ≤ 1 / √(K4 ↑i ↑i) * u_e / u_sp
    simp only [beryllium, ← ax.eq_1, List.map, List.sum_cons, List.sum_nil, zp_ax, nx, square, Matrix.of_apply, rn, sum_range_succ, sum_range_zero, u_Z, u_cen, c_cen, Nat.reduceEqDiff, if_true, if_false, Nat.cast_ofNat]
    --> ⊢ |4 * qm_avg_inv (K4 ↑i ↑i) ((m ↑i - 0) ^ 2) + 0 - 1 / √(K4 ↑i ↑i) * (0 + 4 * u_b ((m ↑i - 0) ^ 2 / K4 ↑i ↑i)) / u_sp| ≤ 1 / √(K4 ↑i ↑i) * 4 * u_e / u_sp
    simp only [div_eq_mul_inv _ u_sp] at a b c ⊢
    --> a : -(1 / √(K4 ↑i ↑i) * u_e * u_sp⁻¹) ≤ … - … * u_sp⁻¹ ∧ … - … * u_sp⁻¹ ≤ 1 / √(K4 ↑i ↑i) * u_e * u_sp⁻¹
    --> b : -(1 / √(K4 ↑i ↑i) * u_e * u_sp⁻¹) ≤ … - … * u_sp⁻¹ ∧ … - … * u_sp⁻¹ ≤ 1 / √(K4 ↑i ↑i) * u_e * u_sp⁻¹
    --> c : -(1 / √(K4 ↑i ↑i) * u_e * u_sp⁻¹) ≤ … - … * u_sp⁻¹ ∧ … - … * u_sp⁻¹ ≤ 1 / √(K4 ↑i ↑i) * u_e * u_sp⁻¹
    --> ⊢ |… - … * u_sp⁻¹| ≤ 1 / √(K4 ↑i ↑i) * 4 * u_e * u_sp⁻¹
    rw [abs_le]; /-> ⊢ -(1 / √(K4 ↑i ↑i) * 4 * u_e * u_sp⁻¹) ≤ … ∧ 4 * qm_avg_inv (K4 ↑i ↑i) ((m ↑i - 0) ^ 2) + 0 - 1 / √(K4 ↑i ↑i) * (0 + 4 * u_b ((m ↑i - 0) ^ 2 / K4 ↑i ↑i)) * u_sp⁻¹ ≤ 1 / √(K4 ↑i ↑i) * 4 * u_e * u_sp⁻¹ -/ constructor <;> linarith only [a.1, a.2, b.1, b.2, c.1, c.2]
  intro X k
  --> X : ℝ;  k : |X - V| ≤ e
  have := (le_abs_self (w*S*(X-V))).trans ((abs_mul _ _).trans_le (mul_le_mul_of_nonneg_left k (abs_nonneg _)))
  --> this : w * S * (X - V) ≤ |w * S| * e
  unfold a_sh; /-> ⊢ w * (S * (T + (X + 0)) - a_uE * S) ≤ w * S * (T + V + (0 - a_uE)) + |w * S| * e -/ linarith only [this]
theorem upp (H : Up4.Facts) : (molecule 4 2 beryllium).groundEnergy < a_uE := by
  obtain ⟨h1,h2,h3,-⟩ := H
  --> h1 : ∀ n < a_un, ∀ i < 4, ∀ j < 4, a_uA n i j = a_uA n j i
  --> h2 : ∀ n < a_un, psd 4 fun i j => a_uA n i j - if i = j then 1e-5 else 0
  --> h3 : (∑ i ∈ range a_un, ∑ j ∈ range a_un, if j ≤ i then ∑ h ∈ range 4, ∑ p ∈ range (qm_perms 4 2), a_el ((if j < i then 2 else if j = i then 1 else 0) * a_uc i * a_uc j * qm_perm_sign 4 2 p) i j h p else 0) < 0
  have pd (n) (hn : n<a_un) := posDef_square (by norm_num) (h1 n hn) (h2 n hn)
  --> pd : ∀ n < a_un, (square 4 (a_uA n)).PosDef
  let τ : Equiv.Perm (Fin 4) := ⟨(·+2), (·+2), by decide, by decide⟩
  refine upper _ _ (fun x => ?_) τ (by decide) (by decide) (by simp [qm_perms, qm_choices]) a_un a_uc (fun n => gauss (square 4 (a_uA n)) (points 4 (zp (a_us n)))) (fun n hn => trial_gauss (pd n hn) _) (lt_of_le_of_lt (sum_le_sum fun i hi => sum_le_sum fun j hj => ?_) h3)
  --> x : Fin 4 → Space  ⊢ (molecule 4 2 beryllium).potential (-x) = (molecule 4 2 beryllium).potential x
  · have e (y : Space) (a) : ‖-y-ax a‖ = ‖y-ax (-a)‖ := by rw [← norm_neg]; congr 1; ext k; /-> k : Fin 3  ⊢ (-(-y - ax a)).ofLp k = (y - ax (-a)).ofLp k -/ fin_cases k <;> simp [ax, add_comm]
    simp only [molecule, coulomb, Pi.neg_apply, ← neg_sub' (x _) (x _), norm_neg, beryllium, ← ax.eq_1, List.map, e, neg_zero, neg_neg, List.sum_cons, List.sum_nil, add_zero]
    try (congr! 3; ring)
  --> i : ℕ;  hi : i ∈ range a_un;  j : ℕ;  hj : j ∈ range a_un  ⊢ (long)
  by_cases l : j ≤ i
  swap
  --> l : ¬j ≤ i  ⊢ (long)
  · simp [l, show ¬ j < i by omega, show j ≠ i by omega]
  --> l : j ≤ i  ⊢ (long)
  rw [if_pos l]; simp only [mul_sum]; refine sum_le_sum fun h _ => sum_le_sum fun p _ => ?_
  --> h : ℕ;  x✝¹ : h ∈ range 4;  p : ℕ;  x✝ : p ∈ range (qm_perms 4 2)
  --> ⊢ (if j < i then 2 else if j = i then 1 else 0) * a_uc i * a_uc j * (qm_perm_sign 4 2 p * BB (molecule 4 2 beryllium) a_uE (gauss (square 4 (a_uA i)) (points 4 (zp (a_us i)))) fun x => gauss (square 4 (a_uA j)) (points 4 (zp (a_us j))) (tr τ h x ∘ ⇑(Equiv.symm (spinPerm 4 2 p)))) ≤ a_el ((if j < i then 2 else if j = i then 1 else 0) * a_uc i * a_uc j * qm_perm_sign 4 2 p) i j h p
  obtain ⟨a,b⟩ := permute_tables (pd j (mem_range.1 hj)) (σ := if h%2 = 0 then spinPerm 4 2 p else τ.trans (spinPerm 4 2 p)) (q := a_pm h p) (fun k => by unfold a_pm; split_ifs <;> exact spinPerm_val _ _) (zp (a_ut j h))
  --> a : (square 4 fun i j_1 => a_uA j (a_pm h p i) (a_pm h p j_1)).PosDef
  --> b : ∀ (x : Fin 4 → Space), gauss (square 4 (a_uA j)) (points 4 (zp (a_ut j h))) (x ∘ ⇑(Equiv.symm (if h % 2 = 0 then spinPerm 4 2 p else Equiv.trans τ (spinPerm 4 2 p)))) = gauss (square 4 fun i j_1 => a_uA j (a_pm h p i) (a_pm h p j_1)) (points 4 fun i => zp (a_ut j h) (a_pm h p i)) x
  refine le_trans (le_of_eq ?_) (el_le _ i j h p (pd i (mem_range.1 hi)) a)
  --> ⊢ … = … * qm_perm_sign 4 2 p * BB (molecule 4 2 beryllium) a_uE (gauss (square 4 (a_uA i)) (points 4 (zp (a_us i)))) (gauss (square 4 fun i j_1 => a_uA j (a_pm h p i) (a_pm h p j_1)) (points 4 (zp fun i => a_ut j h (a_pm h p i))))
  rw [← mul_assoc]; refine congrArg₂ _ (by simp only [Nat.cast_zero]) (congrArg _ (funext fun x => Eq.trans ?_ (b x)))
  --> x : Config 4
  --> ⊢ … = gauss (square 4 (a_uA j)) (points 4 (zp (a_ut j h))) (x ∘ ⇑(Equiv.symm (if h % 2 = 0 then spinPerm 4 2 p else Equiv.trans τ (spinPerm 4 2 p))))
  have n (A) (x : Config 4) : gauss A (points 4 (zp (a_us j))) (-x) = gauss A (points 4 (zp fun i => -a_us j i)) x := by
    have e (i) : (-x) i - points 4 (zp (a_us j)) i = -(x i - points 4 (zp fun i => -a_us j i) i) := by simp only [zp_ax]; ext k; fin_cases k <;> simp [ax]; /-> ⊢ -(x i).ofLp 2 - a_us j ↑i = -a_us j ↑i - (x i).ofLp 2 -/ ring
    simp only [gauss, e, inner_neg_neg]
  unfold tr a_ut; split_ifs
  --> h✝¹ : h / 2 = 0;  h✝ : h % 2 = 0
  --> ⊢ gauss (square 4 (a_uA j)) (points 4 (zp (a_us j))) (id x ∘ ⇑(Equiv.symm (spinPerm 4 2 p))) = gauss (square 4 (a_uA j)) (points 4 (zp fun i => a_us j i)) (x ∘ ⇑(Equiv.symm (spinPerm 4 2 p)))
  exacts [rfl, rfl, n _ (x ∘ _), n _ ((x ∘ τ) ∘ _)]
end BH.S4
end
end

-- Module Up6
def Up6.Facts : Prop :=
  (∀ «n» : ℕ, «n» < (Numerics.«b_un») → (∀ «i» : ℕ, «i» < (6 : ℕ) → (∀ «j» : ℕ, «j» < (6 : ℕ) → ((Numerics.«b_uA» «n» «i» «j») = (Numerics.«b_uA» «n» «j» «i»))))) ∧
  (∀ «n» : ℕ, «n» < (Numerics.«b_un») → (Numerics.psd (6 : ℕ) fun «i» «j» : ℕ => ((Numerics.«b_uA» «n» «i» «j») - (if («i» = «j») then (0.00001 : ℝ) else (0 : ℝ))))) ∧
  (((∑ «i» ∈ Finset.range (Numerics.«b_un»), (∑ «j» ∈ Finset.range (Numerics.«b_un»), (if («j» ≤ «i») then (∑ «h» ∈ Finset.range (4 : ℕ), (∑ «p» ∈ Finset.range (Numerics.«qm_perms» (6 : ℕ) (3 : ℕ)), (Numerics.«b_el» ((((if («j» < «i») then (2 : ℝ) else (if («j» = «i») then (1 : ℝ) else ((0 : ℝ)))) * (Numerics.«b_uc» «i»)) * (Numerics.«b_uc» «j»)) * (Numerics.«qm_perm_sign» (6 : ℕ) (3 : ℕ) «p»)) «i» «j» «h» «p»))) else (0 : ℝ))))) < (0 : ℝ)) ∧
  True
section
noncomputable section
namespace BH.S6
open QM Real Finset Numerics QM.ECG
def zp (s : ℕ → ℝ) (i k : ℕ) := if k = 2 then s i else 0
lemma zp_ax (s i) : points 6 (zp s) i = ax (s i) := by ext k; fin_cases k <;> rfl
lemma el_le (w a b h p) (hA : (square 6 (b_uA a)).PosDef) (hB : (square 6 fun i j => b_uA b (b_pm h p i) (b_pm h p j)).PosDef) :
    w * BB (molecule 6 3 nuclei) b_uE (gauss (square 6 (b_uA a)) (points 6 (zp (b_us a)))) (gauss (square 6 fun i j => b_uA b (b_pm h p i) (b_pm h p j)) (points 6 (zp fun i => b_ut b h (b_pm h p i)))) ≤ b_el w a b h p := by
  have W := (regular_molecule 6 3 nuclei).weight
  --> W : Weight (molecule 6 3 nuclei).potential
  have el (K : ℕ → ℕ → ℝ) (k i j) : (if i = k then (if j = k then 1/K k k else -(K k j/K k k)) else if j = k then K i k/K k k else K i j-K i k*(K k j/K k k)) = qm_eliminate k i j (K i j) (K i k) (K k j) (K k k) := by unfold qm_eliminate; split_ifs <;> ring
  unfold b_el; extract_lets -merge K0 P0 K1 P1 K2 P2 K3 P3 K4 P4 K5 P5 K6 v m y u r rn S T V e
  --> K0 : ℕ → ℕ → ℝ;  P0 : ℕ → ℝ;  K1 : ℕ → ℕ → ℝ;  P1 : ℕ → ℝ;  K2 : ℕ → ℕ → ℝ;  P2 : ℕ → ℝ
  --> K3 : ℕ → ℕ → ℝ;  P3 : ℕ → ℝ;  K4 : ℕ → ℕ → ℝ;  P4 : ℕ → ℝ;  K5 : ℕ → ℕ → ℝ;  P5 : ℕ → ℝ
  --> K6 : ℕ → ℕ → ℝ;  v m y : ℕ → ℝ;  u r : ℕ → ℕ → ℝ;  rn : ℕ → ℝ;  S T V e : ℝ
  --> ⊢ … ≤ w * S * (T + V + b_sh) + |w * S| * e
  have k0 : K0 = eliminate K0 0 := rfl
  have k1 : K1 = eliminate K0 1 := by ext i j; rw [eliminate, ← k0]; exact el K0 0 i j
  have k2 : K2 = eliminate K0 2 := by ext i j; rw [eliminate, ← k1]; exact el K1 1 i j
  have k3 : K3 = eliminate K0 3 := by ext i j; rw [eliminate, ← k2]; exact el K2 2 i j
  have k4 : K4 = eliminate K0 4 := by ext i j; rw [eliminate, ← k3]; exact el K3 3 i j
  have k5 : K5 = eliminate K0 5 := by ext i j; rw [eliminate, ← k4]; /-> i j : ℕ  ⊢ K5 i j = (fun i j => have B := K4; qm_eliminate 4 i j (B i j) (B i 4) (B 4 j) (B 4 4)) i j -/ exact el K4 4 i j
  have k6 : K6 = eliminate K0 6 := by ext i j; rw [eliminate, ← k5]; /-> i j : ℕ  ⊢ K6 i j = (fun i j => have B := K5; qm_eliminate 5 i j (B i j) (B i 5) (B 5 j) (B 5 5)) i j -/ exact el K5 5 i j

  obtain ⟨e1,e2,e3,e4⟩ := of_tables hA hB (zp (b_us a)) (zp fun i => b_ut b h (b_pm h p i)) K0 K6 (zp m) rfl k6 (by
    --> ⊢ zp m = fun i k => ∑ j ∈ range 6, K6 i j * ∑ l ∈ range 6, (b_uA a j l * zp (b_us a) l k + b_uA b (b_pm h p j) (b_pm h p l) * zp (fun i => b_ut b h (b_pm h p i)) l k)
    ext i k; unfold zp; split_ifs
    --> i k : ℕ;  h✝ : k = 2
    --> ⊢ m i = ∑ x ∈ range 6, K6 i x * ∑ x_1 ∈ range 6, (b_uA a x x_1 * b_us a x_1 + b_uA b (b_pm h p x) (b_pm h p x_1) * (fun i => b_ut b h (b_pm h p i)) x_1)
    · simp only [sum_add_distrib]; /-> ⊢ m i = ∑ x ∈ range 6, K6 i x * (∑ x_1 ∈ range 6, b_uA a x x_1 * b_us a x_1 + ∑ x_1 ∈ range 6, b_uA b (b_pm h p x) (b_pm h p x_1) * b_ut b h (b_pm h p x_1)) -/ rfl
    --> i k : ℕ;  h✝ : ¬k = 2
    --> ⊢ 0 = ∑ x ∈ range 6, K6 i x * ∑ x_1 ∈ range 6, (b_uA a x x_1 * 0 + b_uA b (b_pm h p x) (b_pm h p x_1) * 0)
    simp)
  --> e1 : (square 6 (b_uA a) + square 6 fun i j => b_uA b (b_pm h p i) (b_pm h p j))⁻¹ = square 6 K6
  --> e2 : centre (square 6 (b_uA a)) (square 6 fun i j => b_uA b (b_pm h p i) (b_pm h p j)) (points 6 (zp (b_us a))) (points 6 (zp fun i => b_ut b h (b_pm h p i))) = points 6 (zp m)
  --> e3 : overlap (square 6 (b_uA a)) (square 6 fun i j => b_uA b (b_pm h p i) (b_pm h p j)) (points 6 (zp (b_us a))) (points 6 (zp fun i => b_ut b h (b_pm h p i))) = rexp (∑ i ∈ range 6, ∑ k ∈ range 3, (zp (b_us a) i k - zp (fun i => b_ut b h (b_pm h p i)) i k) * ∑ j ∈ range 6, b_uA a i j * (zp m j k - zp (b_us a) j k)) * √(π ^ 6 / ∏ k ∈ range 6, eliminate K0 k k k) ^ 3
  --> e4 : ∀ (i : Fin 6), kineticRatio (square 6 (b_uA a)) (square 6 fun i j => b_uA b (b_pm h p i) (b_pm h p j)) (points 6 (zp (b_us a))) (points 6 (zp fun i => b_ut b h (b_pm h p i))) i = 3 * ∑ j ∈ range 6, b_uA a (↑i) j * ∑ l ∈ range 6, K6 j l * b_uA b (b_pm h p ↑i) (b_pm h p l) - 2 * ∑ k ∈ range 3, (∑ j ∈ range 6, b_uA a (↑i) j * (zp m j k - zp (b_us a) j k)) ^ 2
  rw [BB_eq W _ (trial_gauss hA _) (trial_gauss hB _), form_gauss W hA hB, integral_gauss_mul hA hB, avg_molecule (hA.add hB).inv, e1, e2]
  have s3 (f : ℕ → ℝ) : ∑ k ∈ range 3, f k = f 0+f 1+f 2 := by simp [sum_range_succ]
  have hy (i) : ∑ j ∈ range 6, b_uA a i j * (m j-b_us a j) = y i := by simp only [mul_sub, sum_sub_distrib]; /-> ⊢ ∑ x ∈ range 6, b_uA a i x * m x - ∑ x ∈ range 6, b_uA a i x * b_us a x = y i -/ rfl
  simp only [s3, zp, Nat.reduceEqDiff, if_true, if_false, sub_self, mul_zero, zero_mul, sum_const_zero, zero_add, hy, prod_range_succ, prod_range_zero, one_mul, ← k0, ← k1, ← k2, ← k3, ← k4, ← k5, zero_pow two_ne_zero] at e3 e4
  --> e3 : … = rexp (∑ x ∈ range 6, (b_us a x - b_ut b h (b_pm h p x)) * y x) * √(π ^ 6 / (K0 0 0 * K1 1 1 * K2 2 2 * K3 3 3 * K4 4 4 * K5 5 5)) ^ 3
  --> e4 : ∀ (i : Fin 6), … = … - 2 * y ↑i ^ 2  ⊢ (long)
  have e3 : overlap _ _ _ _ = S := e3
  --> e3 : overlap (square 6 (b_uA a)) (square 6 fun i j => b_uA b (b_pm h p i) (b_pm h p j)) (points 6 (zp (b_us a))) (points 6 (zp fun i => b_ut b h (b_pm h p i))) = S
  --> ⊢ (long)
  have eT : ∑ i, kineticRatio (square 6 (b_uA a)) (square 6 fun i j => b_uA b (b_pm h p i) (b_pm h p j)) (points 6 (zp (b_us a))) (points 6 (zp fun i => b_ut b h (b_pm h p i))) i / (molecule 6 3 nuclei).mass i = T := by
    simp only [e4, molecule, div_one]; /-> ⊢ ∑ i, (3 * ∑ j ∈ range 6, b_uA a (↑i) j * ∑ l ∈ range 6, K6 j l * b_uA b (b_pm h p ↑i) (b_pm h p l) - 2 * y ↑i ^ 2) = T -/ exact (sum_range fun i => 3 * ∑ j ∈ range 6, b_uA a i j * ∑ l ∈ range 6, K6 j l * b_uA b (b_pm h p i) (b_pm h p l) - 2 * y i^2).symm
  have nx (a b) : ‖ax a-ax b‖^2 = (a-b)^2 := by rw [nax]; simp [ax]
  have eR : nuclearRepulsion nuclei = 8.5 / 2.507 := by
    have (a b : ℝ) : ‖ax a-ax b‖ = |a-b| := by rw [← sqrt_sq_eq_abs, ← nx, sqrt_sq (norm_nonneg _)]
    simp only [nuclei, ← ax.eq_1, nuclearRepulsion, List.map, this]; /-> ⊢ [4 * 1 / |0 - 2.507|, 4 * 1 / |0 - -2.507|].sum + ([1 * 1 / |2.507 - -2.507|].sum + ([].sum + 0)) = 8.5 / 2.507 -/ norm_num
  rw [e3, eT, eR]
  --> ⊢ w * (S * (T + (∑ i, (∑ j < i, qm_avg_inv (square 6 K6 i i - square 6 K6 i j - square 6 K6 j i + square 6 K6 j j) (‖points 6 (zp m) i - points 6 (zp m) j‖ ^ 2) - (List.map (fun n => n.1 * qm_avg_inv (square 6 K6 i i) (‖points 6 (zp m) i - n.2‖ ^ 2)) nuclei).sum) + 8.5 / 2.507)) - b_uE * S) ≤ …
  suffices k : ∀ X : ℝ, |X-V| ≤ e → w * (S * (T + (X + 8.5 / 2.507)) - b_uE * S) ≤ w * S * (T+V+b_sh) + |w*S| * e by
    --> k : ∀ (X : ℝ), |X - V| ≤ e → w * (S * (T + (X + 8.5 / 2.507)) - b_uE * S) ≤ w * S * (T + V + b_sh) + |w * S| * e
    apply k
    --> ⊢ |… - V| ≤ e
    simp only [V, e]; rw [sum_range, sum_range, sum_mul, sum_div, sum_div, ← sum_sub_distrib]
    refine (abs_sum_le_sum_abs _ _).trans (sum_le_sum fun i _ => ?_)
    --> i : Fin 6;  x✝ : i ∈ univ
    --> ⊢ |… - … - (∑ j ∈ range ↑i, r (↑i) j * u_b ((m ↑i - m j) ^ 2 / u (↑i) j) - rn ↑i * ∑ c ∈ range 3, u_Z c * u_b ((m ↑i - u_cen c) ^ 2 / K6 ↑i ↑i)) / u_sp| ≤ (∑ j ∈ range ↑i, r (↑i) j + rn ↑i * 6) * u_e / u_sp
    have si (f : ℕ → ℝ) : ∑ j ∈ range i, f j = ∑ j ∈ Iio i, f j := by rw [← Nat.Iio_eq_range, ← Fin.map_valEmbedding_Iio, sum_map]; rfl
    rw [sub_div, sub_sub_sub_comm, add_mul, add_div]; refine (abs_sub _ _).trans (add_le_add ?_ ?_)
    --> ⊢ |… - (∑ j ∈ range ↑i, …) / u_sp| ≤ (∑ j ∈ range ↑i, r (↑i) j) * u_e / u_sp
    · rw [si, si, sum_mul, sum_div, sum_div, ← sum_sub_distrib]
      --> ⊢ |∑ x < i, (qm_avg_inv (square 6 K6 i i - square 6 K6 i x - square 6 K6 x i + square 6 K6 x x) (‖points 6 (zp m) i - points 6 (zp m) x‖ ^ 2) - r ↑i ↑x * u_b ((m ↑i - m ↑x) ^ 2 / u ↑i ↑x) / u_sp)| ≤ ∑ i_1 < i, r ↑i ↑i_1 * u_e / u_sp
      refine (abs_sum_le_sum_abs _ _).trans (sum_le_sum fun j hj => ?_)
      --> j : Fin 6;  hj : j ∈ Iio i
      --> ⊢ |qm_avg_inv (square 6 K6 i i - square 6 K6 i j - square 6 K6 j i + square 6 K6 j j) (‖points 6 (zp m) i - points 6 (zp m) j‖ ^ 2) - r ↑i ↑j * u_b ((m ↑i - m ↑j) ^ 2 / u ↑i ↑j) / u_sp| ≤ r ↑i ↑j * u_e / u_sp
      simp only [zp_ax, nx, r, u, if_pos (Fin.lt_def.1 (mem_Iio.1 hj))]; /-> ⊢ |qm_avg_inv … ((m ↑i - m ↑j) ^ 2) - 1 / √(K6 ↑i ↑i - K6 ↑i ↑j - K6 ↑j ↑i + K6 ↑j ↑j) * u_b ((m ↑i - m ↑j) ^ 2 / (K6 ↑i ↑i - K6 ↑i ↑j - K6 ↑j ↑i + K6 ↑j ↑j)) / u_sp| ≤ 1 / √(K6 ↑i ↑i - K6 ↑i ↑j - K6 ↑j ↑i + K6 ↑j ↑j) * u_e / u_sp -/ exact avg_err _ _
    --> ⊢ |… - (rn ↑i * …) / u_sp| ≤ rn ↑i * 6 * u_e / u_sp
    have k (c) := abs_le.1 (avg_err (K6 i i) ((m i-c)^2))
    --> k : ∀ (c : ℝ), -(1 / √(K6 ↑i ↑i) * u_e / u_sp) ≤ qm_avg_inv (K6 ↑i ↑i) ((m ↑i - c) ^ 2) - 1 / √(K6 ↑i ↑i) * u_b ((m ↑i - c) ^ 2 / K6 ↑i ↑i) / u_sp ∧ qm_avg_inv (K6 ↑i ↑i) ((m ↑i - c) ^ 2) - 1 / √(K6 ↑i ↑i) * u_b ((m ↑i - c) ^ 2 / K6 ↑i ↑i) / u_sp ≤ 1 / √(K6 ↑i ↑i) * u_e / u_sp
    have a := k 0; have b := k 2.507; have c := k (-2.507)
    --> hA : (square 6 (b_uA a✝)).PosDef;  hB : (square 6 fun i j => b_uA b✝ (b_pm h p i) (b_pm h p j)).PosDef
    --> e1 : (square 6 (b_uA a✝) + square 6 fun i j => b_uA b✝ (b_pm h p i) (b_pm h p j))⁻¹ = square 6 K6
    --> e2 : centre (square 6 (b_uA a✝)) (square 6 fun i j => b_uA b✝ (b_pm h p i) (b_pm h p j)) (points 6 (zp (b_us a✝))) (points 6 (zp fun i => b_ut b✝ h (b_pm h p i))) = points 6 (zp m)
    --> hy : ∀ (i : ℕ), ∑ j ∈ range 6, b_uA a✝ i j * (m j - b_us a✝ j) = y i
    --> e3✝ : overlap (square 6 (b_uA a✝)) (square 6 fun i j => b_uA b✝ (b_pm h p i) (b_pm h p j)) (points 6 (zp (b_us a✝))) (points 6 (zp fun i => b_ut b✝ h (b_pm h p i))) = rexp (∑ x ∈ range 6, (b_us a✝ x - b_ut b✝ h (b_pm h p x)) * y x) * √(π ^ 6 / (K0 0 0 * K1 1 1 * K2 2 2 * K3 3 3 * K4 4 4 * K5 5 5)) ^ 3
    --> e4 : ∀ (i : Fin 6), kineticRatio (square 6 (b_uA a✝)) (square 6 fun i j => b_uA b✝ (b_pm h p i) (b_pm h p j)) (points 6 (zp (b_us a✝))) (points 6 (zp fun i => b_ut b✝ h (b_pm h p i))) i = 3 * ∑ j ∈ range 6, b_uA a✝ (↑i) j * ∑ l ∈ range 6, K6 j l * b_uA b✝ (b_pm h p ↑i) (b_pm h p l) - 2 * y ↑i ^ 2
    --> e3 : overlap (square 6 (b_uA a✝)) (square 6 fun i j => b_uA b✝ (b_pm h p i) (b_pm h p j)) (points 6 (zp (b_us a✝))) (points 6 (zp fun i => b_ut b✝ h (b_pm h p i))) = S
    --> eT : ∑ i, kineticRatio (square 6 (b_uA a✝)) (square 6 fun i j => b_uA b✝ (b_pm h p i) (b_pm h p j)) (points 6 (zp (b_us a✝))) (points 6 (zp fun i => b_ut b✝ h (b_pm h p i))) i / (molecule 6 3 nuclei).mass i = T
    --> a : -(1 / √(K6 ↑i ↑i) * u_e / u_sp) ≤ qm_avg_inv (K6 ↑i ↑i) ((m ↑i - 0) ^ 2) - 1 / √(K6 ↑i ↑i) * u_b ((m ↑i - 0) ^ 2 / K6 ↑i ↑i) / u_sp ∧ qm_avg_inv (K6 ↑i ↑i) ((m ↑i - 0) ^ 2) - 1 / √(K6 ↑i ↑i) * u_b ((m ↑i - 0) ^ 2 / K6 ↑i ↑i) / u_sp ≤ 1 / √(K6 ↑i ↑i) * u_e / u_sp
    --> b : -(1 / √(K6 ↑i ↑i) * u_e / u_sp) ≤ qm_avg_inv (K6 ↑i ↑i) ((m ↑i - 2.507) ^ 2) - 1 / √(K6 ↑i ↑i) * u_b ((m ↑i - 2.507) ^ 2 / K6 ↑i ↑i) / u_sp ∧ qm_avg_inv (K6 ↑i ↑i) ((m ↑i - 2.507) ^ 2) - 1 / √(K6 ↑i ↑i) * u_b ((m ↑i - 2.507) ^ 2 / K6 ↑i ↑i) / u_sp ≤ 1 / √(K6 ↑i ↑i) * u_e / u_sp
    --> c : -(1 / √(K6 ↑i ↑i) * u_e / u_sp) ≤ qm_avg_inv (K6 ↑i ↑i) ((m ↑i - -2.507) ^ 2) - 1 / √(K6 ↑i ↑i) * u_b ((m ↑i - -2.507) ^ 2 / K6 ↑i ↑i) / u_sp ∧ qm_avg_inv (K6 ↑i ↑i) ((m ↑i - -2.507) ^ 2) - 1 / √(K6 ↑i ↑i) * u_b ((m ↑i - -2.507) ^ 2 / K6 ↑i ↑i) / u_sp ≤ 1 / √(K6 ↑i ↑i) * u_e / u_sp
    simp only [nuclei, ← ax.eq_1, List.map, List.sum_cons, List.sum_nil, zp_ax, nx, square, Matrix.of_apply, rn, sum_range_succ, sum_range_zero, u_Z, u_cen, c_cen, Nat.reduceEqDiff, if_true, if_false, Nat.cast_ofNat]
    --> ⊢ |4 * qm_avg_inv (K6 ↑i ↑i) ((m ↑i - 0) ^ 2) + (1 * qm_avg_inv (K6 ↑i ↑i) ((m ↑i - 2.507) ^ 2) + (1 * qm_avg_inv (K6 ↑i ↑i) ((m ↑i - -2.507) ^ 2) + 0)) - 1 / √(K6 ↑i ↑i) * (0 + 4 * u_b ((m ↑i - 0) ^ 2 / K6 ↑i ↑i) + 1 * u_b ((m ↑i - 2.507) ^ 2 / K6 ↑i ↑i) + 1 * u_b ((m ↑i - -2.507) ^ 2 / K6 ↑i ↑i)) / u_sp| ≤ 1 / √(K6 ↑i ↑i) * 6 * u_e / u_sp
    simp only [div_eq_mul_inv _ u_sp] at a b c ⊢
    --> a : -(1 / √(K6 ↑i ↑i) * u_e * u_sp⁻¹) ≤ … - … * u_sp⁻¹ ∧ … - … * u_sp⁻¹ ≤ 1 / √(K6 ↑i ↑i) * u_e * u_sp⁻¹
    --> b : -(1 / √(K6 ↑i ↑i) * u_e * u_sp⁻¹) ≤ … - … * u_sp⁻¹ ∧ … - … * u_sp⁻¹ ≤ 1 / √(K6 ↑i ↑i) * u_e * u_sp⁻¹
    --> c : -(1 / √(K6 ↑i ↑i) * u_e * u_sp⁻¹) ≤ … - … * u_sp⁻¹ ∧ … - … * u_sp⁻¹ ≤ 1 / √(K6 ↑i ↑i) * u_e * u_sp⁻¹
    --> ⊢ |… - … * u_sp⁻¹| ≤ 1 / √(K6 ↑i ↑i) * 6 * u_e * u_sp⁻¹
    rw [abs_le]; /-> ⊢ -(1 / √(K6 ↑i ↑i) * 6 * u_e * u_sp⁻¹) ≤ … ∧ 4 * qm_avg_inv (K6 ↑i ↑i) ((m ↑i - 0) ^ 2) + (1 * qm_avg_inv (K6 ↑i ↑i) ((m ↑i - 2.507) ^ 2) + (1 * qm_avg_inv (K6 ↑i ↑i) ((m ↑i - -2.507) ^ 2) + 0)) - 1 / √(K6 ↑i ↑i) * (0 + 4 * u_b ((m ↑i - 0) ^ 2 / K6 ↑i ↑i) + 1 * u_b ((m ↑i - 2.507) ^ 2 / K6 ↑i ↑i) + 1 * u_b ((m ↑i - -2.507) ^ 2 / K6 ↑i ↑i)) * u_sp⁻¹ ≤ 1 / √(K6 ↑i ↑i) * 6 * u_e * u_sp⁻¹ -/ constructor <;> linarith only [a.1, a.2, b.1, b.2, c.1, c.2]
  intro X k
  --> X : ℝ;  k : |X - V| ≤ e
  have := (le_abs_self (w*S*(X-V))).trans ((abs_mul _ _).trans_le (mul_le_mul_of_nonneg_left k (abs_nonneg _)))
  --> this : w * S * (X - V) ≤ |w * S| * e
  unfold b_sh; /-> ⊢ w * (S * (T + (X + 8.5 / 2.507)) - b_uE * S) ≤ w * S * (T + V + (8.5 / 2.507 - b_uE)) + |w * S| * e -/ linarith only [this]
theorem upp (H : Up6.Facts) : (molecule 6 3 nuclei).groundEnergy < b_uE := by
  obtain ⟨h1,h2,h3,-⟩ := H
  --> h1 : ∀ n < b_un, ∀ i < 6, ∀ j < 6, b_uA n i j = b_uA n j i
  --> h2 : ∀ n < b_un, psd 6 fun i j => b_uA n i j - if i = j then 1e-5 else 0
  --> h3 : (∑ i ∈ range b_un, ∑ j ∈ range b_un, if j ≤ i then ∑ h ∈ range 4, ∑ p ∈ range (qm_perms 6 3), b_el ((if j < i then 2 else if j = i then 1 else 0) * b_uc i * b_uc j * qm_perm_sign 6 3 p) i j h p else 0) < 0
  have pd (n) (hn : n<b_un) := posDef_square (by norm_num) (h1 n hn) (h2 n hn)
  --> pd : ∀ n < b_un, (square 6 (b_uA n)).PosDef
  let τ : Equiv.Perm (Fin 6) := ⟨(·+3), (·+3), by decide, by decide⟩
  refine upper _ _ (fun x => ?_) τ (by decide) (by decide) (by simp [qm_perms, qm_choices]) b_un b_uc (fun n => gauss (square 6 (b_uA n)) (points 6 (zp (b_us n)))) (fun n hn => trial_gauss (pd n hn) _) (lt_of_le_of_lt (sum_le_sum fun i hi => sum_le_sum fun j hj => ?_) h3)
  --> x : Fin 6 → Space  ⊢ (molecule 6 3 nuclei).potential (-x) = (molecule 6 3 nuclei).potential x
  · have e (y : Space) (a) : ‖-y-ax a‖ = ‖y-ax (-a)‖ := by rw [← norm_neg]; congr 1; ext k; fin_cases k <;> simp [ax, add_comm]
    simp only [molecule, coulomb, Pi.neg_apply, ← neg_sub' (x _) (x _), norm_neg, nuclei, ← ax.eq_1, List.map, e, neg_zero, neg_neg, List.sum_cons, List.sum_nil, add_zero]
    --> ⊢ ∑ x_1, (∑ x_2 < x_1, 1 / ‖x x_1 - x x_2‖ - (4 / ‖x x_1 - ax 0‖ + (1 / ‖x x_1 - ax (-2.507)‖ + 1 / ‖x x_1 - ax 2.507‖))) + nuclearRepulsion [(4, ax 0), (1, ax 2.507), (1, ax (-2.507))] = ∑ x_1, (∑ j < x_1, 1 / ‖x x_1 - x j‖ - (4 / ‖x x_1 - ax 0‖ + (1 / ‖x x_1 - ax 2.507‖ + 1 / ‖x x_1 - ax (-2.507)‖))) + nuclearRepulsion [(4, ax 0), (1, ax 2.507), (1, ax (-2.507))]
    try (congr! 3; ring)
  --> i : ℕ;  hi : i ∈ range b_un;  j : ℕ;  hj : j ∈ range b_un  ⊢ (long)
  by_cases l : j ≤ i
  swap
  --> l : ¬j ≤ i  ⊢ (long)
  · simp [l, show ¬ j < i by omega, show j ≠ i by omega]
  --> l : j ≤ i  ⊢ (long)
  rw [if_pos l]; simp only [mul_sum]; refine sum_le_sum fun h _ => sum_le_sum fun p _ => ?_
  --> h : ℕ;  x✝¹ : h ∈ range 4;  p : ℕ;  x✝ : p ∈ range (qm_perms 6 3)
  --> ⊢ (if j < i then 2 else if j = i then 1 else 0) * b_uc i * b_uc j * (qm_perm_sign 6 3 p * BB (molecule 6 3 nuclei) b_uE (gauss (square 6 (b_uA i)) (points 6 (zp (b_us i)))) fun x => gauss (square 6 (b_uA j)) (points 6 (zp (b_us j))) (tr τ h x ∘ ⇑(Equiv.symm (spinPerm 6 3 p)))) ≤ b_el ((if j < i then 2 else if j = i then 1 else 0) * b_uc i * b_uc j * qm_perm_sign 6 3 p) i j h p
  obtain ⟨a,b⟩ := permute_tables (pd j (mem_range.1 hj)) (σ := if h%2 = 0 then spinPerm 6 3 p else τ.trans (spinPerm 6 3 p)) (q := b_pm h p) (fun k => by unfold b_pm; split_ifs <;> exact spinPerm_val _ _) (zp (b_ut j h))
  --> a : (square 6 fun i j_1 => b_uA j (b_pm h p i) (b_pm h p j_1)).PosDef
  --> b : ∀ (x : Fin 6 → Space), gauss (square 6 (b_uA j)) (points 6 (zp (b_ut j h))) (x ∘ ⇑(Equiv.symm (if h % 2 = 0 then spinPerm 6 3 p else Equiv.trans τ (spinPerm 6 3 p)))) = gauss (square 6 fun i j_1 => b_uA j (b_pm h p i) (b_pm h p j_1)) (points 6 fun i => zp (b_ut j h) (b_pm h p i)) x
  refine le_trans (le_of_eq ?_) (el_le _ i j h p (pd i (mem_range.1 hi)) a)
  --> ⊢ … = … * qm_perm_sign 6 3 p * BB (molecule 6 3 nuclei) b_uE (gauss (square 6 (b_uA i)) (points 6 (zp (b_us i)))) (gauss (square 6 fun i j_1 => b_uA j (b_pm h p i) (b_pm h p j_1)) (points 6 (zp fun i => b_ut j h (b_pm h p i))))
  rw [← mul_assoc]; refine congrArg₂ _ (by simp only [Nat.cast_zero]) (congrArg _ (funext fun x => Eq.trans ?_ (b x)))
  --> x : Config 6
  --> ⊢ … = gauss (square 6 (b_uA j)) (points 6 (zp (b_ut j h))) (x ∘ ⇑(Equiv.symm (if h % 2 = 0 then spinPerm 6 3 p else Equiv.trans τ (spinPerm 6 3 p))))
  have n (A) (x : Config 6) : gauss A (points 6 (zp (b_us j))) (-x) = gauss A (points 6 (zp fun i => -b_us j i)) x := by
    have e (i) : (-x) i - points 6 (zp (b_us j)) i = -(x i - points 6 (zp fun i => -b_us j i) i) := by simp only [zp_ax]; ext k; fin_cases k <;> simp [ax]; /-> ⊢ -(x i).ofLp 2 - b_us j ↑i = -b_us j ↑i - (x i).ofLp 2 -/ ring
    simp only [gauss, e, inner_neg_neg]
  unfold tr b_ut; split_ifs
  --> h✝¹ : h / 2 = 0;  h✝ : h % 2 = 0
  --> ⊢ gauss (square 6 (b_uA j)) (points 6 (zp (b_us j))) (id x ∘ ⇑(Equiv.symm (spinPerm 6 3 p))) = gauss (square 6 (b_uA j)) (points 6 (zp fun i => b_us j i)) (x ∘ ⇑(Equiv.symm (spinPerm 6 3 p)))
  exacts [rfl, rfl, n _ (x ∘ _), n _ ((x ∘ τ) ∘ _)]
end BH.S6
end
end

-- Module Main
def Main.Facts : Prop :=
  ((-(14.685301 : ℝ)) ≤ (Numerics.«a_low» - (0.006 : ℝ))) ∧
  ((Numerics.«a_uE») ≤ (-(14.667129 : ℝ))) ∧
  ((-(15.950411 : ℝ)) ≤ ((Numerics.«b_low» + ((8.5 : ℝ) / (2.507 : ℝ))) - (0.015 : ℝ))) ∧
  ((Numerics.«b_uE») ≤ (-(15.894125 : ℝ))) ∧
  True
theorem Facts.Cm (h : _root_.Facts) : Cm.Facts :=
  ⟨h.1, h.2.1, h.2.2.1, trivial⟩
theorem Facts.Base4 (h : _root_.Facts) : Base4.Facts :=
  ⟨h.2.2.2.1, h.2.2.2.2.1, h.2.2.2.2.2.1, h.2.2.2.2.2.2.1, trivial⟩
theorem Facts.One4 (h : _root_.Facts) : One4.Facts :=
  ⟨h.2.2.2.2.2.2.2.1, h.2.2.2.2.2.2.2.2.1, h.2.2.2.2.2.2.2.2.2.1, h.2.2.2.2.2.2.2.2.2.2.1, trivial⟩
theorem Facts.Itg4 (h : _root_.Facts) : Itg4.Facts :=
  ⟨h.2.2.2.2.2.2.2.2.2.2.2.1, trivial⟩
theorem Facts.Cert4 (h : _root_.Facts) : Cert4.Facts :=
  ⟨h.2.2.2.2.2.2.2.2.2.2.2.2.1, h.2.2.2.2.2.2.2.2.2.2.2.2.2.1, h.2.2.2.2.2.2.2.2.2.2.2.2.2.2.1, h.2.2.2.2.2.2.2.2.2.2.2.2.2.2.2.1, h.2.2.2.2.2.2.2.2.2.2.2.2.2.2.2.2.1, h.2.2.2.2.2.2.2.2.2.2.2.2.2.2.2.2.2.1, trivial⟩
theorem Facts.Base6 (h : _root_.Facts) : Base6.Facts := …  -- left out, as it's much like another proof
theorem Facts.One6 (h : _root_.Facts) : One6.Facts := …  -- left out, as it's much like another proof
theorem Facts.Itg6 (h : _root_.Facts) : Itg6.Facts :=
  ⟨h.2.2.2.2.2.2.2.2.2.2.2.2.2.2.2.2.2.2.2.2.2.2.2.2.2.2.1, trivial⟩
theorem Facts.Cert6 (h : _root_.Facts) : Cert6.Facts :=
  ⟨h.2.2.2.2.2.2.2.2.2.2.2.2.2.2.2.2.2.2.2.2.2.2.2.2.2.2.2.1, h.2.2.2.2.2.2.2.2.2.2.2.2.2.2.2.2.2.2.2.2.2.2.2.2.2.2.2.2.1, h.2.2.2.2.2.2.2.2.2.2.2.2.2.2.2.2.2.2.2.2.2.2.2.2.2.2.2.2.2.1, h.2.2.2.2.2.2.2.2.2.2.2.2.2.2.2.2.2.2.2.2.2.2.2.2.2.2.2.2.2.2.1, h.2.2.2.2.2.2.2.2.2.2.2.2.2.2.2.2.2.2.2.2.2.2.2.2.2.2.2.2.2.2.2.1, h.2.2.2.2.2.2.2.2.2.2.2.2.2.2.2.2.2.2.2.2.2.2.2.2.2.2.2.2.2.2.2.2.1, trivial⟩
theorem Facts.Ub (h : _root_.Facts) : Ub.Facts :=
  ⟨h.2.2.2.2.2.2.2.2.2.2.2.2.2.2.2.2.2.2.2.2.2.2.2.2.2.2.2.2.2.2.2.2.2.1, trivial⟩
theorem Facts.Up4 (h : _root_.Facts) : Up4.Facts :=
  ⟨h.2.2.2.2.2.2.2.2.2.2.2.2.2.2.2.2.2.2.2.2.2.2.2.2.2.2.2.2.2.2.2.2.2.2.1, h.2.2.2.2.2.2.2.2.2.2.2.2.2.2.2.2.2.2.2.2.2.2.2.2.2.2.2.2.2.2.2.2.2.2.2.1, h.2.2.2.2.2.2.2.2.2.2.2.2.2.2.2.2.2.2.2.2.2.2.2.2.2.2.2.2.2.2.2.2.2.2.2.2.1, trivial⟩
theorem Facts.Up6 (h : _root_.Facts) : Up6.Facts := …  -- left out, as it's much like another proof
theorem Facts.Main (h : _root_.Facts) : Main.Facts := …  -- left out, as it's much like another proof
section
open BH Numerics in
theorem bounds (h : Facts) : 0.208824 ≤ quantity ∧ quantity < 0.283292 := by
  have a := S4.low h.Base4 h.Cm h.One4 h.Itg4 h.Cert4 beryllium fun y => by simp [vn, beryllium, a_al, c_cen, ax]; /-> y : Space  ⊢ 4 / ‖y - !₂[0, 0, 0]‖ = 4 * ‖y - !₂[0, 0, 0]‖⁻¹ -/ ring
  --> a : a_low + nuclearRepulsion beryllium - 5e-4 * (4 * (4 - 1)) ≤ (molecule 4 2 beryllium).groundEnergy
  have b := S6.low h.Base6 h.Cm h.One6 h.Itg6 h.Cert6 nuclei fun y => by simp [vn, nuclei, b_al, c_cen, ax, Fin.sum_univ_three]; /-> y : Space  ⊢ -‖y - !₂[0, 0, -2.507]‖⁻¹ + -‖y - !₂[0, 0, 2.507]‖⁻¹ + -(4 / ‖y - !₂[0, 0, 0]‖) = -‖y - !₂[0, 0, -2.507]‖⁻¹ + (-‖y - !₂[0, 0, 2.507]‖⁻¹ + -(6 * (4 / 6) * ‖y - !₂[0, 0, 0]‖⁻¹)) -/ ring
  --> b : b_low + nuclearRepulsion nuclei - 5e-4 * (6 * (6 - 1)) ≤ (molecule 6 3 nuclei).groundEnergy
  have c := S4.upp h.Up4
  --> c : (molecule 4 2 beryllium).groundEnergy < a_uE
  have d := S6.upp h.Up6
  --> d : (molecule 6 3 nuclei).groundEnergy < b_uE
  have e := hyd_low
  --> e : -0.5 ≤ (molecule 1 1 hydrogen).groundEnergy
  have f := hyd_up h.Ub
  --> f : (molecule 1 1 hydrogen).groundEnergy < -0.499995
  have n (a b : ℝ) : ‖ax a-ax b‖ = |a-b| := by rw [← Real.sqrt_sq (norm_nonneg _), nax, ← Real.sqrt_sq_eq_abs]; /-> ⊢ √((ax a).ofLp 0 ^ 2 + (ax a).ofLp 1 ^ 2 + ((ax a).ofLp 2 - b) ^ 2) = √((a - b) ^ 2) -/ simp [ax]
  have r4 : nuclearRepulsion beryllium = 0 := by simp [nuclearRepulsion, beryllium]
  have r6 : nuclearRepulsion nuclei = 8.5/2.507 := by simp only [nuclei, ← ax.eq_1, nuclearRepulsion, List.map, n]; norm_num
  obtain ⟨h1,h2,h3,h4,-⟩ := h.Main
  --> h1 : -14.685301 ≤ a_low - 6e-3;  h2 : a_uE ≤ -14.667129
  --> h3 : -15.950411 ≤ b_low + 8.5 / 2.507 - 15e-3;  h4 : b_uE ≤ -15.894125
  rw [r4] at a; rw [r6] at b
  --> a : a_low + 0 - 5e-4 * (4 * (4 - 1)) ≤ (molecule 4 2 beryllium).groundEnergy
  --> b : b_low + 8.5 / 2.507 - 5e-4 * (6 * (6 - 1)) ≤ (molecule 6 3 nuclei).groundEnergy
  unfold quantity; norm_num at *; constructor <;> linarith
theorem main : Facts → Claim (0.208824) ∧ ¬Claim (0.283292) := fun h => ⟨(bounds h).1, not_le.2 (bounds h).2⟩
end
```
